# The mean energy of BeLiHeH⁺ along a stretch: bounds proved in Lean

## Problem

I want rigorous lower and upper bounds on the mean of E(t) over 4.5 ≤ t ≤ 8.1, in hartree, where E(t) is the ground-state energy of BeLiHeH⁺ (9 electrons). Here t is one Be–Li distance, in bohr. The Lean file below lists the nuclei in bohr: those in `moving` are moved by t along the z axis, and the others stay still. The Hamiltonian is the nonrelativistic Coulomb one, with point nuclei clamped at each geometry, and the energy includes their repulsion.

## Result

The exact value is between -25.9185 and -25.407684. The bounds differ by 2% of the size of the lower one.

## The claim in Lean 4

```lean
import Mathlib

open MeasureTheory

abbrev Space := EuclideanSpace ℝ (Fin 3)

/-- `N` quantum particles: their masses, their potential energy, and a condition on their wave function. -/
structure Particles (N : ℕ) where
  mass : Fin N → ℝ
  potential : (Fin N → Space) → ℝ
  Allowed : ((Fin N → Space) → ℝ) → Prop

def Particles.IsState {N : ℕ} (S : Particles N) (ψ : (Fin N → Space) → ℝ) : Prop :=
  ContDiff ℝ (⊤ : ℕ∞) ψ ∧ HasCompactSupport ψ ∧ S.Allowed ψ ∧ ∫ x, ψ x ^ 2 = 1

noncomputable def kinetic {N : ℕ} (mass : Fin N → ℝ) (ψ : (Fin N → Space) → ℝ)
    (x : Fin N → Space) : ℝ :=
  ∑ i, ∑ k, fderiv ℝ ψ x (Pi.single i (EuclideanSpace.single k 1)) ^ 2 / (2 * mass i)

noncomputable def Particles.energy {N : ℕ} (S : Particles N) (ψ : (Fin N → Space) → ℝ) : ℝ :=
  ∫ x, (kinetic S.mass ψ x + S.potential x * ψ x ^ 2)

noncomputable def Particles.groundEnergy {N : ℕ} (S : Particles N) : ℝ :=
  sInf (S.energy '' {ψ | S.IsState ψ})

/-- The Pauli principle for electrons, of which the first `up` have spin up and the rest spin down. -/
def Pauli {N : ℕ} (up : ℕ) (ψ : (Fin N → Space) → ℝ) : Prop :=
  ∀ i j : Fin N, i ≠ j → (i.val < up ↔ j.val < up) → ∀ x, ψ (x ∘ Equiv.swap i j) = -ψ x

/-- The Coulomb energy of electrons at `x`, among nuclei given as (charge, position). -/
noncomputable def coulomb {N : ℕ} (nuclei : List (ℝ × Space)) (x : Fin N → Space) : ℝ :=
  ∑ i, ((∑ j ∈ Finset.Iio i, 1 / ‖x i - x j‖) - (nuclei.map fun n => n.1 / ‖x i - n.2‖).sum)

/-- The Coulomb repulsion of the nuclei, with each pair counted once. -/
noncomputable def nuclearRepulsion : List (ℝ × Space) → ℝ
  | [] => 0
  | n :: rest => (rest.map fun m => n.1 * m.1 / ‖n.2 - m.2‖).sum + nuclearRepulsion rest

/-- `N` electrons, `up` of them with spin up, among fixed nuclei. -/
noncomputable def molecule (N up : ℕ) (nuclei : List (ℝ × Space)) : Particles N where
  mass _ := 1
  potential x := coulomb nuclei x + nuclearRepulsion nuclei
  Allowed := Pauli up

/-- The same particles, with a further condition on their wave function. -/
def Particles.restrict {N : ℕ} (S : Particles N) (P : ((Fin N → Space) → ℝ) → Prop) : Particles N :=
  { S with Allowed := fun ψ => S.Allowed ψ ∧ P ψ }

/-- The same particles, with `V` added to their potential energy. -/
def Particles.perturb {N : ℕ} (S : Particles N) (V : (Fin N → Space) → ℝ) : Particles N :=
  { S with potential := fun x => S.potential x + V x }

/-- The energy levels, by the min-max principle. They are counted from 0, with multiplicity. -/
noncomputable def Particles.level {N : ℕ} (S : Particles N) (k : ℕ) : ℝ :=
  sInf {E | ∃ ψ : Fin (k + 1) → (Fin N → Space) → ℝ, ∀ c : Fin (k + 1) → ℝ, ∑ a, c a ^ 2 = 1 →
    S.IsState (∑ a, c a • ψ a) ∧ S.energy (∑ a, c a • ψ a) ≤ E}

noncomputable def mean {N : ℕ} (f ψ : (Fin N → Space) → ℝ) : ℝ :=
  ∫ x, f x * ψ x ^ 2

/-- The value of `A` in the ground state, or its least value if there are several: the lower limit of
`A ψ` as the energy of `ψ` tends to the lowest. -/
noncomputable def Particles.groundValue {N : ℕ} (S : Particles N) (A : ((Fin N → Space) → ℝ) → ℝ) : ℝ :=
  sSup {a | ∃ ε > 0, ∀ ψ, S.IsState ψ → S.energy ψ ≤ S.groundEnergy + ε → a ≤ A ψ}

/-- The nuclei, moved by `t` along the z axis. -/
noncomputable def shifted (t : ℝ) (nuclei : List (ℝ × Space)) : List (ℝ × Space) :=
  nuclei.map fun n => (n.1, n.2 + !₂[0, 0, t])

noncomputable def still : List (ℝ × Space) :=
  [(4, !₂[0, 0, 0]), (1, !₂[0, 0, -2.506])]

noncomputable def moving : List (ℝ × Space) :=
  [(3, !₂[0, 0, 0]), (2, !₂[0, 0, 3.793])]

noncomputable def curve (t : ℝ) : ℝ :=
  (molecule 9 5 (still ++ shifted t moving)).groundEnergy

noncomputable def quantity : ℝ :=
  (∫ t in (4.5 : ℝ)..8.1, curve t) / (8.1 - 4.5)

def Claim (bound : ℝ) : Prop :=
  bound ≤ quantity
```

## Numerical facts

These assertions were checked in ball arithmetic. The proof assumes them, as the proposition `Facts` about exact real numbers, with their definitions in the namespace `Numerics`. A body of `...` stands for an array in the certificate.

```python
# Left out here: 94 repetitive lines, which define qm_gauss_derivative, qm_gauss_coefficient, qm_boys_down, qm_hermite_coulomb, qm_expansion, qm_product, qm_overlap, qm_slopes, qm_triple, qm_cell, qm_below_gaussian, qm_below_shell and more.

def sL(a: Nat, b: Nat) -> Nat: ...
def ns2(a: Nat) -> Nat: ...
def sh(a: Nat) -> Nat: ...
def lx(a: Nat) -> Nat: ...
def ly(a: Nat) -> Nat: ...
def lz(a: Nat) -> Nat: ...
def tn(a: Nat) -> Nat: ...
def ue(a: Nat) -> Nat: ...
def nM(a: Nat) -> Nat: ...
def nF(a: Nat) -> Nat: ...
def fkd(a: Nat, b: Nat) -> Nat: ...
def fld(a: Nat, b: Nat) -> Nat: ...
def fid(a: Nat, b: Nat, c: Nat) -> Nat: ...
def bl(a: Nat, b: Nat) -> Nat: ...
def bn(a: Nat) -> Nat: ...
def ul(a: Nat, b: Nat) -> Nat: ...
def un(a: Nat) -> Nat: ...
def uo(a: Nat, b: Nat) -> Nat: ...
def um(a: Nat, b: Nat) -> Nat: ...
def u1(a: Nat) -> Nat: ...
def u2(a: Nat) -> Nat: ...
def ke(a: Nat, b: Nat, c: Nat, d: Nat) -> Nat: ...
def kd(a: Nat, b: Nat, c: Nat, d: Nat, e: Nat) -> Nat: ...
def kn(a: Nat, b: Nat, c: Nat) -> Nat: ...
def kc(a: Nat, b: Nat) -> Nat: ...
def rn(a: Nat) -> Nat: ...
def ro(a: Nat) -> Nat: ...
def nd(a: Nat) -> Nat: ...
def oc(a: Nat, b: Nat, c: Nat) -> Nat: ...
def gr(a: Nat) -> Nat: ...
def zr(a: Nat, b: Nat, c: Nat) -> Nat: ...
def zo(a: Nat, b: Nat, c: Nat) -> Nat: ...
def zn() -> Nat: ...
def zl(a: Nat) -> Nat: ...
def zh(a: Nat) -> Nat: ...
def nms() -> Nat: ...
def nrm() -> Nat: ...
def fcd(a: Nat, b: Nat, c: Nat) -> Real: ...
def zc(a: Nat, b: Nat, c: Nat) -> Real: ...
def yc(a: Nat, b: Nat, c: Nat) -> Real: ...
def uc(a: Nat, b: Nat, c: Nat, d: Nat) -> Real: ...
def vad(a: Nat) -> Real: ...
def ac(a: Nat) -> Real: ...
def th(a: Nat) -> Real: ...
def dd(a: Nat) -> Real: ...
def hs(a: Nat) -> Real: ...
def cc(a: Nat) -> Real: ...
def qq(a: Nat) -> Real: ...
def Uad(a: Nat) -> Real: ...
def Uc(a: Nat) -> Real: ...
def ms(a: Nat) -> Real: ...
def rm(a: Nat) -> Real: ...
def ry(a: Nat, b: Nat, c: Nat) -> Real: ...
def de(a: Nat) -> Real: ...
def hP(a: Nat, b: Nat, c: Nat) -> Real: ...
def ep(a: Nat, b: Nat, c: Nat) -> Real: ...
def Nn(a: Nat, b: Nat, c: Nat) -> Real: ...
def lm(a: Nat, b: Nat) -> Real: ...
def ch(a: Nat, b: Nat, c: Nat) -> Real: ...
def ub(a: Nat) -> Real: ...
def cv(a: Nat, b: Nat) -> Real: ...
def zs(a: Nat, b: Nat, c: Nat) -> Real: ...
def zb(a: Nat, b: Nat, c: Nat) -> Real: ...
def zq(a: Nat, b: Nat, c: Nat, d: Nat) -> Real: ...
def zN(a: Nat) -> Real: ...
def fa(n: Nat, i: Nat) -> Nat:
    return i if 2 * i < n else n - 1 - i
def fb(n: Nat, i: Nat, j: Nat) -> Nat:
    return j if 2 * i < n else n - j
def ga(n: Nat, a: Nat, b: Nat) -> Nat:
    return a if b <= a else n - 1 - a
def gb(n: Nat, a: Nat, b: Nat) -> Nat:
    return b if b <= a else n - b
def tri(a: Nat, b: Nat) -> Nat:
    return a * (a + 1) // 2 + b
def cx(a: Nat, b: Nat) -> Nat:
    return (a + b) % 2 + 2 * ((a // 2 + b // 2) % 2)
@table(nP())
def pc(i: Nat) -> Nat:
    return lx(i) % 2 + 2 * (ly(i) % 2)
@table(nS())
def ea(s: Nat) -> Real:
    return 0.04 * 1.65 ** sj(s) / 1.65 ** 3
def pw(t: Real, e: Real) -> Real:
    return exp(log(t) * e)
def it(a: Real, b: Real) -> Real:
    return (pw(a, -1.6) - pw(b, -1.6)) / 1.6
@table(14)
def tg(g: Nat) -> Real:
    return tn(g) / 100 if g < 8 else pw(it(ue(g - 8) / 100, ue(g - 8 + 1) / 100) / (ue(g - 8 + 1) / 100 - ue(g - 8) / 100), -5 / 13)
@table(14, 4)
def pz(g: Nat, a: Nat) -> Real:
    return 0 if a == 0 else -2.506 if a == 1 else tg(g) if a == 2 else 3.793 + tg(g)
def Zn(a: Nat) -> Real:
    return real(4) if a == 0 else real(1) if a == 1 else real(3) if a == 2 else real(2)
@table(14, nS())
def sz(g: Nat, s: Nat) -> Real:
    return pz(g, sA(s))
def dl(i: Nat, j: Nat) -> Real:
    return real(1) if i == j else real(0)
@table(20)
def df(n: Nat) -> Real:
    return 1 if n == 0 else 0 if n == 1 else (n - 1) * df(n - 2)
@table(20, 20)
def bi(n: Nat, k: Nat) -> Real:
    return choose(n, k)
@table(40)
def sg(n: Nat) -> Real:
    return (-1) ** n
@table(17, 17)
def hc(t: Nat, n: Nat) -> Real:
    return qm_gauss_coefficient(t, n, 1)
@table(17)
def h0(t: Nat) -> Real:
    return qm_gauss_coefficient(t, t // 2, 0)
@table(92)
def va(j: Nat) -> Real:
    return abs(vad(j))
@table(15)
def Ua(j: Nat) -> Real:
    return abs(Uad(j))
def vA(j: Nat) -> Nat:
    return j // 19 if j < 76 else (j - 76) // 4
@table(76)
def mc(j: Nat) -> Real:
    return th(j // 19) * (ac(j) + (1.6 * dd(j // 19) + 0.000001 if j % 19 == 0 else 0))
def vv(i: Nat) -> Real:
    return 12.5 + 3 * real(i % 2)
def bg(c: Real, a: Real, r: Real, R: Real, k: Nat) -> Real:
    return (c if k == 0 else 0) if a == 0 else qm_below_gaussian(c, a, 4, r, R, k)
def PA(a: Nat, r: Real, R: Real, k: Nat) -> Real:
    return qm_below_poles(0.000001, -Zn(a), 4, r, R, k) + sum(qm_below_soft(qq(2 * a + i), 1 / sqrt(12.5 + vv(2 * a + i)), 4, r, R, k) for i in range(2)) + sum(bg(-0.999968 * mc(19 * a + i), va(19 * a + i), r, R, k) for i in range(19)) + sum(bg(-0.999968 * ac(76 + (4 * a + i)), va(76 + (4 * a + i)), r, R, k) for i in range(4))
def PB(a: Nat, r: Real, R: Real, k: Nat) -> Real:
    return qm_below_poles(hs(a), 0, 4, r, R, k) + sum(bg(2 * ac(76 + (4 * a + i)), va(76 + (4 * a + i)), r, R, k) for i in range(4))
def PU(c: Real, r: Real, R: Real, k: Nat) -> Real:
    return sum(bg(c * Uc(i), Ua(i), r, R, k) for i in range(15))
def PW(c: Real, r: Real, R: Real, k: Nat) -> Real:
    return qm_below_poles(0, 1, 4, r, R, k) + qm_below_soft(-1, 0.2, 4, r, R, k) + PU(c, r, R, k)
def PV(a: Nat, r: Real, R: Real, k: Nat) -> Real:
    return sum(bg(ac(19 * a + i), va(19 * a + i), r, R, k) for i in range(19))
assert ms(0) == 0 and ms(nms() + 1) == 0 and all(0 <= ms(i) for i in range(nms() + 1))
assert all(0 < th(a) and 0 < hs(a) and va(19 * a) == 0 and 0 <= dd(a) for a in range(4)) and sum(th(a) + 8 * hs(a) for a in range(4)) <= 1 and all(ac(76 + j) <= 0 for j in range(16))
assert all(-0.999968 * cc(a) <= PA(a, ms(i), ms(i + 1), 0) + sum(min(0, PA(a, ms(i), ms(i + 1), k + 1)) for k in range(4)) for a in range(4) for i in range(nms() + 1))
assert all(-(th(a) * 0.000001) <= PB(a, ms(i), ms(i + 1), 0) + sum(min(0, PB(a, ms(i), ms(i + 1), k + 1)) for k in range(4)) for a in range(4) for i in range(nms() + 1))
@table(nms() + 1)
def Ul(i: Nat) -> Real:
    return PU(1, ms(i), ms(i + 1), 0) + sum(min(0, PU(1, ms(i), ms(i + 1), k + 1)) for k in range(4))
@table(nms() + 1)
def Uh(i: Nat) -> Real:
    return -(PU(-1, ms(i), ms(i + 1), 0) + sum(min(0, PU(-1, ms(i), ms(i + 1), k + 1)) for k in range(4)))
assert all(0 < Ul(i) and (Ul(i) + Uh(i)) / (Ul(i) * Uh(i)) - 0.002 <= PW(1 / (Ul(i) * Uh(i)), ms(i), ms(i + 1), 0) + sum(min(0, PW(1 / (Ul(i) * Uh(i)), ms(i), ms(i + 1), k + 1)) for k in range(4)) for i in range(nms() + 1))
@table(4, nrm())
def vl(a: Nat, i: Nat) -> Real:
    return PV(a, rm(i), rm(i + 1), 0) + sum(min(0, PV(a, rm(i), rm(i + 1), k + 1)) for k in range(4))
def yl(a: Nat, l: Nat, i: Nat) -> Real:
    return 200 if ry(a, l, i) < -200 else ry(a, l, i)
def ric(y: Real, z: Real, r: Real, R: Real) -> Real:
    return max(y + y ** 2, z + z ** 2) + max(r * ((z - y) / (R - r)), R * ((z - y) / (R - r)))
assert rm(0) == 0 and all(0 <= rm(i) and rm(i) < rm(i + 1) for i in range(nrm())) and all(0 <= PV(a, rm(nrm()), 0, 0) + sum(min(0, PV(a, rm(nrm()), 0, k + 1)) for k in range(4)) for a in range(4))
assert all(0 <= ry(a, l, nrm()) and all(ric(yl(a, l, i), ry(a, l, i + 1), rm(i), rm(i + 1)) <= real(l) * (real(l) + 1) + 2 * min(rm(i) ** 2 * vl(a, i), rm(i + 1) ** 2 * vl(a, i)) for i in range(nrm())) for a in range(4) for l in range(6))
assert all(sum((2 * l + 1) * sum((1 if ry(a, l, i) < -200 else 0) for i in range(nrm())) for l in range(5)) <= rn(a) and all(-200 <= ry(a, 5, i) for i in range(nrm())) for a in range(4))
def o1(i: Nat, j: Nat, a: Real, b: Real, l: Nat, m: Nat) -> Real:
    return qm_overlap(ea(sh(i)), a, l, ea(sh(j)), b, m)
def k1(i: Nat, j: Nat, a: Real, b: Real, l: Nat, m: Nat) -> Real:
    return qm_slopes(ea(sh(i)), a, l, ea(sh(j)), b, m)
def ovl(g: Nat, i: Nat, j: Nat) -> Real:
    return o1(i, j, 0, 0, lx(i), lx(j)) * o1(i, j, 0, 0, ly(i), ly(j)) * o1(i, j, sz(g, sh(i)), sz(g, sh(j)), lz(i), lz(j))
@table(6, 4, 90, 90)
def us(e: Nat, c: Nat, k: Nat, l: Nat) -> Real:
    return ovl(e + 8, ul(c, k), ul(c, l))
@table(6, 4, 34, 90)
def SC(e: Nat, c: Nat, i: Nat, p: Nat) -> Real:
    return sum(us(e, c, p, q) * uc(e, c, i, q) for q in range(un(c)))
@table(6, 4, 34, 34)
def GW(e: Nat, c: Nat, i: Nat, j: Nat) -> Real:
    return sum(uc(e, c, j, p) * SC(e, c, i, p) for p in range(un(c))) - sum(GW(e, c, k, j) * GW(e, c, k, i) / GW(e, c, k, k) for k in range(i))
@table(6, 4, 34, 34)
def GR(e: Nat, c: Nat, k: Nat, i: Nat) -> Real:
    return GW(e, c, k, i) / sqrt(GW(e, c, k, k))
@table(6, 4, 34, 90)
def GU(e: Nat, c: Nat, i: Nat, p: Nat) -> Real:
    return (uc(e, c, i, p) - sum(GR(e, c, k, i) * GU(e, c, k, p) for k in range(i))) / sqrt(GW(e, c, i, i))
@table(14, 2 * nT())
def fk(g: Nat, p: Nat) -> Nat:
    return fkd(g, p if p < nT() else p - nT()) % 4
def fl(g: Nat, p: Nat) -> Nat:
    return (fld(g, p) if p < nT() else bn(fk(g, p))) if g < 8 else un(fk(g, p))
def fi(g: Nat, p: Nat, k: Nat) -> Nat:
    return (fid(g, p, k) if p < nT() else bl(fk(g, p), k)) if g < 8 else ul(fk(g, p), k)
def cf(g: Nat, p: Nat, k: Nat) -> Real:
    return ((fcd(g, p, k) if p < nT() else zc(g, p - nT(), k)) if g < 8 else GU(g - 8, fk(g, p), uo(g - 8, p), k)) if pc(fi(g, p, k)) == fk(g, p) else 0
def nv(w: Nat) -> Nat:
    return 19 if w < 4 else 76
def vo(w: Nat) -> Nat:
    return 19 * w if w < 4 else 0
def vc(w: Nat, j: Nat) -> Real:
    return ac(j) if w < 4 else mc(j)
@table(8, 92)
def vz(g: Nat, j: Nat) -> Real:
    return pz(g, vA(j))
@table(nP(), 7)
def lc(i: Nat, m: Nat) -> Real:
    a = ea(sh(i))
    return -2 * a * (2 * (real(lx(i)) + ly(i) + lz(i)) + 3) if m == 0 else 4 * a ** 2 if m < 4 else lx(i) * (real(lx(i)) - 1) if m == 4 else ly(i) * (real(ly(i)) - 1) if m == 5 else lz(i) * (real(lz(i)) - 1)
def mx(i: Nat, m: Nat) -> Nat:
    return lx(i) + 2 if m == 1 else lx(i) - 2 if m == 4 else lx(i)
def my(i: Nat, m: Nat) -> Nat:
    return ly(i) + 2 if m == 2 else ly(i) - 2 if m == 5 else ly(i)
def mz(i: Nat, m: Nat) -> Nat:
    return lz(i) + 2 if m == 3 else lz(i) - 2 if m == 6 else lz(i)
@table(8, 4, 4, 7, 7)
def bp(g: Nat, a: Nat, b: Nat, j: Nat, n: Nat) -> Real:
    return bi(j, n) * (pz(g, a) - pz(g, b)) ** (j - n)
def ht(g: Nat, p: Nat, q: Nat) -> Real:
    return (hP(g, p, q) if p < nM(g) and q < nM(g) else 0) + (ep(g, p - nM(g), q - nM(g)) if (nM(g) <= p and p < nM(g) + nX()) and (nM(g) <= q and q < nM(g) + nX()) else 0)
def rf(g: Nat, a: Nat, i: Nat) -> Nat:
    return nM(g) + nX() + ro(a) + i
def ru(a: Nat, i: Nat) -> Nat:
    return 400 + ro(a) + i
def ew(w: Nat, n: Nat) -> Nat:
    return 0 if w < 4 else n
@table(39)
def eb(a: Nat) -> Real:
    return 0.04 * 1.65 ** a / 1.65 ** 3
@table(39, 39, 76, 76)
def XH(a: Nat, b: Nat, j: Nat, l: Nat) -> Real:
    return 1 / (2 * (eb(a) + eb(b) + (va(j) + va(l)))) if l <= j and b <= a else 0
@table(39, 39, 76, 76)
def XV(a: Nat, b: Nat, j: Nat, l: Nat) -> Real:
    v = pi / (eb(a) + eb(b) + (va(j) + va(l))) if l <= j and b <= a else 0
    return v * sqrt(v) if l <= j and b <= a else 0
def sp0(g: Nat, w: Nat, s: Nat, t: Nat) -> Real:
    return ea(s) * sz(g, s) ** 0 + ea(t) * sz(g, t) ** 0
def vp0(g: Nat, w: Nat, j: Nat, l: Nat) -> Real:
    return va(j) * vz(g, j) ** 0 + va(l) * vz(g, l) ** 0
def sp1(g: Nat, w: Nat, s: Nat, t: Nat) -> Real:
    return ea(s) * sz(g, s) ** 1 + ea(t) * sz(g, t) ** 1
def vp1(g: Nat, w: Nat, j: Nat, l: Nat) -> Real:
    return va(j) * vz(g, j) ** 1 + va(l) * vz(g, l) ** 1
def sp2(g: Nat, w: Nat, s: Nat, t: Nat) -> Real:
    return ea(s) * sz(g, s) ** 2 + ea(t) * sz(g, t) ** 2
def vp2(g: Nat, w: Nat, j: Nat, l: Nat) -> Real:
    return va(j) * vz(g, j) ** 2 + va(l) * vz(g, l) ** 2
def Th(g: Nat, w: Nat, s: Nat, t: Nat, j: Nat, l: Nat) -> Real:
    return XH(max(sj(s), sj(t)), min(sj(s), sj(t)), j, l) if l <= j and j < 76 else 1 / (2 * (sp0(g, w, s, t) + vp0(g, w, j, l)))
def Tv(g: Nat, w: Nat, s: Nat, t: Nat, j: Nat, l: Nat) -> Real:
    return XV(max(sj(s), sj(t)), min(sj(s), sj(t)), j, l) if l <= j and j < 76 else pi / (sp0(g, w, s, t) + vp0(g, w, j, l)) * sqrt(pi / (sp0(g, w, s, t) + vp0(g, w, j, l)))
def Tu_f(g: Nat, w: Nat, s: Nat, t: Nat, j: Nat, l: Nat) -> Real:
    return (sp1(g, w, s, t) + vp1(g, w, j, l)) / (sp0(g, w, s, t) + vp0(g, w, j, l)) - sz(g, s)
def Tu_c(g: Nat, w: Nat, s: Nat, t: Nat, j: Nat, l: Nat) -> Nat:
    return 1 if 0 < sL(2, s) + sL(2, t) else 0
def Tu_d00(g: Nat, w: Nat, x0: Nat, x1: Nat) -> Nat:
    return u1(x0)
def Tu_d01(g: Nat, w: Nat, x0: Nat, x1: Nat) -> Nat:
    return u2(x0)
def Tu_d02(g: Nat, w: Nat, x0: Nat, x1: Nat) -> Nat:
    return u1(x1)
def Tu_d03(g: Nat, w: Nat, x0: Nat, x1: Nat) -> Nat:
    return u2(x1)
def Tu_t0(g: Nat, w: Nat, x0: Nat, x1: Nat) -> Real:
    return Tu_f(g, w, Tu_d00(g, w, x0, x1), Tu_d01(g, w, x0, x1), Tu_d02(g, w, x0, x1), Tu_d03(g, w, x0, x1)) if Tu_c(g, w, Tu_d00(g, w, x0, x1), Tu_d01(g, w, x0, x1), Tu_d02(g, w, x0, x1), Tu_d03(g, w, x0, x1)) == 1 else 0
def Tu_k0(g: Nat, w: Nat, s: Nat, t: Nat, j: Nat, l: Nat, x0: Nat, x1: Nat) -> Real:
    return Tu_t0(g, w, x0, x1) if Tu_d00(g, w, x0, x1) == s and Tu_d01(g, w, x0, x1) == t and Tu_d02(g, w, x0, x1) == j and Tu_d03(g, w, x0, x1) == l and Tu_c(g, w, s, t, j, l) == 1 else Tu_f(g, w, s, t, j, l)
def Tu(g: Nat, w: Nat, s: Nat, t: Nat, j: Nat, l: Nat) -> Real:
    return Tu_k0(g, w, s, t, j, l, tri(s, t), tri(j, l)) if 4 <= w and t <= s and l <= j and j < 76 else (Tu_f(g, w, s, t, j, l))
def Tw_f(g: Nat, w: Nat, s: Nat, t: Nat, j: Nat, l: Nat) -> Real:
    return exp((sp1(g, w, s, t) + vp1(g, w, j, l)) ** 2 / (sp0(g, w, s, t) + vp0(g, w, j, l)) - (sp2(g, w, s, t) + vp2(g, w, j, l))) * Tv(g, w, s, t, j, l)
def Tw_c(g: Nat, w: Nat, s: Nat, t: Nat, j: Nat, l: Nat) -> Nat:
    return 1
def Tw_d00(g: Nat, w: Nat, x0: Nat, x1: Nat) -> Nat:
    return u1(x0)
def Tw_d01(g: Nat, w: Nat, x0: Nat, x1: Nat) -> Nat:
    return u2(x0)
def Tw_d02(g: Nat, w: Nat, x0: Nat, x1: Nat) -> Nat:
    return u1(x1)
def Tw_d03(g: Nat, w: Nat, x0: Nat, x1: Nat) -> Nat:
    return u2(x1)
def Tw_t0(g: Nat, w: Nat, x0: Nat, x1: Nat) -> Real:
    return Tw_f(g, w, Tw_d00(g, w, x0, x1), Tw_d01(g, w, x0, x1), Tw_d02(g, w, x0, x1), Tw_d03(g, w, x0, x1)) if Tw_c(g, w, Tw_d00(g, w, x0, x1), Tw_d01(g, w, x0, x1), Tw_d02(g, w, x0, x1), Tw_d03(g, w, x0, x1)) == 1 else 0
def Tw_k0(g: Nat, w: Nat, s: Nat, t: Nat, j: Nat, l: Nat, x0: Nat, x1: Nat) -> Real:
    return Tw_t0(g, w, x0, x1) if Tw_d00(g, w, x0, x1) == s and Tw_d01(g, w, x0, x1) == t and Tw_d02(g, w, x0, x1) == j and Tw_d03(g, w, x0, x1) == l and Tw_c(g, w, s, t, j, l) == 1 else Tw_f(g, w, s, t, j, l)
def Tw(g: Nat, w: Nat, s: Nat, t: Nat, j: Nat, l: Nat) -> Real:
    return Tw_k0(g, w, s, t, j, l, tri(s, t), tri(j, l)) if 4 <= w and t <= s and l <= j and j < 76 else (Tw_f(g, w, s, t, j, l))
def tm(g: Nat, w: Nat, s: Nat, t: Nat, j: Nat, l: Nat, k: Nat, n: Nat) -> Real:
    return (Tw(g, w, s, t, j, l) if k == 0 else Tw(g, w, s, t, j, l) * Th(g, w, s, t, j, l) ** k) if n == 0 else Tw(g, w, s, t, j, l) * Th(g, w, s, t, j, l) ** k * Tu(g, w, s, t, j, l) ** n
def rwm_f(g: Nat, w: Nat, y: Nat, s: Nat, t: Nat, k: Nat, n: Nat) -> Real:
    return tm(g, w, s, t, 0, 0, k, n) if y == 0 else sum(vc(w, vo(w) + j) * tm(g, w, s, t, vo(w) + j, 0, k, n) for j in range(nv(w))) if y == 1 else sum(vc(w, vo(w) + j) * (vc(w, vo(w) + j) * tm(g, w, s, t, vo(w) + j, vo(w) + j, k, n) + 2 * sum(vc(w, vo(w) + l) * tm(g, w, s, t, vo(w) + j, vo(w) + l, k, n) for l in range(j))) for j in range(nv(w))) if y == 2 else sum(ac(76 + j) * tm(g, w, s, t, 76 + j, 0, k, n) for j in range(16))
def rwm_c(g: Nat, w: Nat, y: Nat, s: Nat, t: Nat, k: Nat, n: Nat) -> Nat:
    return 1 if 2 * k + n <= sL(2, s) + sL(2, t) + (4 - 2 * y) and (4 <= w or (y < 3 and sA(s) == w and sA(t) == w)) else 0
def rwm_d00(g: Nat, w: Nat, x0: Nat, x1: Nat, x2: Nat, x3: Nat) -> Nat:
    return x1
def rwm_d01(g: Nat, w: Nat, x0: Nat, x1: Nat, x2: Nat, x3: Nat) -> Nat:
    return u1(x0)
def rwm_d02(g: Nat, w: Nat, x0: Nat, x1: Nat, x2: Nat, x3: Nat) -> Nat:
    return u2(x0)
def rwm_d03(g: Nat, w: Nat, x0: Nat, x1: Nat, x2: Nat, x3: Nat) -> Nat:
    return x2
def rwm_d04(g: Nat, w: Nat, x0: Nat, x1: Nat, x2: Nat, x3: Nat) -> Nat:
    return x3
def rwm_t0(g: Nat, w: Nat, x0: Nat, x1: Nat, x2: Nat, x3: Nat) -> Real:
    return rwm_f(g, w, rwm_d00(g, w, x0, x1, x2, x3), rwm_d01(g, w, x0, x1, x2, x3), rwm_d02(g, w, x0, x1, x2, x3), rwm_d03(g, w, x0, x1, x2, x3), rwm_d04(g, w, x0, x1, x2, x3)) if rwm_c(g, w, rwm_d00(g, w, x0, x1, x2, x3), rwm_d01(g, w, x0, x1, x2, x3), rwm_d02(g, w, x0, x1, x2, x3), rwm_d03(g, w, x0, x1, x2, x3), rwm_d04(g, w, x0, x1, x2, x3)) == 1 else 0
def rwm_k0(g: Nat, w: Nat, y: Nat, s: Nat, t: Nat, k: Nat, n: Nat, x0: Nat, x1: Nat, x2: Nat, x3: Nat) -> Real:
    return rwm_t0(g, w, x0, x1, x2, x3) if rwm_d00(g, w, x0, x1, x2, x3) == y and rwm_d01(g, w, x0, x1, x2, x3) == s and rwm_d02(g, w, x0, x1, x2, x3) == t and rwm_d03(g, w, x0, x1, x2, x3) == k and rwm_d04(g, w, x0, x1, x2, x3) == n and rwm_c(g, w, y, s, t, k, n) == 1 else rwm_f(g, w, y, s, t, k, n)
def rwm(g: Nat, w: Nat, y: Nat, s: Nat, t: Nat, k: Nat, n: Nat) -> Real:
    return rwm_k0(g, w, y, s, t, k, n, tri(s, t), y, k, n) if t <= s else (rwm_f(g, w, y, s, t, k, n))
def mo_f(g: Nat, w: Nat, y: Nat, s: Nat, t: Nat, k: Nat, n: Nat) -> Real:
    return sum(bi(n, m) * df(m) * rwm(g, w, y, s, t, k + m // 2, n - m) for m in range(n + 1))
def mo_c(g: Nat, w: Nat, y: Nat, s: Nat, t: Nat, k: Nat, n: Nat) -> Nat:
    return 1 if 2 * k + n <= sL(2, s) + sL(2, t) + (4 - 2 * y) and (4 <= w or (y < 3 and sA(s) == w and sA(t) == w)) else 0
def mo_d00(g: Nat, w: Nat, x0: Nat, x1: Nat, x2: Nat, x3: Nat) -> Nat:
    return x1
def mo_d01(g: Nat, w: Nat, x0: Nat, x1: Nat, x2: Nat, x3: Nat) -> Nat:
    return u1(x0)
def mo_d02(g: Nat, w: Nat, x0: Nat, x1: Nat, x2: Nat, x3: Nat) -> Nat:
    return u2(x0)
def mo_d03(g: Nat, w: Nat, x0: Nat, x1: Nat, x2: Nat, x3: Nat) -> Nat:
    return x2
def mo_d04(g: Nat, w: Nat, x0: Nat, x1: Nat, x2: Nat, x3: Nat) -> Nat:
    return x3
def mo_t0(g: Nat, w: Nat, x0: Nat, x1: Nat, x2: Nat, x3: Nat) -> Real:
    return mo_f(g, w, mo_d00(g, w, x0, x1, x2, x3), mo_d01(g, w, x0, x1, x2, x3), mo_d02(g, w, x0, x1, x2, x3), mo_d03(g, w, x0, x1, x2, x3), mo_d04(g, w, x0, x1, x2, x3)) if mo_c(g, w, mo_d00(g, w, x0, x1, x2, x3), mo_d01(g, w, x0, x1, x2, x3), mo_d02(g, w, x0, x1, x2, x3), mo_d03(g, w, x0, x1, x2, x3), mo_d04(g, w, x0, x1, x2, x3)) == 1 else 0
def mo_k0(g: Nat, w: Nat, y: Nat, s: Nat, t: Nat, k: Nat, n: Nat, x0: Nat, x1: Nat, x2: Nat, x3: Nat) -> Real:
    return mo_t0(g, w, x0, x1, x2, x3) if mo_d00(g, w, x0, x1, x2, x3) == y and mo_d01(g, w, x0, x1, x2, x3) == s and mo_d02(g, w, x0, x1, x2, x3) == t and mo_d03(g, w, x0, x1, x2, x3) == k and mo_d04(g, w, x0, x1, x2, x3) == n and mo_c(g, w, y, s, t, k, n) == 1 else mo_f(g, w, y, s, t, k, n)
def mo(g: Nat, w: Nat, y: Nat, s: Nat, t: Nat, k: Nat, n: Nat) -> Real:
    return mo_k0(g, w, y, s, t, k, n, tri(s, t), y, k, n) if t <= s else (mo_f(g, w, y, s, t, k, n))
def mn(g: Nat, w: Nat, y: Nat, s: Nat, t: Nat, a: Nat, b: Nat, i: Nat, j: Nat) -> Real:
    return df(a) * df(b) * sum(bp(g, sA(s), sA(t), j, n) * mo(g, w, y, s, t, a // 2 + b // 2, i + n) for n in range(j + 1))
def mm(g: Nat, w: Nat, y: Nat, i: Nat, m: Nat, j: Nat, n: Nat) -> Real:
    a = mx(i, m) + mx(j, n)
    b = my(i, m) + my(j, n)
    return mn(g, w, y, sh(i), sh(j), a, b, mz(i, m), mz(j, n)) if sh(j) <= sh(i) else mn(g, w, y, sh(j), sh(i), a, b, mz(j, n), mz(i, m))
def ml(g: Nat, w: Nat, y: Nat, i: Nat, m: Nat, j: Nat) -> Real:
    return sum(lc(j, n) * mm(g, w, y, i, m, j, n) for n in range(7))
def pI_f(g: Nat, w: Nat, y: Nat, i: Nat, j: Nat) -> Real:
    return mm(g, w, 0, i, 0, j, 0) if y == 0 else mm(g, w, 1, i, 0, j, 0) - ml(g, w, 0, i, 0, j) / 2 if y == 1 else mm(g, w, 2, i, 0, j, 0) - ml(g, w, 1, i, 0, j) / 2 - ml(g, w, 1, j, 0, i) / 2 + sum(lc(i, m) * ml(g, w, 0, i, m, j) for m in range(7)) / 4 if y == 2 else mm(g, w, 3, i, 0, j, 0)
def pI_c(g: Nat, w: Nat, y: Nat, i: Nat, j: Nat) -> Nat:
    return 1 if pc(i) == pc(j) and (y != 2 or j <= i) and (4 <= w or (sA(sh(i)) == w and sA(sh(j)) == w)) else 0
def pI_d00(g: Nat, w: Nat, x0: Nat, x1: Nat, x2: Nat) -> Nat:
    return x2
def pI_d01(g: Nat, w: Nat, x0: Nat, x1: Nat, x2: Nat) -> Nat:
    return x0
def pI_d02(g: Nat, w: Nat, x0: Nat, x1: Nat, x2: Nat) -> Nat:
    return x1
def pI_t0(g: Nat, w: Nat, x0: Nat, x1: Nat, x2: Nat) -> Real:
    return pI_f(g, w, pI_d00(g, w, x0, x1, x2), pI_d01(g, w, x0, x1, x2), pI_d02(g, w, x0, x1, x2)) if pI_c(g, w, pI_d00(g, w, x0, x1, x2), pI_d01(g, w, x0, x1, x2), pI_d02(g, w, x0, x1, x2)) == 1 else 0
def pI_k0(g: Nat, w: Nat, y: Nat, i: Nat, j: Nat, x0: Nat, x1: Nat, x2: Nat) -> Real:
    return pI_t0(g, w, x0, x1, x2) if pI_d00(g, w, x0, x1, x2) == y and pI_d01(g, w, x0, x1, x2) == i and pI_d02(g, w, x0, x1, x2) == j and pI_c(g, w, y, i, j) == 1 else pI_f(g, w, y, i, j)
def pI(g: Nat, w: Nat, y: Nat, i: Nat, j: Nat) -> Real:
    return pI_k0(g, w, y, i, j, i, j, y) if y < 4 else (pI_f(g, w, y, i, j))
def pJ(g: Nat, w: Nat, y: Nat, i: Nat, j: Nat) -> Real:
    return pI(g, w, y, j, i) if y == 2 and i < j else pI(g, w, y, i, j)
def qb(g: Nat, w: Nat, y: Nat) -> Nat:
    return (rf(g, w, 0) if y == 0 else ru(w, 0)) if w < 4 else (0 if y == 0 else nT())
def PJ(g: Nat, w: Nat, y: Nat, i: Nat, j: Nat) -> Real:
    return pJ(g, w, y, i, j) if pc(i) == pc(j) else 0
def Cz(g: Nat, w: Nat, q: Nat, k: Nat) -> Real:
    return cf(g, q, k) if k < fl(g, q) else 0
def iz(g: Nat, w: Nat, q: Nat, k: Nat) -> Nat:
    return fi(g, q, k) if k < fl(g, q) else 0
def hf_f(g: Nat, w: Nat, y: Nat, q: Nat, i: Nat) -> Real:
    return sum(Cz(g, w, q, k) * PJ(g, w, y, i, iz(g, w, q, k)) for k in range(fl(g, q))) if 4 <= w and pc(i) == fk(g, q) else sum(cf(g, q, k) * pJ(g, w, y, i, fi(g, q, k)) for k in range(fl(g, q)))
def hf_c(g: Nat, w: Nat, y: Nat, q: Nat, i: Nat) -> Nat:
    return 1 if pc(i) == fk(g, q) and (4 <= w or sA(sh(i)) == w) else 0
def hf_d00(g: Nat, w: Nat, x0: Nat, x1: Nat, x2: Nat) -> Nat:
    return x1
def hf_d01(g: Nat, w: Nat, x0: Nat, x1: Nat, x2: Nat) -> Nat:
    return x0 + qb(g, w, x1)
def hf_d02(g: Nat, w: Nat, x0: Nat, x1: Nat, x2: Nat) -> Nat:
    return x2
def hf_t0(g: Nat, w: Nat, x0: Nat, x1: Nat, x2: Nat) -> Real:
    return hf_f(g, w, hf_d00(g, w, x0, x1, x2), hf_d01(g, w, x0, x1, x2), hf_d02(g, w, x0, x1, x2)) if hf_c(g, w, hf_d00(g, w, x0, x1, x2), hf_d01(g, w, x0, x1, x2), hf_d02(g, w, x0, x1, x2)) == 1 else 0
def hf_k0(g: Nat, w: Nat, y: Nat, q: Nat, i: Nat, x0: Nat, x1: Nat, x2: Nat) -> Real:
    return hf_t0(g, w, x0, x1, x2) if hf_d00(g, w, x0, x1, x2) == y and hf_d01(g, w, x0, x1, x2) == q and hf_d02(g, w, x0, x1, x2) == i and hf_c(g, w, y, q, i) == 1 else hf_f(g, w, y, q, i)
def hf(g: Nat, w: Nat, y: Nat, q: Nat, i: Nat) -> Real:
    return hf_k0(g, w, y, q, i, q - qb(g, w, y), y, i) if y < 4 else (hf_f(g, w, y, q, i))
def bb(g: Nat, w: Nat, y: Nat, p: Nat, q: Nat) -> Real:
    return sum(cf(g, p, k) * hf(g, w, y, q, fi(g, p, k)) for k in range(fl(g, p))) if fk(g, p) == fk(g, q) else 0
def A1(g: Nat, w: Nat, i: Nat, j: Nat) -> Real:
    return -bb(g, w, 1, ru(w, i), ru(w, j)) - 0.97 * dl(i, j)
def A2(g: Nat, w: Nat, i: Nat, j: Nat) -> Real:
    return dd(w) * dl(i, j) - (bb(g, w, 2, ru(w, i), ru(w, j)) - bb(g, w, 1, rf(g, w, i), ru(w, j)) - bb(g, w, 1, rf(g, w, j), ru(w, i)) + bb(g, w, 0, rf(g, w, i), rf(g, w, j)))
def Bs(g: Nat, w: Nat, p: Nat, q: Nat) -> Real:
    return bb(g, w, 0, p, q)
def Bh(g: Nat, w: Nat, p: Nat, q: Nat) -> Real:
    return bb(g, w, 1, p, nT() + q)
def Bo(g: Nat, w: Nat, p: Nat, q: Nat) -> Real:
    return dl(p, q) - bb(g, w, 0, nT() + p, q)
def By(g: Nat, w: Nat, p: Nat, q: Nat) -> Real:
    return sum(Bs(g, w, p, j) * yc(g, q, j) for j in range(nF(g))) - 2 * Bh(g, w, p, q)
def GG(g: Nat, w: Nat, p: Nat, q: Nat) -> Real:
    return -bb(g, w, 1, nT() + p, nT() + q) + 2 * bb(g, w, 3, nT() + p, nT() + q) - (bb(g, w, 2, nT() + p, nT() + q) + sum(yc(g, p, j) * By(g, w, j, q) for j in range(nF(g)))) / de(g) + 2 * yc(g, p, q) - sum(3 * th(a) * sum(Bo(g, w, p, rf(g, a, i)) * Bo(g, w, q, rf(g, a, i)) for i in range(rn(a))) for a in range(4))
def A3(g: Nat, w: Nat, p: Nat, q: Nat) -> Real:
    return 0.999968 / 2 * (GG(g, w, p, q) + GG(g, w, q, p)) - ht(g, p, q) - sum(ch(g, p, k) * ch(g, q, k) for k in range(nF(g)))
def oneT(g: Nat, w: Nat) -> Nat:
    return (1 if all(sum((abs(A1(g, w, i, j)) + abs(A1(g, w, j, i))) / 2 for j in range(rn(w))) <= 2 * A1(g, w, i, i) for i in range(rn(w))) and all(sum((abs(A2(g, w, i, j)) + abs(A2(g, w, j, i))) / 2 for j in range(rn(w))) <= 2 * A2(g, w, i, i) for i in range(rn(w))) else 0) if w < 4 else (1 if all(sum((abs(A3(g, w, i, j)) + abs(A3(g, w, j, i))) / 2 for j in range(nF(g))) <= 2 * A3(g, w, i, i) for i in range(nF(g))) else 0)
def one(g: Nat, w: Nat) -> Nat:
    @table(nS(), nS())
    def sp0_i(s: Nat, t: Nat) -> Real:
        return ea(s) * sz(g, s) ** 0 + ea(t) * sz(g, t) ** 0
    @table(92, 92)
    def vp0_i(j: Nat, l: Nat) -> Real:
        return va(j) * vz(g, j) ** 0 + va(l) * vz(g, l) ** 0
    @table(nS(), nS())
    def sp1_i(s: Nat, t: Nat) -> Real:
        return ea(s) * sz(g, s) ** 1 + ea(t) * sz(g, t) ** 1
    @table(92, 92)
    def vp1_i(j: Nat, l: Nat) -> Real:
        return va(j) * vz(g, j) ** 1 + va(l) * vz(g, l) ** 1
    @table(nS(), nS())
    def sp2_i(s: Nat, t: Nat) -> Real:
        return ea(s) * sz(g, s) ** 2 + ea(t) * sz(g, t) ** 2
    @table(92, 92)
    def vp2_i(j: Nat, l: Nat) -> Real:
        return va(j) * vz(g, j) ** 2 + va(l) * vz(g, l) ** 2
    def Th_i(s: Nat, t: Nat, j: Nat, l: Nat) -> Real:
        return XH(max(sj(s), sj(t)), min(sj(s), sj(t)), j, l) if l <= j and j < 76 else 1 / (2 * (sp0_i(s, t) + vp0_i(j, l)))
    def Tv_i(s: Nat, t: Nat, j: Nat, l: Nat) -> Real:
        return XV(max(sj(s), sj(t)), min(sj(s), sj(t)), j, l) if l <= j and j < 76 else pi / (sp0_i(s, t) + vp0_i(j, l)) * sqrt(pi / (sp0_i(s, t) + vp0_i(j, l)))
    def Tu_f_i(s: Nat, t: Nat, j: Nat, l: Nat) -> Real:
        return (sp1_i(s, t) + vp1_i(j, l)) / (sp0_i(s, t) + vp0_i(j, l)) - sz(g, s)
    def Tu_c_i(s: Nat, t: Nat, j: Nat, l: Nat) -> Nat:
        return 1 if 0 < sL(2, s) + sL(2, t) else 0
    def Tu_d00_i(x0: Nat, x1: Nat) -> Nat:
        return u1(x0)
    def Tu_d01_i(x0: Nat, x1: Nat) -> Nat:
        return u2(x0)
    def Tu_d02_i(x0: Nat, x1: Nat) -> Nat:
        return u1(x1)
    def Tu_d03_i(x0: Nat, x1: Nat) -> Nat:
        return u2(x1)
    @table(ew(w, tri(nS(), 0)), tri(76, 0))
    def Tu_t0_i(x0: Nat, x1: Nat) -> Real:
        return Tu_f_i(Tu_d00_i(x0, x1), Tu_d01_i(x0, x1), Tu_d02_i(x0, x1), Tu_d03_i(x0, x1)) if Tu_c_i(Tu_d00_i(x0, x1), Tu_d01_i(x0, x1), Tu_d02_i(x0, x1), Tu_d03_i(x0, x1)) == 1 else 0
    def Tu_k0_i(s: Nat, t: Nat, j: Nat, l: Nat, x0: Nat, x1: Nat) -> Real:
        return Tu_t0_i(x0, x1) if Tu_d00_i(x0, x1) == s and Tu_d01_i(x0, x1) == t and Tu_d02_i(x0, x1) == j and Tu_d03_i(x0, x1) == l and Tu_c_i(s, t, j, l) == 1 else Tu_f_i(s, t, j, l)
    def Tu_i(s: Nat, t: Nat, j: Nat, l: Nat) -> Real:
        return Tu_k0_i(s, t, j, l, tri(s, t), tri(j, l)) if 4 <= w and t <= s and l <= j and j < 76 else (Tu_f_i(s, t, j, l))
    def Tw_f_i(s: Nat, t: Nat, j: Nat, l: Nat) -> Real:
        return exp((sp1_i(s, t) + vp1_i(j, l)) ** 2 / (sp0_i(s, t) + vp0_i(j, l)) - (sp2_i(s, t) + vp2_i(j, l))) * Tv_i(s, t, j, l)
    def Tw_c_i(s: Nat, t: Nat, j: Nat, l: Nat) -> Nat:
        return 1
    def Tw_d00_i(x0: Nat, x1: Nat) -> Nat:
        return u1(x0)
    def Tw_d01_i(x0: Nat, x1: Nat) -> Nat:
        return u2(x0)
    def Tw_d02_i(x0: Nat, x1: Nat) -> Nat:
        return u1(x1)
    def Tw_d03_i(x0: Nat, x1: Nat) -> Nat:
        return u2(x1)
    @table(ew(w, tri(nS(), 0)), tri(76, 0))
    def Tw_t0_i(x0: Nat, x1: Nat) -> Real:
        return Tw_f_i(Tw_d00_i(x0, x1), Tw_d01_i(x0, x1), Tw_d02_i(x0, x1), Tw_d03_i(x0, x1)) if Tw_c_i(Tw_d00_i(x0, x1), Tw_d01_i(x0, x1), Tw_d02_i(x0, x1), Tw_d03_i(x0, x1)) == 1 else 0
    def Tw_k0_i(s: Nat, t: Nat, j: Nat, l: Nat, x0: Nat, x1: Nat) -> Real:
        return Tw_t0_i(x0, x1) if Tw_d00_i(x0, x1) == s and Tw_d01_i(x0, x1) == t and Tw_d02_i(x0, x1) == j and Tw_d03_i(x0, x1) == l and Tw_c_i(s, t, j, l) == 1 else Tw_f_i(s, t, j, l)
    def Tw_i(s: Nat, t: Nat, j: Nat, l: Nat) -> Real:
        return Tw_k0_i(s, t, j, l, tri(s, t), tri(j, l)) if 4 <= w and t <= s and l <= j and j < 76 else (Tw_f_i(s, t, j, l))
    def tm_i(s: Nat, t: Nat, j: Nat, l: Nat, k: Nat, n: Nat) -> Real:
        return (Tw_i(s, t, j, l) if k == 0 else Tw_i(s, t, j, l) * Th_i(s, t, j, l) ** k) if n == 0 else Tw_i(s, t, j, l) * Th_i(s, t, j, l) ** k * Tu_i(s, t, j, l) ** n
    def rwm_f_i(y: Nat, s: Nat, t: Nat, k: Nat, n: Nat) -> Real:
        return tm_i(s, t, 0, 0, k, n) if y == 0 else sum(vc(w, vo(w) + j) * tm_i(s, t, vo(w) + j, 0, k, n) for j in range(nv(w))) if y == 1 else sum(vc(w, vo(w) + j) * (vc(w, vo(w) + j) * tm_i(s, t, vo(w) + j, vo(w) + j, k, n) + 2 * sum(vc(w, vo(w) + l) * tm_i(s, t, vo(w) + j, vo(w) + l, k, n) for l in range(j))) for j in range(nv(w))) if y == 2 else sum(ac(76 + j) * tm_i(s, t, 76 + j, 0, k, n) for j in range(16))
    def rwm_c_i(y: Nat, s: Nat, t: Nat, k: Nat, n: Nat) -> Nat:
        return 1 if 2 * k + n <= sL(2, s) + sL(2, t) + (4 - 2 * y) and (4 <= w or (y < 3 and sA(s) == w and sA(t) == w)) else 0
    def rwm_d00_i(x0: Nat, x1: Nat, x2: Nat, x3: Nat) -> Nat:
        return x1
    def rwm_d01_i(x0: Nat, x1: Nat, x2: Nat, x3: Nat) -> Nat:
        return u1(x0)
    def rwm_d02_i(x0: Nat, x1: Nat, x2: Nat, x3: Nat) -> Nat:
        return u2(x0)
    def rwm_d03_i(x0: Nat, x1: Nat, x2: Nat, x3: Nat) -> Nat:
        return x2
    def rwm_d04_i(x0: Nat, x1: Nat, x2: Nat, x3: Nat) -> Nat:
        return x3
    @table(tri(nS(), 0), 4, 7, 13)
    def rwm_t0_i(x0: Nat, x1: Nat, x2: Nat, x3: Nat) -> Real:
        return rwm_f_i(rwm_d00_i(x0, x1, x2, x3), rwm_d01_i(x0, x1, x2, x3), rwm_d02_i(x0, x1, x2, x3), rwm_d03_i(x0, x1, x2, x3), rwm_d04_i(x0, x1, x2, x3)) if rwm_c_i(rwm_d00_i(x0, x1, x2, x3), rwm_d01_i(x0, x1, x2, x3), rwm_d02_i(x0, x1, x2, x3), rwm_d03_i(x0, x1, x2, x3), rwm_d04_i(x0, x1, x2, x3)) == 1 else 0
    def rwm_k0_i(y: Nat, s: Nat, t: Nat, k: Nat, n: Nat, x0: Nat, x1: Nat, x2: Nat, x3: Nat) -> Real:
        return rwm_t0_i(x0, x1, x2, x3) if rwm_d00_i(x0, x1, x2, x3) == y and rwm_d01_i(x0, x1, x2, x3) == s and rwm_d02_i(x0, x1, x2, x3) == t and rwm_d03_i(x0, x1, x2, x3) == k and rwm_d04_i(x0, x1, x2, x3) == n and rwm_c_i(y, s, t, k, n) == 1 else rwm_f_i(y, s, t, k, n)
    def rwm_i(y: Nat, s: Nat, t: Nat, k: Nat, n: Nat) -> Real:
        return rwm_k0_i(y, s, t, k, n, tri(s, t), y, k, n) if t <= s else (rwm_f_i(y, s, t, k, n))
    def mo_f_i(y: Nat, s: Nat, t: Nat, k: Nat, n: Nat) -> Real:
        return sum(bi(n, m) * df(m) * rwm_i(y, s, t, k + m // 2, n - m) for m in range(n + 1))
    def mo_c_i(y: Nat, s: Nat, t: Nat, k: Nat, n: Nat) -> Nat:
        return 1 if 2 * k + n <= sL(2, s) + sL(2, t) + (4 - 2 * y) and (4 <= w or (y < 3 and sA(s) == w and sA(t) == w)) else 0
    def mo_d00_i(x0: Nat, x1: Nat, x2: Nat, x3: Nat) -> Nat:
        return x1
    def mo_d01_i(x0: Nat, x1: Nat, x2: Nat, x3: Nat) -> Nat:
        return u1(x0)
    def mo_d02_i(x0: Nat, x1: Nat, x2: Nat, x3: Nat) -> Nat:
        return u2(x0)
    def mo_d03_i(x0: Nat, x1: Nat, x2: Nat, x3: Nat) -> Nat:
        return x2
    def mo_d04_i(x0: Nat, x1: Nat, x2: Nat, x3: Nat) -> Nat:
        return x3
    @table(tri(nS(), 0), 4, 7, 13)
    def mo_t0_i(x0: Nat, x1: Nat, x2: Nat, x3: Nat) -> Real:
        return mo_f_i(mo_d00_i(x0, x1, x2, x3), mo_d01_i(x0, x1, x2, x3), mo_d02_i(x0, x1, x2, x3), mo_d03_i(x0, x1, x2, x3), mo_d04_i(x0, x1, x2, x3)) if mo_c_i(mo_d00_i(x0, x1, x2, x3), mo_d01_i(x0, x1, x2, x3), mo_d02_i(x0, x1, x2, x3), mo_d03_i(x0, x1, x2, x3), mo_d04_i(x0, x1, x2, x3)) == 1 else 0
    def mo_k0_i(y: Nat, s: Nat, t: Nat, k: Nat, n: Nat, x0: Nat, x1: Nat, x2: Nat, x3: Nat) -> Real:
        return mo_t0_i(x0, x1, x2, x3) if mo_d00_i(x0, x1, x2, x3) == y and mo_d01_i(x0, x1, x2, x3) == s and mo_d02_i(x0, x1, x2, x3) == t and mo_d03_i(x0, x1, x2, x3) == k and mo_d04_i(x0, x1, x2, x3) == n and mo_c_i(y, s, t, k, n) == 1 else mo_f_i(y, s, t, k, n)
    def mo_i(y: Nat, s: Nat, t: Nat, k: Nat, n: Nat) -> Real:
        return mo_k0_i(y, s, t, k, n, tri(s, t), y, k, n) if t <= s else (mo_f_i(y, s, t, k, n))
    def mn_i(y: Nat, s: Nat, t: Nat, a: Nat, b: Nat, i: Nat, j: Nat) -> Real:
        return df(a) * df(b) * sum(bp(g, sA(s), sA(t), j, n) * mo_i(y, s, t, a // 2 + b // 2, i + n) for n in range(j + 1))
    def mm_i(y: Nat, i: Nat, m: Nat, j: Nat, n: Nat) -> Real:
        a = mx(i, m) + mx(j, n)
        b = my(i, m) + my(j, n)
        return mn_i(y, sh(i), sh(j), a, b, mz(i, m), mz(j, n)) if sh(j) <= sh(i) else mn_i(y, sh(j), sh(i), a, b, mz(j, n), mz(i, m))
    def ml_i(y: Nat, i: Nat, m: Nat, j: Nat) -> Real:
        return sum(lc(j, n) * mm_i(y, i, m, j, n) for n in range(7))
    def pI_f_i(y: Nat, i: Nat, j: Nat) -> Real:
        return mm_i(0, i, 0, j, 0) if y == 0 else mm_i(1, i, 0, j, 0) - ml_i(0, i, 0, j) / 2 if y == 1 else mm_i(2, i, 0, j, 0) - ml_i(1, i, 0, j) / 2 - ml_i(1, j, 0, i) / 2 + sum(lc(i, m) * ml_i(0, i, m, j) for m in range(7)) / 4 if y == 2 else mm_i(3, i, 0, j, 0)
    def pI_c_i(y: Nat, i: Nat, j: Nat) -> Nat:
        return 1 if pc(i) == pc(j) and (y != 2 or j <= i) and (4 <= w or (sA(sh(i)) == w and sA(sh(j)) == w)) else 0
    def pI_d00_i(x0: Nat, x1: Nat, x2: Nat) -> Nat:
        return x2
    def pI_d01_i(x0: Nat, x1: Nat, x2: Nat) -> Nat:
        return x0
    def pI_d02_i(x0: Nat, x1: Nat, x2: Nat) -> Nat:
        return x1
    @table(nP(), nP(), 3 + ew(w, 1))
    def pI_t0_i(x0: Nat, x1: Nat, x2: Nat) -> Real:
        return pI_f_i(pI_d00_i(x0, x1, x2), pI_d01_i(x0, x1, x2), pI_d02_i(x0, x1, x2)) if pI_c_i(pI_d00_i(x0, x1, x2), pI_d01_i(x0, x1, x2), pI_d02_i(x0, x1, x2)) == 1 else 0
    def pI_k0_i(y: Nat, i: Nat, j: Nat, x0: Nat, x1: Nat, x2: Nat) -> Real:
        return pI_t0_i(x0, x1, x2) if pI_d00_i(x0, x1, x2) == y and pI_d01_i(x0, x1, x2) == i and pI_d02_i(x0, x1, x2) == j and pI_c_i(y, i, j) == 1 else pI_f_i(y, i, j)
    def pI_i(y: Nat, i: Nat, j: Nat) -> Real:
        return pI_k0_i(y, i, j, i, j, y) if y < 4 else (pI_f_i(y, i, j))
    def pJ_i(y: Nat, i: Nat, j: Nat) -> Real:
        return pI_i(y, j, i) if y == 2 and i < j else pI_i(y, i, j)
    def qb_i(y: Nat) -> Nat:
        return (rf(g, w, 0) if y == 0 else ru(w, 0)) if w < 4 else (0 if y == 0 else nT())
    @table(ew(w, 4), nP(), nP())
    def PJ_i(y: Nat, i: Nat, j: Nat) -> Real:
        return pJ_i(y, i, j) if pc(i) == pc(j) else 0
    @table(ew(w, nT() + nF(g)), bn(0))
    def Cz_i(q: Nat, k: Nat) -> Real:
        return cf(g, q, k) if k < fl(g, q) else 0
    @table(ew(w, nT() + nF(g)), bn(0))
    def iz_i(q: Nat, k: Nat) -> Nat:
        return fi(g, q, k) if k < fl(g, q) else 0
    def hf_f_i(y: Nat, q: Nat, i: Nat) -> Real:
        return sum(Cz_i(q, k) * PJ_i(y, i, iz_i(q, k)) for k in range(fl(g, q))) if 4 <= w and pc(i) == fk(g, q) else sum(cf(g, q, k) * pJ_i(y, i, fi(g, q, k)) for k in range(fl(g, q)))
    def hf_c_i(y: Nat, q: Nat, i: Nat) -> Nat:
        return 1 if pc(i) == fk(g, q) and (4 <= w or sA(sh(i)) == w) else 0
    def hf_d00_i(x0: Nat, x1: Nat, x2: Nat) -> Nat:
        return x1
    def hf_d01_i(x0: Nat, x1: Nat, x2: Nat) -> Nat:
        return x0 + qb_i(x1)
    def hf_d02_i(x0: Nat, x1: Nat, x2: Nat) -> Nat:
        return x2
    @table((rn(w) if w < 4 else nF(g)), 3 + ew(w, 1), nP())
    def hf_t0_i(x0: Nat, x1: Nat, x2: Nat) -> Real:
        return hf_f_i(hf_d00_i(x0, x1, x2), hf_d01_i(x0, x1, x2), hf_d02_i(x0, x1, x2)) if hf_c_i(hf_d00_i(x0, x1, x2), hf_d01_i(x0, x1, x2), hf_d02_i(x0, x1, x2)) == 1 else 0
    def hf_k0_i(y: Nat, q: Nat, i: Nat, x0: Nat, x1: Nat, x2: Nat) -> Real:
        return hf_t0_i(x0, x1, x2) if hf_d00_i(x0, x1, x2) == y and hf_d01_i(x0, x1, x2) == q and hf_d02_i(x0, x1, x2) == i and hf_c_i(y, q, i) == 1 else hf_f_i(y, q, i)
    def hf_i(y: Nat, q: Nat, i: Nat) -> Real:
        return hf_k0_i(y, q, i, q - qb_i(y), y, i) if y < 4 else (hf_f_i(y, q, i))
    def bb_i(y: Nat, p: Nat, q: Nat) -> Real:
        return sum(cf(g, p, k) * hf_i(y, q, fi(g, p, k)) for k in range(fl(g, p))) if fk(g, p) == fk(g, q) else 0
    def A1_i(i: Nat, j: Nat) -> Real:
        return -bb_i(1, ru(w, i), ru(w, j)) - 0.97 * dl(i, j)
    def A2_i(i: Nat, j: Nat) -> Real:
        return dd(w) * dl(i, j) - (bb_i(2, ru(w, i), ru(w, j)) - bb_i(1, rf(g, w, i), ru(w, j)) - bb_i(1, rf(g, w, j), ru(w, i)) + bb_i(0, rf(g, w, i), rf(g, w, j)))
    @table(ew(w, nF(g)), ew(w, nF(g)))
    def Bs_i(p: Nat, q: Nat) -> Real:
        return bb_i(0, p, q)
    @table(ew(w, nF(g)), ew(w, nF(g)))
    def Bh_i(p: Nat, q: Nat) -> Real:
        return bb_i(1, p, nT() + q)
    @table(ew(w, nF(g)), ew(w, nF(g)))
    def Bo_i(p: Nat, q: Nat) -> Real:
        return dl(p, q) - bb_i(0, nT() + p, q)
    @table(ew(w, nF(g)), ew(w, nF(g)))
    def By_i(p: Nat, q: Nat) -> Real:
        return sum(Bs_i(p, j) * yc(g, q, j) for j in range(nF(g))) - 2 * Bh_i(p, q)
    @table(ew(w, nF(g)), ew(w, nF(g)))
    def GG_i(p: Nat, q: Nat) -> Real:
        return -bb_i(1, nT() + p, nT() + q) + 2 * bb_i(3, nT() + p, nT() + q) - (bb_i(2, nT() + p, nT() + q) + sum(yc(g, p, j) * By_i(j, q) for j in range(nF(g)))) / de(g) + 2 * yc(g, p, q) - sum(3 * th(a) * sum(Bo_i(p, rf(g, a, i)) * Bo_i(q, rf(g, a, i)) for i in range(rn(a))) for a in range(4))
    @table(ew(w, nF(g)), ew(w, nF(g)))
    def A3_i(p: Nat, q: Nat) -> Real:
        return 0.999968 / 2 * (GG_i(p, q) + GG_i(q, p)) - ht(g, p, q) - sum(ch(g, p, k) * ch(g, q, k) for k in range(nF(g)))
    return (1 if all(sum((abs(A1_i(i, j)) + abs(A1_i(j, i))) / 2 for j in range(rn(w))) <= 2 * A1_i(i, i) for i in range(rn(w))) and all(sum((abs(A2_i(i, j)) + abs(A2_i(j, i))) / 2 for j in range(rn(w))) <= 2 * A2_i(i, i) for i in range(rn(w))) else 0) if w < 4 else (1 if all(sum((abs(A3_i(i, j)) + abs(A3_i(j, i))) / 2 for j in range(nF(g))) <= 2 * A3_i(i, i) for i in range(nF(g))) else 0)
assert all(one(g, w) == 1 for g in range(4) for w in range(5))
assert all(0 < de(g) and nM(g) + nX() <= nF(g) and all(rf(g, a, rn(a)) <= nF(g) for a in range(4)) for g in range(4))
@table(zn())
def zd(i: Nat) -> Nat:
    return (1048576 + zl(i) + 256 * ((zh(i) + 32768) % 65536) if zl(i) < 128 else 1048320 + zl(i) + 256 * ((zh(i) + 32768) % 65536)) - 8388608
#TWO
def yy(g: Nat) -> Nat:
    return 0 if g < 8 else 1
def nu(g: Nat, i: Nat, j: Nat, c: Real) -> Real:
    a = ea(sh(i))
    b = ea(sh(j))
    return 2 * pi / (a + b) * sum(qm_product(a, 0, lx(i), b, 0, lx(j), t) * sum(qm_product(a, 0, ly(i), b, 0, ly(j), u) * sum(qm_product(a, sz(g, sh(i)), lz(i), b, sz(g, sh(j)), lz(j), v) * qm_hermite_coulomb(a + b, t, u, v, 0, 0, (a * sz(g, sh(i)) + b * sz(g, sh(j))) / (a + b) - c) for v in range(lz(i) + lz(j) + 1)) for u in range(ly(i) + ly(j) + 1)) for t in range(lx(i) + lx(j) + 1))
def hp(g: Nat, i: Nat, j: Nat) -> Real:
    return (k1(i, j, 0, 0, lx(i), lx(j)) * o1(i, j, 0, 0, ly(i), ly(j)) * o1(i, j, sz(g, sh(i)), sz(g, sh(j)), lz(i), lz(j)) + o1(i, j, 0, 0, lx(i), lx(j)) * k1(i, j, 0, 0, ly(i), ly(j)) * o1(i, j, sz(g, sh(i)), sz(g, sh(j)), lz(i), lz(j)) + o1(i, j, 0, 0, lx(i), lx(j)) * o1(i, j, 0, 0, ly(i), ly(j)) * k1(i, j, sz(g, sh(i)), sz(g, sh(j)), lz(i), lz(j))) / 2 - sum(Zn(a) * nu(g, i, j, pz(g, a)) for a in range(4))
def up(g: Nat) -> Nat:
    return g - 8
@table(120)
def tw(p: Nat) -> Real:
    return real(2) ** p
def upE(g: Nat) -> Real:
    def Ex_f_i(s: Nat, t: Nat, i: Nat, j: Nat, k: Nat) -> Real:
        return qm_product(ea(s), 0, i, ea(t), 0, j, k)
    def Ex_c_i(s: Nat, t: Nat, i: Nat, j: Nat, k: Nat) -> Nat:
        return 1 if k <= i + j and i <= sL(yy(g), s) and j <= sL(yy(g), t) else 0
    def Ex_d00_i(x0: Nat, x1: Nat, x2: Nat, x3: Nat, x4: Nat) -> Nat:
        return x0
    def Ex_d01_i(x0: Nat, x1: Nat, x2: Nat, x3: Nat, x4: Nat) -> Nat:
        return x1
    def Ex_d02_i(x0: Nat, x1: Nat, x2: Nat, x3: Nat, x4: Nat) -> Nat:
        return x2
    def Ex_d03_i(x0: Nat, x1: Nat, x2: Nat, x3: Nat, x4: Nat) -> Nat:
        return x3
    def Ex_d04_i(x0: Nat, x1: Nat, x2: Nat, x3: Nat, x4: Nat) -> Nat:
        return x4
    @table(ns2(1), ns2(1), 5, 5, 9)
    def Ex_t0_i(x0: Nat, x1: Nat, x2: Nat, x3: Nat, x4: Nat) -> Real:
        return Ex_f_i(Ex_d00_i(x0, x1, x2, x3, x4), Ex_d01_i(x0, x1, x2, x3, x4), Ex_d02_i(x0, x1, x2, x3, x4), Ex_d03_i(x0, x1, x2, x3, x4), Ex_d04_i(x0, x1, x2, x3, x4)) if Ex_c_i(Ex_d00_i(x0, x1, x2, x3, x4), Ex_d01_i(x0, x1, x2, x3, x4), Ex_d02_i(x0, x1, x2, x3, x4), Ex_d03_i(x0, x1, x2, x3, x4), Ex_d04_i(x0, x1, x2, x3, x4)) == 1 else 0
    def Ex_k0_i(s: Nat, t: Nat, i: Nat, j: Nat, k: Nat, x0: Nat, x1: Nat, x2: Nat, x3: Nat, x4: Nat) -> Real:
        return Ex_t0_i(x0, x1, x2, x3, x4) if Ex_d00_i(x0, x1, x2, x3, x4) == s and Ex_d01_i(x0, x1, x2, x3, x4) == t and Ex_d02_i(x0, x1, x2, x3, x4) == i and Ex_d03_i(x0, x1, x2, x3, x4) == j and Ex_d04_i(x0, x1, x2, x3, x4) == k and Ex_c_i(s, t, i, j, k) == 1 else Ex_f_i(s, t, i, j, k)
    def Ex_i(s: Nat, t: Nat, i: Nat, j: Nat, k: Nat) -> Real:
        return Ex_k0_i(s, t, i, j, k, s, t, i, j, k) if i < 5 else (Ex_f_i(s, t, i, j, k))
    def Ez_f_i(s: Nat, t: Nat, i: Nat, j: Nat, k: Nat) -> Real:
        return qm_product(ea(s), sz(g, s), i, ea(t), sz(g, t), j, k)
    def Ez_c_i(s: Nat, t: Nat, i: Nat, j: Nat, k: Nat) -> Nat:
        return 1 if k <= i + j and i <= sL(yy(g), s) and j <= sL(yy(g), t) else 0
    def Ez_d00_i(x0: Nat, x1: Nat, x2: Nat, x3: Nat, x4: Nat) -> Nat:
        return x0
    def Ez_d01_i(x0: Nat, x1: Nat, x2: Nat, x3: Nat, x4: Nat) -> Nat:
        return x1
    def Ez_d02_i(x0: Nat, x1: Nat, x2: Nat, x3: Nat, x4: Nat) -> Nat:
        return x2
    def Ez_d03_i(x0: Nat, x1: Nat, x2: Nat, x3: Nat, x4: Nat) -> Nat:
        return x3
    def Ez_d04_i(x0: Nat, x1: Nat, x2: Nat, x3: Nat, x4: Nat) -> Nat:
        return x4
    @table(ns2(1), ns2(1), 5, 5, 9)
    def Ez_t0_i(x0: Nat, x1: Nat, x2: Nat, x3: Nat, x4: Nat) -> Real:
        return Ez_f_i(Ez_d00_i(x0, x1, x2, x3, x4), Ez_d01_i(x0, x1, x2, x3, x4), Ez_d02_i(x0, x1, x2, x3, x4), Ez_d03_i(x0, x1, x2, x3, x4), Ez_d04_i(x0, x1, x2, x3, x4)) if Ez_c_i(Ez_d00_i(x0, x1, x2, x3, x4), Ez_d01_i(x0, x1, x2, x3, x4), Ez_d02_i(x0, x1, x2, x3, x4), Ez_d03_i(x0, x1, x2, x3, x4), Ez_d04_i(x0, x1, x2, x3, x4)) == 1 else 0
    def Ez_k0_i(s: Nat, t: Nat, i: Nat, j: Nat, k: Nat, x0: Nat, x1: Nat, x2: Nat, x3: Nat, x4: Nat) -> Real:
        return Ez_t0_i(x0, x1, x2, x3, x4) if Ez_d00_i(x0, x1, x2, x3, x4) == s and Ez_d01_i(x0, x1, x2, x3, x4) == t and Ez_d02_i(x0, x1, x2, x3, x4) == i and Ez_d03_i(x0, x1, x2, x3, x4) == j and Ez_d04_i(x0, x1, x2, x3, x4) == k and Ez_c_i(s, t, i, j, k) == 1 else Ez_f_i(s, t, i, j, k)
    def Ez_i(s: Nat, t: Nat, i: Nat, j: Nat, k: Nat) -> Real:
        return Ez_k0_i(s, t, i, j, k, s, t, i, j, k) if i < 5 else (Ez_f_i(s, t, i, j, k))
    @table(ns2(1), ns2(1))
    def Pc_i(s: Nat, t: Nat) -> Real:
        return (ea(s) * sz(g, s) + ea(t) * sz(g, t)) / (ea(s) + ea(t))
    def Gk_i(a: Real, z: Real, n: Nat, j: Nat) -> Real:
        v = pi / (a + Ua(j))
        b = a * Ua(j) / (a + Ua(j))
        return Uc(j) * (v * sqrt(v)) * ((-2 * b) ** n * exp(-b * z ** 2))
    def Fn_f_i(s: Nat, t: Nat, u: Nat, v: Nat, n: Nat) -> Real:
        p = ea(s) + ea(t)
        q = ea(u) + ea(v)
        a = p * q / (p + q)
        z = Pc_i(s, t) - Pc_i(u, v)
        return sqrt(pi / (p + q)) ** 3 * (sum(Gk_i(a, z, n, j) for j in range(15)) if g < 8 else 2 * pi / a * ((-2 * a) ** n * boys(n, a * z ** 2)))
    def Fn_c_i(s: Nat, t: Nat, u: Nat, v: Nat, n: Nat) -> Nat:
        return 1 if n <= sL(yy(g), s) + sL(yy(g), t) + sL(yy(g), u) + sL(yy(g), v) else 0
    def Fn_d00_i(x0: Nat, x1: Nat, x2: Nat) -> Nat:
        return u1(ga(tri(ns2(yy(g)), 0), x0, x1))
    def Fn_d01_i(x0: Nat, x1: Nat, x2: Nat) -> Nat:
        return u2(ga(tri(ns2(yy(g)), 0), x0, x1))
    def Fn_d02_i(x0: Nat, x1: Nat, x2: Nat) -> Nat:
        return u1(gb(tri(ns2(yy(g)), 0), x0, x1))
    def Fn_d03_i(x0: Nat, x1: Nat, x2: Nat) -> Nat:
        return u2(gb(tri(ns2(yy(g)), 0), x0, x1))
    def Fn_d04_i(x0: Nat, x1: Nat, x2: Nat) -> Nat:
        return x2
    @table((tri(ns2(1), 0) + 1) // 2, tri(ns2(1), 0) + 1, 17 - 8 * 1)
    def Fn_t0_i(x0: Nat, x1: Nat, x2: Nat) -> Real:
        return Fn_f_i(Fn_d00_i(x0, x1, x2), Fn_d01_i(x0, x1, x2), Fn_d02_i(x0, x1, x2), Fn_d03_i(x0, x1, x2), Fn_d04_i(x0, x1, x2)) if Fn_c_i(Fn_d00_i(x0, x1, x2), Fn_d01_i(x0, x1, x2), Fn_d02_i(x0, x1, x2), Fn_d03_i(x0, x1, x2), Fn_d04_i(x0, x1, x2)) == 1 else 0
    def Fn_k0_i(s: Nat, t: Nat, u: Nat, v: Nat, n: Nat, x0: Nat, x1: Nat, x2: Nat) -> Real:
        return Fn_t0_i(x0, x1, x2) if Fn_d00_i(x0, x1, x2) == s and Fn_d01_i(x0, x1, x2) == t and Fn_d02_i(x0, x1, x2) == u and Fn_d03_i(x0, x1, x2) == v and Fn_d04_i(x0, x1, x2) == n and Fn_c_i(s, t, u, v, n) == 1 else Fn_f_i(s, t, u, v, n)
    def Fn_i(s: Nat, t: Nat, u: Nat, v: Nat, n: Nat) -> Real:
        return Fn_k0_i(s, t, u, v, n, fa(tri(ns2(yy(g)), 0), tri(s, t)), fb(tri(ns2(yy(g)), 0), tri(s, t), tri(u, v)), n) if tri(u, v) <= tri(s, t) else (Fn_f_i(s, t, u, v, n))
    def Rz_i(s: Nat, t: Nat, u: Nat, v: Nat, n: Nat, m: Nat) -> Real:
        return Fn_i(s, t, u, v, n) if m == 0 else sum(hc(m, m - k) * (Pc_i(s, t) - Pc_i(u, v)) ** (m - 2 * k) * Fn_i(s, t, u, v, n + (m - k)) for k in range(m // 2 + 1))
    def Rw_i(i: Nat, j: Nat, k: Nat, l: Nat, n: Nat) -> Real:
        return sum(Ez_i(sh(i), sh(j), lz(i), lz(j), a) * sum(Ez_i(sh(k), sh(l), lz(k), lz(l), b) * sg(b) * Rz_i(sh(i), sh(j), sh(k), sh(l), n, a + b) for b in range(lz(k) + lz(l) + 1)) for a in range(lz(i) + lz(j) + 1))
    def Ry_i(i: Nat, j: Nat, k: Nat, l: Nat, n: Nat) -> Real:
        return Rw_i(i, j, k, l, n) if ly(i) + ly(j) + ly(k) + ly(l) == 0 else sum((Ex_i(sh(i), sh(j), ly(i), ly(j), a) * sum((Ex_i(sh(k), sh(l), ly(k), ly(l), b) * sg(b) * (h0(a + b) * Rw_i(i, j, k, l, n + (a + b) // 2)) if (ly(k) + ly(l) + b) % 2 == 0 else 0) for b in range(ly(k) + ly(l) + 1)) if (ly(i) + ly(j) + a) % 2 == 0 else 0) for a in range(ly(i) + ly(j) + 1))
    def Rx_i(i: Nat, j: Nat, k: Nat, l: Nat, n: Nat) -> Real:
        return Ry_i(i, j, k, l, n) if lx(i) + lx(j) + lx(k) + lx(l) == 0 else sum((Ex_i(sh(i), sh(j), lx(i), lx(j), a) * sum((Ex_i(sh(k), sh(l), lx(k), lx(l), b) * sg(b) * (h0(a + b) * Ry_i(i, j, k, l, n + (a + b) // 2)) if (lx(k) + lx(l) + b) % 2 == 0 else 0) for b in range(lx(k) + lx(l) + 1)) if (lx(i) + lx(j) + a) % 2 == 0 else 0) for a in range(lx(i) + lx(j) + 1))
    def e1_i(i: Nat, j: Nat, k: Nat, l: Nat) -> Real:
        return Rx_i(i, j, k, l, 0) if tri(sh(k), sh(l)) <= tri(sh(i), sh(j)) else Rx_i(k, l, i, j, 0)
    def e2_i(i: Nat, j: Nat, k: Nat, l: Nat) -> Real:
        return e1_i(max(i, j), min(i, j), max(k, l), min(k, l))
    def e3_f_i(i: Nat, j: Nat, k: Nat, l: Nat) -> Real:
        return e2_i(i, j, k, l)
    def e3_c_i(i: Nat, j: Nat, k: Nat, l: Nat) -> Nat:
        return 1
    def e3_d00_i(x0: Nat, x1: Nat) -> Nat:
        return kd(g, 0, 0, ga(kn(yy(g), 0, 0), x0, x1), 0)
    def e3_d01_i(x0: Nat, x1: Nat) -> Nat:
        return kd(g, 0, 0, ga(kn(yy(g), 0, 0), x0, x1), 1)
    def e3_d02_i(x0: Nat, x1: Nat) -> Nat:
        return kd(g, 0, 0, gb(kn(yy(g), 0, 0), x0, x1), 0)
    def e3_d03_i(x0: Nat, x1: Nat) -> Nat:
        return kd(g, 0, 0, gb(kn(yy(g), 0, 0), x0, x1), 1)
    @table((kn(1, 0, 0) + 1) // 2, kn(1, 0, 0) + 1)
    def e3_t0_i(x0: Nat, x1: Nat) -> Real:
        return e3_f_i(e3_d00_i(x0, x1), e3_d01_i(x0, x1), e3_d02_i(x0, x1), e3_d03_i(x0, x1)) if e3_c_i(e3_d00_i(x0, x1), e3_d01_i(x0, x1), e3_d02_i(x0, x1), e3_d03_i(x0, x1)) == 1 else 0
    def e3_k0_i(i: Nat, j: Nat, k: Nat, l: Nat, x0: Nat, x1: Nat) -> Real:
        return e3_t0_i(x0, x1) if e3_d00_i(x0, x1) == i and e3_d01_i(x0, x1) == j and e3_d02_i(x0, x1) == k and e3_d03_i(x0, x1) == l and e3_c_i(i, j, k, l) == 1 else e3_f_i(i, j, k, l)
    def e3_d10_i(x0: Nat, x1: Nat) -> Nat:
        return kd(g, 0, 1, ga(kn(yy(g), 0, 1), x0, x1), 0)
    def e3_d11_i(x0: Nat, x1: Nat) -> Nat:
        return kd(g, 0, 1, ga(kn(yy(g), 0, 1), x0, x1), 1)
    def e3_d12_i(x0: Nat, x1: Nat) -> Nat:
        return kd(g, 0, 1, gb(kn(yy(g), 0, 1), x0, x1), 0)
    def e3_d13_i(x0: Nat, x1: Nat) -> Nat:
        return kd(g, 0, 1, gb(kn(yy(g), 0, 1), x0, x1), 1)
    @table((kn(1, 0, 1) + 1) // 2, kn(1, 0, 1) + 1)
    def e3_t1_i(x0: Nat, x1: Nat) -> Real:
        return e3_f_i(e3_d10_i(x0, x1), e3_d11_i(x0, x1), e3_d12_i(x0, x1), e3_d13_i(x0, x1)) if e3_c_i(e3_d10_i(x0, x1), e3_d11_i(x0, x1), e3_d12_i(x0, x1), e3_d13_i(x0, x1)) == 1 else 0
    def e3_k1_i(i: Nat, j: Nat, k: Nat, l: Nat, x0: Nat, x1: Nat) -> Real:
        return e3_t1_i(x0, x1) if e3_d10_i(x0, x1) == i and e3_d11_i(x0, x1) == j and e3_d12_i(x0, x1) == k and e3_d13_i(x0, x1) == l and e3_c_i(i, j, k, l) == 1 else e3_f_i(i, j, k, l)
    def e3_d20_i(x0: Nat, x1: Nat) -> Nat:
        return kd(g, 0, 2, ga(kn(yy(g), 0, 2), x0, x1), 0)
    def e3_d21_i(x0: Nat, x1: Nat) -> Nat:
        return kd(g, 0, 2, ga(kn(yy(g), 0, 2), x0, x1), 1)
    def e3_d22_i(x0: Nat, x1: Nat) -> Nat:
        return kd(g, 0, 2, gb(kn(yy(g), 0, 2), x0, x1), 0)
    def e3_d23_i(x0: Nat, x1: Nat) -> Nat:
        return kd(g, 0, 2, gb(kn(yy(g), 0, 2), x0, x1), 1)
    @table((kn(1, 0, 2) + 1) // 2, kn(1, 0, 2) + 1)
    def e3_t2_i(x0: Nat, x1: Nat) -> Real:
        return e3_f_i(e3_d20_i(x0, x1), e3_d21_i(x0, x1), e3_d22_i(x0, x1), e3_d23_i(x0, x1)) if e3_c_i(e3_d20_i(x0, x1), e3_d21_i(x0, x1), e3_d22_i(x0, x1), e3_d23_i(x0, x1)) == 1 else 0
    def e3_k2_i(i: Nat, j: Nat, k: Nat, l: Nat, x0: Nat, x1: Nat) -> Real:
        return e3_t2_i(x0, x1) if e3_d20_i(x0, x1) == i and e3_d21_i(x0, x1) == j and e3_d22_i(x0, x1) == k and e3_d23_i(x0, x1) == l and e3_c_i(i, j, k, l) == 1 else e3_f_i(i, j, k, l)
    def e3_d30_i(x0: Nat, x1: Nat) -> Nat:
        return kd(g, 0, 3, ga(kn(yy(g), 0, 3), x0, x1), 0)
    def e3_d31_i(x0: Nat, x1: Nat) -> Nat:
        return kd(g, 0, 3, ga(kn(yy(g), 0, 3), x0, x1), 1)
    def e3_d32_i(x0: Nat, x1: Nat) -> Nat:
        return kd(g, 0, 3, gb(kn(yy(g), 0, 3), x0, x1), 0)
    def e3_d33_i(x0: Nat, x1: Nat) -> Nat:
        return kd(g, 0, 3, gb(kn(yy(g), 0, 3), x0, x1), 1)
    @table((kn(1, 0, 3) + 1) // 2, kn(1, 0, 3) + 1)
    def e3_t3_i(x0: Nat, x1: Nat) -> Real:
        return e3_f_i(e3_d30_i(x0, x1), e3_d31_i(x0, x1), e3_d32_i(x0, x1), e3_d33_i(x0, x1)) if e3_c_i(e3_d30_i(x0, x1), e3_d31_i(x0, x1), e3_d32_i(x0, x1), e3_d33_i(x0, x1)) == 1 else 0
    def e3_k3_i(i: Nat, j: Nat, k: Nat, l: Nat, x0: Nat, x1: Nat) -> Real:
        return e3_t3_i(x0, x1) if e3_d30_i(x0, x1) == i and e3_d31_i(x0, x1) == j and e3_d32_i(x0, x1) == k and e3_d33_i(x0, x1) == l and e3_c_i(i, j, k, l) == 1 else e3_f_i(i, j, k, l)
    def e3_i(i: Nat, j: Nat, k: Nat, l: Nat) -> Real:
        return e3_k3_i(i, j, k, l, fa(kn(yy(g), 0, 3), ke(g, 0, i, j)), fb(kn(yy(g), 0, 3), ke(g, 0, i, j), ke(g, 0, k, l))) if cx(pc(i), pc(j)) == 3 else (e3_k2_i(i, j, k, l, fa(kn(yy(g), 0, 2), ke(g, 0, i, j)), fb(kn(yy(g), 0, 2), ke(g, 0, i, j), ke(g, 0, k, l))) if cx(pc(i), pc(j)) == 2 else (e3_k1_i(i, j, k, l, fa(kn(yy(g), 0, 1), ke(g, 0, i, j)), fb(kn(yy(g), 0, 1), ke(g, 0, i, j), ke(g, 0, k, l))) if cx(pc(i), pc(j)) == 1 else (e3_k0_i(i, j, k, l, fa(kn(yy(g), 0, 0), ke(g, 0, i, j)), fb(kn(yy(g), 0, 0), ke(g, 0, i, j), ke(g, 0, k, l))) if cx(pc(i), pc(j)) == 0 else (e3_f_i(i, j, k, l)))))
    def e4_i(i: Nat, j: Nat, k: Nat, l: Nat) -> Real:
        return e3_i(i, j, k, l) if ke(g, 0, k, l) <= ke(g, 0, i, j) else e3_i(k, l, i, j)
    def e5_f_i(i: Nat, j: Nat, k: Nat, l: Nat) -> Real:
        return e4_i(i, j, k, l)
    def e5_c_i(i: Nat, j: Nat, k: Nat, l: Nat) -> Nat:
        return 1
    def e5_d00_i(x0: Nat, x1: Nat) -> Nat:
        return kd(g, 0, 0, x0, 0)
    def e5_d01_i(x0: Nat, x1: Nat) -> Nat:
        return kd(g, 0, 0, x0, 1)
    def e5_d02_i(x0: Nat, x1: Nat) -> Nat:
        return kd(g, 0, 0, x1, 0)
    def e5_d03_i(x0: Nat, x1: Nat) -> Nat:
        return kd(g, 0, 0, x1, 1)
    @table(kn(1, 0, 0), kn(1, 0, 0))
    def e5_t0_i(x0: Nat, x1: Nat) -> Real:
        return e5_f_i(e5_d00_i(x0, x1), e5_d01_i(x0, x1), e5_d02_i(x0, x1), e5_d03_i(x0, x1)) if e5_c_i(e5_d00_i(x0, x1), e5_d01_i(x0, x1), e5_d02_i(x0, x1), e5_d03_i(x0, x1)) == 1 else 0
    def e5_k0_i(i: Nat, j: Nat, k: Nat, l: Nat, x0: Nat, x1: Nat) -> Real:
        return e5_t0_i(x0, x1) if e5_d00_i(x0, x1) == i and e5_d01_i(x0, x1) == j and e5_d02_i(x0, x1) == k and e5_d03_i(x0, x1) == l and e5_c_i(i, j, k, l) == 1 else e5_f_i(i, j, k, l)
    def e5_d10_i(x0: Nat, x1: Nat) -> Nat:
        return kd(g, 0, 1, x0, 0)
    def e5_d11_i(x0: Nat, x1: Nat) -> Nat:
        return kd(g, 0, 1, x0, 1)
    def e5_d12_i(x0: Nat, x1: Nat) -> Nat:
        return kd(g, 0, 1, x1, 0)
    def e5_d13_i(x0: Nat, x1: Nat) -> Nat:
        return kd(g, 0, 1, x1, 1)
    @table(kn(1, 0, 1), kn(1, 0, 1))
    def e5_t1_i(x0: Nat, x1: Nat) -> Real:
        return e5_f_i(e5_d10_i(x0, x1), e5_d11_i(x0, x1), e5_d12_i(x0, x1), e5_d13_i(x0, x1)) if e5_c_i(e5_d10_i(x0, x1), e5_d11_i(x0, x1), e5_d12_i(x0, x1), e5_d13_i(x0, x1)) == 1 else 0
    def e5_k1_i(i: Nat, j: Nat, k: Nat, l: Nat, x0: Nat, x1: Nat) -> Real:
        return e5_t1_i(x0, x1) if e5_d10_i(x0, x1) == i and e5_d11_i(x0, x1) == j and e5_d12_i(x0, x1) == k and e5_d13_i(x0, x1) == l and e5_c_i(i, j, k, l) == 1 else e5_f_i(i, j, k, l)
    def e5_d20_i(x0: Nat, x1: Nat) -> Nat:
        return kd(g, 0, 2, x0, 0)
    def e5_d21_i(x0: Nat, x1: Nat) -> Nat:
        return kd(g, 0, 2, x0, 1)
    def e5_d22_i(x0: Nat, x1: Nat) -> Nat:
        return kd(g, 0, 2, x1, 0)
    def e5_d23_i(x0: Nat, x1: Nat) -> Nat:
        return kd(g, 0, 2, x1, 1)
    @table(kn(1, 0, 2), kn(1, 0, 2))
    def e5_t2_i(x0: Nat, x1: Nat) -> Real:
        return e5_f_i(e5_d20_i(x0, x1), e5_d21_i(x0, x1), e5_d22_i(x0, x1), e5_d23_i(x0, x1)) if e5_c_i(e5_d20_i(x0, x1), e5_d21_i(x0, x1), e5_d22_i(x0, x1), e5_d23_i(x0, x1)) == 1 else 0
    def e5_k2_i(i: Nat, j: Nat, k: Nat, l: Nat, x0: Nat, x1: Nat) -> Real:
        … (14 more lines like those above)
    def e5_i(i: Nat, j: Nat, k: Nat, l: Nat) -> Real:
        return e5_k3_i(i, j, k, l, ke(g, 0, i, j), ke(g, 0, k, l)) if cx(pc(i), pc(j)) == 3 else (e5_k2_i(i, j, k, l, ke(g, 0, i, j), ke(g, 0, k, l)) if cx(pc(i), pc(j)) == 2 else (e5_k1_i(i, j, k, l, ke(g, 0, i, j), ke(g, 0, k, l)) if cx(pc(i), pc(j)) == 1 else (e5_k0_i(i, j, k, l, ke(g, 0, i, j), ke(g, 0, k, l)) if cx(pc(i), pc(j)) == 0 else (e5_f_i(i, j, k, l)))))
    @table(60 - 14 * 1, 90)
    def Cq_i(q: Nat, k: Nat) -> Real:
        return cf(g, q, k)
    @table(60 - 14 * 1, 90)
    def iq_i(q: Nat, k: Nat) -> Nat:
        return fi(g, q, k)
    @table(n2(), 60 - 14 * 1, 90)
    def j0_i(u: Nat, q: Nat, k: Nat) -> Nat:
        return ke(g, 0, max(u, iq_i(q, k)), min(u, iq_i(q, k)))
    @table(60, 60 - 14 * 1, 90)
    def j1_i(u: Nat, q: Nat, k: Nat) -> Nat:
        return ke(g, 1, iq_i(q, k), u)
    @table(4, n2(), 60 - 14 * 1)
    def b0_i(c: Nat, u: Nat, q: Nat) -> Nat:
        return sum((0 if kd(g, 0, c, j0_i(u, q, k), 0) == max(u, iq_i(q, k)) and kd(g, 0, c, j0_i(u, q, k), 1) == min(u, iq_i(q, k)) else 1) for k in range(fl(g, q)))
    @table(4, 60, 60 - 14 * 1)
    def b1_i(c: Nat, u: Nat, q: Nat) -> Nat:
        return sum((0 if kd(g, 1, c, j1_i(u, q, k), 0) == iq_i(q, k) and kd(g, 1, c, j1_i(u, q, k), 1) == u else 1) for k in range(fl(g, q)))
    def T1_f_i(i: Nat, j: Nat, l: Nat, q: Nat) -> Real:
        a = ke(g, 0, i, j)
        return sum(Cq_i(q, k) * e5_t3_i(a, j0_i(l, q, k)) for k in range(fl(g, q))) if cx(pc(i), pc(j)) == 3 and b0_i(3, l, q) == 0 and kd(g, 0, 3, a, 0) == i and kd(g, 0, 3, a, 1) == j else (sum(Cq_i(q, k) * e5_t2_i(a, j0_i(l, q, k)) for k in range(fl(g, q))) if cx(pc(i), pc(j)) == 2 and b0_i(2, l, q) == 0 and kd(g, 0, 2, a, 0) == i and kd(g, 0, 2, a, 1) == j else (sum(Cq_i(q, k) * e5_t1_i(a, j0_i(l, q, k)) for k in range(fl(g, q))) if cx(pc(i), pc(j)) == 1 and b0_i(1, l, q) == 0 and kd(g, 0, 1, a, 0) == i and kd(g, 0, 1, a, 1) == j else (sum(Cq_i(q, k) * e5_t0_i(a, j0_i(l, q, k)) for k in range(fl(g, q))) if cx(pc(i), pc(j)) == 0 and b0_i(0, l, q) == 0 and kd(g, 0, 0, a, 0) == i and kd(g, 0, 0, a, 1) == j else (sum(cf(g, q, k) * e5_i(i, j, max(l, fi(g, q, k)), min(l, fi(g, q, k))) for k in range(fl(g, q)))))))
    def T1_c_i(i: Nat, j: Nat, l: Nat, q: Nat) -> Nat:
        return 1
    def T1_d00_i(x0: Nat, x1: Nat) -> Nat:
        return kd(g, 0, 0, x0, 0)
    def T1_d01_i(x0: Nat, x1: Nat) -> Nat:
        return kd(g, 0, 0, x0, 1)
    def T1_d02_i(x0: Nat, x1: Nat) -> Nat:
        return kd(g, 1, 0, x1, 0)
    def T1_d03_i(x0: Nat, x1: Nat) -> Nat:
        return kd(g, 1, 0, x1, 1)
    @table(kn(1, 0, 0), kn(1, 1, 0))
    def T1_t0_i(x0: Nat, x1: Nat) -> Real:
        return T1_f_i(T1_d00_i(x0, x1), T1_d01_i(x0, x1), T1_d02_i(x0, x1), T1_d03_i(x0, x1)) if T1_c_i(T1_d00_i(x0, x1), T1_d01_i(x0, x1), T1_d02_i(x0, x1), T1_d03_i(x0, x1)) == 1 else 0
    def T1_k0_i(i: Nat, j: Nat, l: Nat, q: Nat, x0: Nat, x1: Nat) -> Real:
        return T1_t0_i(x0, x1) if T1_d00_i(x0, x1) == i and T1_d01_i(x0, x1) == j and T1_d02_i(x0, x1) == l and T1_d03_i(x0, x1) == q and T1_c_i(i, j, l, q) == 1 else T1_f_i(i, j, l, q)
    def T1_d10_i(x0: Nat, x1: Nat) -> Nat:
        return kd(g, 0, 1, x0, 0)
    def T1_d11_i(x0: Nat, x1: Nat) -> Nat:
        return kd(g, 0, 1, x0, 1)
    def T1_d12_i(x0: Nat, x1: Nat) -> Nat:
        return kd(g, 1, 1, x1, 0)
    def T1_d13_i(x0: Nat, x1: Nat) -> Nat:
        return kd(g, 1, 1, x1, 1)
    @table(kn(1, 0, 1), kn(1, 1, 1))
    def T1_t1_i(x0: Nat, x1: Nat) -> Real:
        return T1_f_i(T1_d10_i(x0, x1), T1_d11_i(x0, x1), T1_d12_i(x0, x1), T1_d13_i(x0, x1)) if T1_c_i(T1_d10_i(x0, x1), T1_d11_i(x0, x1), T1_d12_i(x0, x1), T1_d13_i(x0, x1)) == 1 else 0
    def T1_k1_i(i: Nat, j: Nat, l: Nat, q: Nat, x0: Nat, x1: Nat) -> Real:
        return T1_t1_i(x0, x1) if T1_d10_i(x0, x1) == i and T1_d11_i(x0, x1) == j and T1_d12_i(x0, x1) == l and T1_d13_i(x0, x1) == q and T1_c_i(i, j, l, q) == 1 else T1_f_i(i, j, l, q)
    def T1_d20_i(x0: Nat, x1: Nat) -> Nat:
        return kd(g, 0, 2, x0, 0)
    def T1_d21_i(x0: Nat, x1: Nat) -> Nat:
        return kd(g, 0, 2, x0, 1)
    def T1_d22_i(x0: Nat, x1: Nat) -> Nat:
        return kd(g, 1, 2, x1, 0)
    def T1_d23_i(x0: Nat, x1: Nat) -> Nat:
        return kd(g, 1, 2, x1, 1)
    @table(kn(1, 0, 2), kn(1, 1, 2))
    def T1_t2_i(x0: Nat, x1: Nat) -> Real:
        return T1_f_i(T1_d20_i(x0, x1), T1_d21_i(x0, x1), T1_d22_i(x0, x1), T1_d23_i(x0, x1)) if T1_c_i(T1_d20_i(x0, x1), T1_d21_i(x0, x1), T1_d22_i(x0, x1), T1_d23_i(x0, x1)) == 1 else 0
    def T1_k2_i(i: Nat, j: Nat, l: Nat, q: Nat, x0: Nat, x1: Nat) -> Real:
        return T1_t2_i(x0, x1) if T1_d20_i(x0, x1) == i and T1_d21_i(x0, x1) == j and T1_d22_i(x0, x1) == l and T1_d23_i(x0, x1) == q and T1_c_i(i, j, l, q) == 1 else T1_f_i(i, j, l, q)
    def T1_d30_i(x0: Nat, x1: Nat) -> Nat:
        return kd(g, 0, 3, x0, 0)
    def T1_d31_i(x0: Nat, x1: Nat) -> Nat:
        return kd(g, 0, 3, x0, 1)
    def T1_d32_i(x0: Nat, x1: Nat) -> Nat:
        return kd(g, 1, 3, x1, 0)
    def T1_d33_i(x0: Nat, x1: Nat) -> Nat:
        return kd(g, 1, 3, x1, 1)
    @table(kn(1, 0, 3), kn(1, 1, 3))
    def T1_t3_i(x0: Nat, x1: Nat) -> Real:
        return T1_f_i(T1_d30_i(x0, x1), T1_d31_i(x0, x1), T1_d32_i(x0, x1), T1_d33_i(x0, x1)) if T1_c_i(T1_d30_i(x0, x1), T1_d31_i(x0, x1), T1_d32_i(x0, x1), T1_d33_i(x0, x1)) == 1 else 0
    def T1_k3_i(i: Nat, j: Nat, l: Nat, q: Nat, x0: Nat, x1: Nat) -> Real:
        return T1_t3_i(x0, x1) if T1_d30_i(x0, x1) == i and T1_d31_i(x0, x1) == j and T1_d32_i(x0, x1) == l and T1_d33_i(x0, x1) == q and T1_c_i(i, j, l, q) == 1 else T1_f_i(i, j, l, q)
    def T1_i(i: Nat, j: Nat, l: Nat, q: Nat) -> Real:
        return T1_k3_i(i, j, l, q, ke(g, 0, i, j), ke(g, 1, l, q)) if cx(pc(i), pc(j)) == 3 else (T1_k2_i(i, j, l, q, ke(g, 0, i, j), ke(g, 1, l, q)) if cx(pc(i), pc(j)) == 2 else (T1_k1_i(i, j, l, q, ke(g, 0, i, j), ke(g, 1, l, q)) if cx(pc(i), pc(j)) == 1 else (T1_k0_i(i, j, l, q, ke(g, 0, i, j), ke(g, 1, l, q)) if cx(pc(i), pc(j)) == 0 else (T1_f_i(i, j, l, q)))))
    def T2_f_i(i: Nat, j: Nat, p: Nat, q: Nat) -> Real:
        a = ke(g, 0, i, j)
        return sum(Cq_i(p, k) * T1_t3_i(a, j1_i(q, p, k)) for k in range(fl(g, p))) if cx(pc(i), pc(j)) == 3 and b1_i(3, q, p) == 0 and kd(g, 0, 3, a, 0) == i and kd(g, 0, 3, a, 1) == j else (sum(Cq_i(p, k) * T1_t2_i(a, j1_i(q, p, k)) for k in range(fl(g, p))) if cx(pc(i), pc(j)) == 2 and b1_i(2, q, p) == 0 and kd(g, 0, 2, a, 0) == i and kd(g, 0, 2, a, 1) == j else (sum(Cq_i(p, k) * T1_t1_i(a, j1_i(q, p, k)) for k in range(fl(g, p))) if cx(pc(i), pc(j)) == 1 and b1_i(1, q, p) == 0 and kd(g, 0, 1, a, 0) == i and kd(g, 0, 1, a, 1) == j else (sum(Cq_i(p, k) * T1_t0_i(a, j1_i(q, p, k)) for k in range(fl(g, p))) if cx(pc(i), pc(j)) == 0 and b1_i(0, q, p) == 0 and kd(g, 0, 0, a, 0) == i and kd(g, 0, 0, a, 1) == j else (sum(cf(g, p, k) * T1_i(i, j, fi(g, p, k), q) for k in range(fl(g, p)))))))
    def T2_c_i(i: Nat, j: Nat, p: Nat, q: Nat) -> Nat:
        return 1
    def T2_d00_i(x0: Nat, x1: Nat) -> Nat:
        return kd(g, 0, 0, x0, 0)
    def T2_d01_i(x0: Nat, x1: Nat) -> Nat:
        return kd(g, 0, 0, x0, 1)
    def T2_d02_i(x0: Nat, x1: Nat) -> Nat:
        return kd(g, 2, 0, x1, 0)
    def T2_d03_i(x0: Nat, x1: Nat) -> Nat:
        return kd(g, 2, 0, x1, 1)
    @table(kn(1, 0, 0), kn(1, 2, 0))
    def T2_t0_i(x0: Nat, x1: Nat) -> Real:
        return T2_f_i(T2_d00_i(x0, x1), T2_d01_i(x0, x1), T2_d02_i(x0, x1), T2_d03_i(x0, x1)) if T2_c_i(T2_d00_i(x0, x1), T2_d01_i(x0, x1), T2_d02_i(x0, x1), T2_d03_i(x0, x1)) == 1 else 0
    def T2_k0_i(i: Nat, j: Nat, p: Nat, q: Nat, x0: Nat, x1: Nat) -> Real:
        return T2_t0_i(x0, x1) if T2_d00_i(x0, x1) == i and T2_d01_i(x0, x1) == j and T2_d02_i(x0, x1) == p and T2_d03_i(x0, x1) == q and T2_c_i(i, j, p, q) == 1 else T2_f_i(i, j, p, q)
    def T2_d10_i(x0: Nat, x1: Nat) -> Nat:
        return kd(g, 0, 1, x0, 0)
    def T2_d11_i(x0: Nat, x1: Nat) -> Nat:
        return kd(g, 0, 1, x0, 1)
    def T2_d12_i(x0: Nat, x1: Nat) -> Nat:
        return kd(g, 2, 1, x1, 0)
    def T2_d13_i(x0: Nat, x1: Nat) -> Nat:
        return kd(g, 2, 1, x1, 1)
    @table(kn(1, 0, 1), kn(1, 2, 1))
    def T2_t1_i(x0: Nat, x1: Nat) -> Real:
        return T2_f_i(T2_d10_i(x0, x1), T2_d11_i(x0, x1), T2_d12_i(x0, x1), T2_d13_i(x0, x1)) if T2_c_i(T2_d10_i(x0, x1), T2_d11_i(x0, x1), T2_d12_i(x0, x1), T2_d13_i(x0, x1)) == 1 else 0
    def T2_k1_i(i: Nat, j: Nat, p: Nat, q: Nat, x0: Nat, x1: Nat) -> Real:
        return T2_t1_i(x0, x1) if T2_d10_i(x0, x1) == i and T2_d11_i(x0, x1) == j and T2_d12_i(x0, x1) == p and T2_d13_i(x0, x1) == q and T2_c_i(i, j, p, q) == 1 else T2_f_i(i, j, p, q)
    def T2_d20_i(x0: Nat, x1: Nat) -> Nat:
        return kd(g, 0, 2, x0, 0)
    def T2_d21_i(x0: Nat, x1: Nat) -> Nat:
        return kd(g, 0, 2, x0, 1)
    def T2_d22_i(x0: Nat, x1: Nat) -> Nat:
        return kd(g, 2, 2, x1, 0)
    def T2_d23_i(x0: Nat, x1: Nat) -> Nat:
        return kd(g, 2, 2, x1, 1)
    @table(kn(1, 0, 2), kn(1, 2, 2))
    def T2_t2_i(x0: Nat, x1: Nat) -> Real:
        return T2_f_i(T2_d20_i(x0, x1), T2_d21_i(x0, x1), T2_d22_i(x0, x1), T2_d23_i(x0, x1)) if T2_c_i(T2_d20_i(x0, x1), T2_d21_i(x0, x1), T2_d22_i(x0, x1), T2_d23_i(x0, x1)) == 1 else 0
    def T2_k2_i(i: Nat, j: Nat, p: Nat, q: Nat, x0: Nat, x1: Nat) -> Real:
        return T2_t2_i(x0, x1) if T2_d20_i(x0, x1) == i and T2_d21_i(x0, x1) == j and T2_d22_i(x0, x1) == p and T2_d23_i(x0, x1) == q and T2_c_i(i, j, p, q) == 1 else T2_f_i(i, j, p, q)
    def T2_d30_i(x0: Nat, x1: Nat) -> Nat:
        return kd(g, 0, 3, x0, 0)
    def T2_d31_i(x0: Nat, x1: Nat) -> Nat:
        return kd(g, 0, 3, x0, 1)
    def T2_d32_i(x0: Nat, x1: Nat) -> Nat:
        return kd(g, 2, 3, x1, 0)
    def T2_d33_i(x0: Nat, x1: Nat) -> Nat:
        return kd(g, 2, 3, x1, 1)
    @table(kn(1, 0, 3), kn(1, 2, 3))
    def T2_t3_i(x0: Nat, x1: Nat) -> Real:
        return T2_f_i(T2_d30_i(x0, x1), T2_d31_i(x0, x1), T2_d32_i(x0, x1), T2_d33_i(x0, x1)) if T2_c_i(T2_d30_i(x0, x1), T2_d31_i(x0, x1), T2_d32_i(x0, x1), T2_d33_i(x0, x1)) == 1 else 0
    def T2_k3_i(i: Nat, j: Nat, p: Nat, q: Nat, x0: Nat, x1: Nat) -> Real:
        return T2_t3_i(x0, x1) if T2_d30_i(x0, x1) == i and T2_d31_i(x0, x1) == j and T2_d32_i(x0, x1) == p and T2_d33_i(x0, x1) == q and T2_c_i(i, j, p, q) == 1 else T2_f_i(i, j, p, q)
    def T2_i(i: Nat, j: Nat, p: Nat, q: Nat) -> Real:
        return T2_k3_i(i, j, p, q, ke(g, 0, i, j), ke(g, 2, p, q)) if cx(pc(i), pc(j)) == 3 else (T2_k2_i(i, j, p, q, ke(g, 0, i, j), ke(g, 2, p, q)) if cx(pc(i), pc(j)) == 2 else (T2_k1_i(i, j, p, q, ke(g, 0, i, j), ke(g, 2, p, q)) if cx(pc(i), pc(j)) == 1 else (T2_k0_i(i, j, p, q, ke(g, 0, i, j), ke(g, 2, p, q)) if cx(pc(i), pc(j)) == 0 else (T2_f_i(i, j, p, q)))))
    def T3_f_i(p: Nat, q: Nat, i: Nat, s: Nat) -> Real:
        a = ke(g, 2, p, q)
        return sum(Cq_i(s, k) * T2_t3_i(j0_i(i, s, k), a) for k in range(fl(g, s))) if cx(fk(g, p), fk(g, q)) == 3 and b0_i(3, i, s) == 0 and kd(g, 2, 3, a, 0) == p and kd(g, 2, 3, a, 1) == q else (sum(Cq_i(s, k) * T2_t2_i(j0_i(i, s, k), a) for k in range(fl(g, s))) if cx(fk(g, p), fk(g, q)) == 2 and b0_i(2, i, s) == 0 and kd(g, 2, 2, a, 0) == p and kd(g, 2, 2, a, 1) == q else (sum(Cq_i(s, k) * T2_t1_i(j0_i(i, s, k), a) for k in range(fl(g, s))) if cx(fk(g, p), fk(g, q)) == 1 and b0_i(1, i, s) == 0 and kd(g, 2, 1, a, 0) == p and kd(g, 2, 1, a, 1) == q else (sum(Cq_i(s, k) * T2_t0_i(j0_i(i, s, k), a) for k in range(fl(g, s))) if cx(fk(g, p), fk(g, q)) == 0 and b0_i(0, i, s) == 0 and kd(g, 2, 0, a, 0) == p and kd(g, 2, 0, a, 1) == q else (sum(cf(g, s, k) * T2_i(max(i, fi(g, s, k)), min(i, fi(g, s, k)), p, q) for k in range(fl(g, s)))))))
    def T3_c_i(p: Nat, q: Nat, i: Nat, s: Nat) -> Nat:
        return 1
    def T3_d00_i(x0: Nat, x1: Nat) -> Nat:
        return kd(g, 2, 0, x0, 0)
    def T3_d01_i(x0: Nat, x1: Nat) -> Nat:
        return kd(g, 2, 0, x0, 1)
    def T3_d02_i(x0: Nat, x1: Nat) -> Nat:
        return kd(g, 1, 0, x1, 0)
    def T3_d03_i(x0: Nat, x1: Nat) -> Nat:
        return kd(g, 1, 0, x1, 1)
    @table(kn(1, 2, 0), kn(1, 1, 0))
    def T3_t0_i(x0: Nat, x1: Nat) -> Real:
        return T3_f_i(T3_d00_i(x0, x1), T3_d01_i(x0, x1), T3_d02_i(x0, x1), T3_d03_i(x0, x1)) if T3_c_i(T3_d00_i(x0, x1), T3_d01_i(x0, x1), T3_d02_i(x0, x1), T3_d03_i(x0, x1)) == 1 else 0
    def T3_k0_i(p: Nat, q: Nat, i: Nat, s: Nat, x0: Nat, x1: Nat) -> Real:
        return T3_t0_i(x0, x1) if T3_d00_i(x0, x1) == p and T3_d01_i(x0, x1) == q and T3_d02_i(x0, x1) == i and T3_d03_i(x0, x1) == s and T3_c_i(p, q, i, s) == 1 else T3_f_i(p, q, i, s)
    def T3_d10_i(x0: Nat, x1: Nat) -> Nat:
        return kd(g, 2, 1, x0, 0)
    def T3_d11_i(x0: Nat, x1: Nat) -> Nat:
        return kd(g, 2, 1, x0, 1)
    def T3_d12_i(x0: Nat, x1: Nat) -> Nat:
        return kd(g, 1, 1, x1, 0)
    def T3_d13_i(x0: Nat, x1: Nat) -> Nat:
        return kd(g, 1, 1, x1, 1)
    @table(kn(1, 2, 1), kn(1, 1, 1))
    def T3_t1_i(x0: Nat, x1: Nat) -> Real:
        return T3_f_i(T3_d10_i(x0, x1), T3_d11_i(x0, x1), T3_d12_i(x0, x1), T3_d13_i(x0, x1)) if T3_c_i(T3_d10_i(x0, x1), T3_d11_i(x0, x1), T3_d12_i(x0, x1), T3_d13_i(x0, x1)) == 1 else 0
    def T3_k1_i(p: Nat, q: Nat, i: Nat, s: Nat, x0: Nat, x1: Nat) -> Real:
        return T3_t1_i(x0, x1) if T3_d10_i(x0, x1) == p and T3_d11_i(x0, x1) == q and T3_d12_i(x0, x1) == i and T3_d13_i(x0, x1) == s and T3_c_i(p, q, i, s) == 1 else T3_f_i(p, q, i, s)
    def T3_d20_i(x0: Nat, x1: Nat) -> Nat:
        return kd(g, 2, 2, x0, 0)
    def T3_d21_i(x0: Nat, x1: Nat) -> Nat:
        return kd(g, 2, 2, x0, 1)
    def T3_d22_i(x0: Nat, x1: Nat) -> Nat:
        return kd(g, 1, 2, x1, 0)
    def T3_d23_i(x0: Nat, x1: Nat) -> Nat:
        return kd(g, 1, 2, x1, 1)
    @table(kn(1, 2, 2), kn(1, 1, 2))
    def T3_t2_i(x0: Nat, x1: Nat) -> Real:
        return T3_f_i(T3_d20_i(x0, x1), T3_d21_i(x0, x1), T3_d22_i(x0, x1), T3_d23_i(x0, x1)) if T3_c_i(T3_d20_i(x0, x1), T3_d21_i(x0, x1), T3_d22_i(x0, x1), T3_d23_i(x0, x1)) == 1 else 0
    def T3_k2_i(p: Nat, q: Nat, i: Nat, s: Nat, x0: Nat, x1: Nat) -> Real:
        return T3_t2_i(x0, x1) if T3_d20_i(x0, x1) == p and T3_d21_i(x0, x1) == q and T3_d22_i(x0, x1) == i and T3_d23_i(x0, x1) == s and T3_c_i(p, q, i, s) == 1 else T3_f_i(p, q, i, s)
    def T3_d30_i(x0: Nat, x1: Nat) -> Nat:
        return kd(g, 2, 3, x0, 0)
    def T3_d31_i(x0: Nat, x1: Nat) -> Nat:
        return kd(g, 2, 3, x0, 1)
    def T3_d32_i(x0: Nat, x1: Nat) -> Nat:
        return kd(g, 1, 3, x1, 0)
    def T3_d33_i(x0: Nat, x1: Nat) -> Nat:
        return kd(g, 1, 3, x1, 1)
    @table(kn(1, 2, 3), kn(1, 1, 3))
    def T3_t3_i(x0: Nat, x1: Nat) -> Real:
        return T3_f_i(T3_d30_i(x0, x1), T3_d31_i(x0, x1), T3_d32_i(x0, x1), T3_d33_i(x0, x1)) if T3_c_i(T3_d30_i(x0, x1), T3_d31_i(x0, x1), T3_d32_i(x0, x1), T3_d33_i(x0, x1)) == 1 else 0
    def T3_k3_i(p: Nat, q: Nat, i: Nat, s: Nat, x0: Nat, x1: Nat) -> Real:
        return T3_t3_i(x0, x1) if T3_d30_i(x0, x1) == p and T3_d31_i(x0, x1) == q and T3_d32_i(x0, x1) == i and T3_d33_i(x0, x1) == s and T3_c_i(p, q, i, s) == 1 else T3_f_i(p, q, i, s)
    def T3_i(p: Nat, q: Nat, i: Nat, s: Nat) -> Real:
        return T3_k3_i(p, q, i, s, ke(g, 2, p, q), ke(g, 1, i, s)) if cx(fk(g, p), fk(g, q)) == 3 else (T3_k2_i(p, q, i, s, ke(g, 2, p, q), ke(g, 1, i, s)) if cx(fk(g, p), fk(g, q)) == 2 else (T3_k1_i(p, q, i, s, ke(g, 2, p, q), ke(g, 1, i, s)) if cx(fk(g, p), fk(g, q)) == 1 else (T3_k0_i(p, q, i, s, ke(g, 2, p, q), ke(g, 1, i, s)) if cx(fk(g, p), fk(g, q)) == 0 else (T3_f_i(p, q, i, s)))))
    def T4_f_i(p: Nat, q: Nat, r: Nat, s: Nat) -> Real:
        a = ke(g, 2, p, q)
        return sum(Cq_i(r, k) * T3_t3_i(a, j1_i(s, r, k)) for k in range(fl(g, r))) if cx(fk(g, p), fk(g, q)) == 3 and b1_i(3, s, r) == 0 and kd(g, 2, 3, a, 0) == p and kd(g, 2, 3, a, 1) == q else (sum(Cq_i(r, k) * T3_t2_i(a, j1_i(s, r, k)) for k in range(fl(g, r))) if cx(fk(g, p), fk(g, q)) == 2 and b1_i(2, s, r) == 0 and kd(g, 2, 2, a, 0) == p and kd(g, 2, 2, a, 1) == q else (sum(Cq_i(r, k) * T3_t1_i(a, j1_i(s, r, k)) for k in range(fl(g, r))) if cx(fk(g, p), fk(g, q)) == 1 and b1_i(1, s, r) == 0 and kd(g, 2, 1, a, 0) == p and kd(g, 2, 1, a, 1) == q else (sum(Cq_i(r, k) * T3_t0_i(a, j1_i(s, r, k)) for k in range(fl(g, r))) if cx(fk(g, p), fk(g, q)) == 0 and b1_i(0, s, r) == 0 and kd(g, 2, 0, a, 0) == p and kd(g, 2, 0, a, 1) == q else (sum(cf(g, r, k) * T3_i(p, q, fi(g, r, k), s) for k in range(fl(g, r)))))))
    def T4_c_i(p: Nat, q: Nat, r: Nat, s: Nat) -> Nat:
        return 1
    def T4_d00_i(x0: Nat, x1: Nat) -> Nat:
        return kd(g, 2, 0, x0, 0)
    def T4_d01_i(x0: Nat, x1: Nat) -> Nat:
        return kd(g, 2, 0, x0, 1)
    def T4_d02_i(x0: Nat, x1: Nat) -> Nat:
        return kd(g, 2, 0, x1, 0)
    def T4_d03_i(x0: Nat, x1: Nat) -> Nat:
        return kd(g, 2, 0, x1, 1)
    @table(kn(1, 2, 0), kn(1, 2, 0))
    def T4_t0_i(x0: Nat, x1: Nat) -> Real:
        return T4_f_i(T4_d00_i(x0, x1), T4_d01_i(x0, x1), T4_d02_i(x0, x1), T4_d03_i(x0, x1)) if T4_c_i(T4_d00_i(x0, x1), T4_d01_i(x0, x1), T4_d02_i(x0, x1), T4_d03_i(x0, x1)) == 1 else 0
    def T4_k0_i(p: Nat, q: Nat, r: Nat, s: Nat, x0: Nat, x1: Nat) -> Real:
        return T4_t0_i(x0, x1) if T4_d00_i(x0, x1) == p and T4_d01_i(x0, x1) == q and T4_d02_i(x0, x1) == r and T4_d03_i(x0, x1) == s and T4_c_i(p, q, r, s) == 1 else T4_f_i(p, q, r, s)
    def T4_d10_i(x0: Nat, x1: Nat) -> Nat:
        return kd(g, 2, 1, x0, 0)
    def T4_d11_i(x0: Nat, x1: Nat) -> Nat:
        return kd(g, 2, 1, x0, 1)
    def T4_d12_i(x0: Nat, x1: Nat) -> Nat:
        return kd(g, 2, 1, x1, 0)
    def T4_d13_i(x0: Nat, x1: Nat) -> Nat:
        return kd(g, 2, 1, x1, 1)
    @table(kn(1, 2, 1), kn(1, 2, 1))
    def T4_t1_i(x0: Nat, x1: Nat) -> Real:
        return T4_f_i(T4_d10_i(x0, x1), T4_d11_i(x0, x1), T4_d12_i(x0, x1), T4_d13_i(x0, x1)) if T4_c_i(T4_d10_i(x0, x1), T4_d11_i(x0, x1), T4_d12_i(x0, x1), T4_d13_i(x0, x1)) == 1 else 0
    def T4_k1_i(p: Nat, q: Nat, r: Nat, s: Nat, x0: Nat, x1: Nat) -> Real:
        return T4_t1_i(x0, x1) if T4_d10_i(x0, x1) == p and T4_d11_i(x0, x1) == q and T4_d12_i(x0, x1) == r and T4_d13_i(x0, x1) == s and T4_c_i(p, q, r, s) == 1 else T4_f_i(p, q, r, s)
    def T4_d20_i(x0: Nat, x1: Nat) -> Nat:
        return kd(g, 2, 2, x0, 0)
    def T4_d21_i(x0: Nat, x1: Nat) -> Nat:
        return kd(g, 2, 2, x0, 1)
    def T4_d22_i(x0: Nat, x1: Nat) -> Nat:
        return kd(g, 2, 2, x1, 0)
    def T4_d23_i(x0: Nat, x1: Nat) -> Nat:
        return kd(g, 2, 2, x1, 1)
    @table(kn(1, 2, 2), kn(1, 2, 2))
    def T4_t2_i(x0: Nat, x1: Nat) -> Real:
        return T4_f_i(T4_d20_i(x0, x1), T4_d21_i(x0, x1), T4_d22_i(x0, x1), T4_d23_i(x0, x1)) if T4_c_i(T4_d20_i(x0, x1), T4_d21_i(x0, x1), T4_d22_i(x0, x1), T4_d23_i(x0, x1)) == 1 else 0
    def T4_k2_i(p: Nat, q: Nat, r: Nat, s: Nat, x0: Nat, x1: Nat) -> Real:
        return T4_t2_i(x0, x1) if T4_d20_i(x0, x1) == p and T4_d21_i(x0, x1) == q and T4_d22_i(x0, x1) == r and T4_d23_i(x0, x1) == s and T4_c_i(p, q, r, s) == 1 else T4_f_i(p, q, r, s)
    def T4_d30_i(x0: Nat, x1: Nat) -> Nat:
        return kd(g, 2, 3, x0, 0)
    def T4_d31_i(x0: Nat, x1: Nat) -> Nat:
        return kd(g, 2, 3, x0, 1)
    def T4_d32_i(x0: Nat, x1: Nat) -> Nat:
        return kd(g, 2, 3, x1, 0)
    def T4_d33_i(x0: Nat, x1: Nat) -> Nat:
        return kd(g, 2, 3, x1, 1)
    @table(kn(1, 2, 3), kn(1, 2, 3))
    def T4_t3_i(x0: Nat, x1: Nat) -> Real:
        return T4_f_i(T4_d30_i(x0, x1), T4_d31_i(x0, x1), T4_d32_i(x0, x1), T4_d33_i(x0, x1)) if T4_c_i(T4_d30_i(x0, x1), T4_d31_i(x0, x1), T4_d32_i(x0, x1), T4_d33_i(x0, x1)) == 1 else 0
    def T4_k3_i(p: Nat, q: Nat, r: Nat, s: Nat, x0: Nat, x1: Nat) -> Real:
        return T4_t3_i(x0, x1) if T4_d30_i(x0, x1) == p and T4_d31_i(x0, x1) == q and T4_d32_i(x0, x1) == r and T4_d33_i(x0, x1) == s and T4_c_i(p, q, r, s) == 1 else T4_f_i(p, q, r, s)
    def T4_i(p: Nat, q: Nat, r: Nat, s: Nat) -> Real:
        return T4_k3_i(p, q, r, s, ke(g, 2, p, q), ke(g, 2, r, s)) if cx(fk(g, p), fk(g, q)) == 3 else (T4_k2_i(p, q, r, s, ke(g, 2, p, q), ke(g, 2, r, s)) if cx(fk(g, p), fk(g, q)) == 2 else (T4_k1_i(p, q, r, s, ke(g, 2, p, q), ke(g, 2, r, s)) if cx(fk(g, p), fk(g, q)) == 1 else (T4_k0_i(p, q, r, s, ke(g, 2, p, q), ke(g, 2, r, s)) if cx(fk(g, p), fk(g, q)) == 0 else (T4_f_i(p, q, r, s)))))
    def T5_i(p: Nat, q: Nat, r: Nat, s: Nat) -> Real:
        return T4_i(p, q, r, s) if fk(g, r) * 99 + r <= fk(g, s) * 99 + s else T4_i(p, q, s, r)
    def MO_i(p: Nat, q: Nat, r: Nat, s: Nat) -> Real:
        return T5_i(p, q, r, s) if fk(g, p) * 99 + p <= fk(g, q) * 99 + q else T5_i(q, p, r, s)
    def hq_f_i(i: Nat, j: Nat) -> Real:
        return hp(g, i, j)
    def hq_c_i(i: Nat, j: Nat) -> Nat:
        return 1 if 0 < i + j else 0
    def hq_d00_i(x0: Nat, x1: Nat, x2: Nat) -> Nat:
        return ul(x0, x1)
    def hq_d01_i(x0: Nat, x1: Nat, x2: Nat) -> Nat:
        return ul(x0, x2)
    @table(4, 90, 90)
    def hq_t0_i(x0: Nat, x1: Nat, x2: Nat) -> Real:
        return hq_f_i(hq_d00_i(x0, x1, x2), hq_d01_i(x0, x1, x2)) if hq_c_i(hq_d00_i(x0, x1, x2), hq_d01_i(x0, x1, x2)) == 1 else 0
    def hq_k0_i(i: Nat, j: Nat, x0: Nat, x1: Nat, x2: Nat) -> Real:
        return hq_t0_i(x0, x1, x2) if hq_d00_i(x0, x1, x2) == i and hq_d01_i(x0, x1, x2) == j and hq_c_i(i, j) == 1 else hq_f_i(i, j)
    def hq_i(i: Nat, j: Nat) -> Real:
        return hq_k0_i(i, j, pc(i), ke(g, 3, i, 0), ke(g, 3, j, 0)) if pc(i) == pc(j) else (hq_f_i(i, j))
    def hm_i(p: Nat, q: Nat) -> Real:
        return sum(cf(g, p, k) * sum(cf(g, q, l) * hq_i(fi(g, p, k), fi(g, q, l)) for l in range(fl(g, q))) for k in range(fl(g, p)))
    def hh_f_i(p: Nat, q: Nat) -> Real:
        return hm_i(p, q)
    def hh_c_i(p: Nat, q: Nat) -> Nat:
        return 1 if fk(g, p) == fk(g, q) else 0
    def hh_d00_i(x0: Nat, x1: Nat) -> Nat:
        return x0
    def hh_d01_i(x0: Nat, x1: Nat) -> Nat:
        return x1
    @table(46, 46)
    def hh_t0_i(x0: Nat, x1: Nat) -> Real:
        return hh_f_i(hh_d00_i(x0, x1), hh_d01_i(x0, x1)) if hh_c_i(hh_d00_i(x0, x1), hh_d01_i(x0, x1)) == 1 else 0
    def hh_k0_i(p: Nat, q: Nat, x0: Nat, x1: Nat) -> Real:
        return hh_t0_i(x0, x1) if hh_d00_i(x0, x1) == p and hh_d01_i(x0, x1) == q and hh_c_i(p, q) == 1 else hh_f_i(p, q)
    def hh_i(p: Nat, q: Nat) -> Real:
        return hh_k0_i(p, q, p, q) if p < 60 else (hh_f_i(p, q))
    def ob_i(i: Nat, a: Nat) -> Nat:
        return oc(up(g), i, a)
    @table(nd(up(g)), 120)
    def mis_i(j: Nat, p: Nat) -> Nat:
        return 1 - sum((1 if ob_i(j, a) == p else 0) for a in range(9))
    @table(nd(up(g)))
    def key_i(i: Nat) -> Real:
        return sum(tw(ob_i(i, a)) for a in range(9))
    @table(nd(up(g)), 120)
    def ph_i(i: Nat, p: Nat) -> Real:
        return prod((-1 if ob_i(i, a) < p else 1) for a in range(9))
    def dm_i(i: Nat, j: Nat) -> Nat:
        return sum(mis_i(j, ob_i(i, a)) for a in range(9))
    def c1_i(i: Nat, j: Nat, p: Nat, q: Nat) -> Real:
        return hh_i(p // 2, q // 2) * (ph_i(i, p) * ph_i(j, q)) if p % 2 == q % 2 and key_i(i) + tw(q) == key_i(j) + tw(p) else 0
    def c2_i(i: Nat, j: Nat, p: Nat, q: Nat, r: Nat, s: Nat) -> Real:
        return MO_i(p // 2, q // 2, r // 2, s // 2) * (ph_i(i, p) * ph_i(i, r) * (-1 if p < r else 1) * (ph_i(j, q) * ph_i(j, s) * (-1 if q < s else 1))) if (p % 2 == q % 2 and r % 2 == s % 2) and key_i(i) + tw(q) + tw(s) == key_i(j) + tw(p) + tw(r) else 0
    def he_i(i: Nat, j: Nat, m: Nat, n: Nat) -> Real:
        return (-ub(up(g)) if key_i(i) == key_i(j) else 0) + (sum(sum(c1_i(i, j, ob_i(i, a), ob_i(j, b)) for b in range(9)) for a in range(9)) if m <= 1 else 0) + sum(sum((sum(sum((c2_i(i, j, ob_i(i, a), ob_i(j, c), ob_i(i, b), ob_i(j, d)) if ob_i(j, c) != ob_i(j, d) and n <= mis_i(i, ob_i(j, c)) + mis_i(i, ob_i(j, d)) else 0) for d in range(9)) for c in range(9)) if ob_i(i, a) != ob_i(i, b) and m <= mis_i(j, ob_i(i, a)) + mis_i(j, ob_i(i, b)) else 0) for b in range(9)) for a in range(9)) / 2
    return sum(sum((cv(up(g), i) * he_i(i, j, dm_i(i, j), dm_i(j, i)) * cv(up(g), j) if dm_i(i, j) <= 2 else 0) for j in range(nd(up(g)))) for i in range(nd(up(g))))
assert all(pc(ul(c, k)) == c for c in range(4) for k in range(un(c)))
assert all(all(0 < GW(e, c, i, i) for c in range(4) for i in range(um(e, c))) and all(uo(e, p) < um(e, fk(e + 8, p)) for p in range(46)) and all(p == q or fk(e + 8, p) != fk(e + 8, q) or uo(e, p) != uo(e, q) for p in range(46) for q in range(46)) for e in range(6))
assert all(all(oc(e, i, a) < 92 for a in range(9)) and all(a == b or oc(e, i, a) != oc(e, i, b) for a in range(9) for b in range(9)) and sum((1 if oc(e, i, a) % 2 == 0 else 0) for a in range(9)) == 5 and sum((1 if oc(e, i, a) % 2 == 1 else 0) for a in range(9)) == 4 for e in range(6) for i in range(nd(e)))
assert all(show(upE(e + 8)) < 0 for e in range(6))
#LOW
def Ex_f(g: Nat, s: Nat, t: Nat, i: Nat, j: Nat, k: Nat) -> Real:
    return qm_product(ea(s), 0, i, ea(t), 0, j, k)
def Ex_c(g: Nat, s: Nat, t: Nat, i: Nat, j: Nat, k: Nat) -> Nat:
    return 1 if k <= i + j and i <= sL(yy(g), s) and j <= sL(yy(g), t) else 0
def Ex_d00(g: Nat, x0: Nat, x1: Nat, x2: Nat, x3: Nat, x4: Nat) -> Nat:
    return x0
def Ex_d01(g: Nat, x0: Nat, x1: Nat, x2: Nat, x3: Nat, x4: Nat) -> Nat:
    return x1
def Ex_d02(g: Nat, x0: Nat, x1: Nat, x2: Nat, x3: Nat, x4: Nat) -> Nat:
    return x2
def Ex_d03(g: Nat, x0: Nat, x1: Nat, x2: Nat, x3: Nat, x4: Nat) -> Nat:
    return x3
def Ex_d04(g: Nat, x0: Nat, x1: Nat, x2: Nat, x3: Nat, x4: Nat) -> Nat:
    return x4
@table(4, ns2(0), ns2(0), 5, 5, 9)
def Ex_t0(g: Nat, x0: Nat, x1: Nat, x2: Nat, x3: Nat, x4: Nat) -> Real:
    return Ex_f(g, Ex_d00(g, x0, x1, x2, x3, x4), Ex_d01(g, x0, x1, x2, x3, x4), Ex_d02(g, x0, x1, x2, x3, x4), Ex_d03(g, x0, x1, x2, x3, x4), Ex_d04(g, x0, x1, x2, x3, x4)) if Ex_c(g, Ex_d00(g, x0, x1, x2, x3, x4), Ex_d01(g, x0, x1, x2, x3, x4), Ex_d02(g, x0, x1, x2, x3, x4), Ex_d03(g, x0, x1, x2, x3, x4), Ex_d04(g, x0, x1, x2, x3, x4)) == 1 else 0
def Ex_k0(g: Nat, s: Nat, t: Nat, i: Nat, j: Nat, k: Nat, x0: Nat, x1: Nat, x2: Nat, x3: Nat, x4: Nat) -> Real:
    return Ex_t0(g, x0, x1, x2, x3, x4) if Ex_d00(g, x0, x1, x2, x3, x4) == s and Ex_d01(g, x0, x1, x2, x3, x4) == t and Ex_d02(g, x0, x1, x2, x3, x4) == i and Ex_d03(g, x0, x1, x2, x3, x4) == j and Ex_d04(g, x0, x1, x2, x3, x4) == k and Ex_c(g, s, t, i, j, k) == 1 else Ex_f(g, s, t, i, j, k)
def Ex(g: Nat, s: Nat, t: Nat, i: Nat, j: Nat, k: Nat) -> Real:
    return Ex_k0(g, s, t, i, j, k, s, t, i, j, k) if i < 5 else (Ex_f(g, s, t, i, j, k))
def Ez_f(g: Nat, s: Nat, t: Nat, i: Nat, j: Nat, k: Nat) -> Real:
    return qm_product(ea(s), sz(g, s), i, ea(t), sz(g, t), j, k)
def Ez_c(g: Nat, s: Nat, t: Nat, i: Nat, j: Nat, k: Nat) -> Nat:
    return 1 if k <= i + j and i <= sL(yy(g), s) and j <= sL(yy(g), t) else 0
def Ez_d00(g: Nat, x0: Nat, x1: Nat, x2: Nat, x3: Nat, x4: Nat) -> Nat:
    return x0
def Ez_d01(g: Nat, x0: Nat, x1: Nat, x2: Nat, x3: Nat, x4: Nat) -> Nat:
    return x1
def Ez_d02(g: Nat, x0: Nat, x1: Nat, x2: Nat, x3: Nat, x4: Nat) -> Nat:
    return x2
def Ez_d03(g: Nat, x0: Nat, x1: Nat, x2: Nat, x3: Nat, x4: Nat) -> Nat:
    return x3
def Ez_d04(g: Nat, x0: Nat, x1: Nat, x2: Nat, x3: Nat, x4: Nat) -> Nat:
    return x4
@table(4, ns2(0), ns2(0), 5, 5, 9)
def Ez_t0(g: Nat, x0: Nat, x1: Nat, x2: Nat, x3: Nat, x4: Nat) -> Real:
    return Ez_f(g, Ez_d00(g, x0, x1, x2, x3, x4), Ez_d01(g, x0, x1, x2, x3, x4), Ez_d02(g, x0, x1, x2, x3, x4), Ez_d03(g, x0, x1, x2, x3, x4), Ez_d04(g, x0, x1, x2, x3, x4)) if Ez_c(g, Ez_d00(g, x0, x1, x2, x3, x4), Ez_d01(g, x0, x1, x2, x3, x4), Ez_d02(g, x0, x1, x2, x3, x4), Ez_d03(g, x0, x1, x2, x3, x4), Ez_d04(g, x0, x1, x2, x3, x4)) == 1 else 0
def Ez_k0(g: Nat, s: Nat, t: Nat, i: Nat, j: Nat, k: Nat, x0: Nat, x1: Nat, x2: Nat, x3: Nat, x4: Nat) -> Real:
    return Ez_t0(g, x0, x1, x2, x3, x4) if Ez_d00(g, x0, x1, x2, x3, x4) == s and Ez_d01(g, x0, x1, x2, x3, x4) == t and Ez_d02(g, x0, x1, x2, x3, x4) == i and Ez_d03(g, x0, x1, x2, x3, x4) == j and Ez_d04(g, x0, x1, x2, x3, x4) == k and Ez_c(g, s, t, i, j, k) == 1 else Ez_f(g, s, t, i, j, k)
def Ez(g: Nat, s: Nat, t: Nat, i: Nat, j: Nat, k: Nat) -> Real:
    return Ez_k0(g, s, t, i, j, k, s, t, i, j, k) if i < 5 else (Ez_f(g, s, t, i, j, k))
@table(4, ns2(0), ns2(0))
def Pc(g: Nat, s: Nat, t: Nat) -> Real:
    return (ea(s) * sz(g, s) + ea(t) * sz(g, t)) / (ea(s) + ea(t))
def Gk(g: Nat, a: Real, z: Real, n: Nat, j: Nat) -> Real:
    v = pi / (a + Ua(j))
    b = a * Ua(j) / (a + Ua(j))
    return Uc(j) * (v * sqrt(v)) * ((-2 * b) ** n * exp(-b * z ** 2))
def Fn_f(g: Nat, s: Nat, t: Nat, u: Nat, v: Nat, n: Nat) -> Real:
    p = ea(s) + ea(t)
    q = ea(u) + ea(v)
    a = p * q / (p + q)
    z = Pc(g, s, t) - Pc(g, u, v)
    return sqrt(pi / (p + q)) ** 3 * (sum(Gk(g, a, z, n, j) for j in range(15)) if g < 8 else 2 * pi / a * ((-2 * a) ** n * boys(n, a * z ** 2)))
def Fn_c(g: Nat, s: Nat, t: Nat, u: Nat, v: Nat, n: Nat) -> Nat:
    return 1 if n <= sL(yy(g), s) + sL(yy(g), t) + sL(yy(g), u) + sL(yy(g), v) else 0
def Fn_d00(g: Nat, x0: Nat, x1: Nat, x2: Nat) -> Nat:
    return u1(ga(tri(ns2(yy(g)), 0), x0, x1))
def Fn_d01(g: Nat, x0: Nat, x1: Nat, x2: Nat) -> Nat:
    return u2(ga(tri(ns2(yy(g)), 0), x0, x1))
def Fn_d02(g: Nat, x0: Nat, x1: Nat, x2: Nat) -> Nat:
    return u1(gb(tri(ns2(yy(g)), 0), x0, x1))
def Fn_d03(g: Nat, x0: Nat, x1: Nat, x2: Nat) -> Nat:
    return u2(gb(tri(ns2(yy(g)), 0), x0, x1))
def Fn_d04(g: Nat, x0: Nat, x1: Nat, x2: Nat) -> Nat:
    return x2
@table(4, (tri(ns2(0), 0) + 1) // 2, tri(ns2(0), 0) + 1, 17 - 8 * 0)
def Fn_t0(g: Nat, x0: Nat, x1: Nat, x2: Nat) -> Real:
    return Fn_f(g, Fn_d00(g, x0, x1, x2), Fn_d01(g, x0, x1, x2), Fn_d02(g, x0, x1, x2), Fn_d03(g, x0, x1, x2), Fn_d04(g, x0, x1, x2)) if Fn_c(g, Fn_d00(g, x0, x1, x2), Fn_d01(g, x0, x1, x2), Fn_d02(g, x0, x1, x2), Fn_d03(g, x0, x1, x2), Fn_d04(g, x0, x1, x2)) == 1 else 0
def Fn_k0(g: Nat, s: Nat, t: Nat, u: Nat, v: Nat, n: Nat, x0: Nat, x1: Nat, x2: Nat) -> Real:
    return Fn_t0(g, x0, x1, x2) if Fn_d00(g, x0, x1, x2) == s and Fn_d01(g, x0, x1, x2) == t and Fn_d02(g, x0, x1, x2) == u and Fn_d03(g, x0, x1, x2) == v and Fn_d04(g, x0, x1, x2) == n and Fn_c(g, s, t, u, v, n) == 1 else Fn_f(g, s, t, u, v, n)
def Fn(g: Nat, s: Nat, t: Nat, u: Nat, v: Nat, n: Nat) -> Real:
    return Fn_k0(g, s, t, u, v, n, fa(tri(ns2(yy(g)), 0), tri(s, t)), fb(tri(ns2(yy(g)), 0), tri(s, t), tri(u, v)), n) if tri(u, v) <= tri(s, t) else (Fn_f(g, s, t, u, v, n))
def Rz(g: Nat, s: Nat, t: Nat, u: Nat, v: Nat, n: Nat, m: Nat) -> Real:
    return Fn(g, s, t, u, v, n) if m == 0 else sum(hc(m, m - k) * (Pc(g, s, t) - Pc(g, u, v)) ** (m - 2 * k) * Fn(g, s, t, u, v, n + (m - k)) for k in range(m // 2 + 1))
def Rw(g: Nat, i: Nat, j: Nat, k: Nat, l: Nat, n: Nat) -> Real:
    return sum(Ez(g, sh(i), sh(j), lz(i), lz(j), a) * sum(Ez(g, sh(k), sh(l), lz(k), lz(l), b) * sg(b) * Rz(g, sh(i), sh(j), sh(k), sh(l), n, a + b) for b in range(lz(k) + lz(l) + 1)) for a in range(lz(i) + lz(j) + 1))
def Ry(g: Nat, i: Nat, j: Nat, k: Nat, l: Nat, n: Nat) -> Real:
    return Rw(g, i, j, k, l, n) if ly(i) + ly(j) + ly(k) + ly(l) == 0 else sum((Ex(g, sh(i), sh(j), ly(i), ly(j), a) * sum((Ex(g, sh(k), sh(l), ly(k), ly(l), b) * sg(b) * (h0(a + b) * Rw(g, i, j, k, l, n + (a + b) // 2)) if (ly(k) + ly(l) + b) % 2 == 0 else 0) for b in range(ly(k) + ly(l) + 1)) if (ly(i) + ly(j) + a) % 2 == 0 else 0) for a in range(ly(i) + ly(j) + 1))
def Rx(g: Nat, i: Nat, j: Nat, k: Nat, l: Nat, n: Nat) -> Real:
    return Ry(g, i, j, k, l, n) if lx(i) + lx(j) + lx(k) + lx(l) == 0 else sum((Ex(g, sh(i), sh(j), lx(i), lx(j), a) * sum((Ex(g, sh(k), sh(l), lx(k), lx(l), b) * sg(b) * (h0(a + b) * Ry(g, i, j, k, l, n + (a + b) // 2)) if (lx(k) + lx(l) + b) % 2 == 0 else 0) for b in range(lx(k) + lx(l) + 1)) if (lx(i) + lx(j) + a) % 2 == 0 else 0) for a in range(lx(i) + lx(j) + 1))
def e1(g: Nat, i: Nat, j: Nat, k: Nat, l: Nat) -> Real:
    return Rx(g, i, j, k, l, 0) if tri(sh(k), sh(l)) <= tri(sh(i), sh(j)) else Rx(g, k, l, i, j, 0)
def e2(g: Nat, i: Nat, j: Nat, k: Nat, l: Nat) -> Real:
    return e1(g, max(i, j), min(i, j), max(k, l), min(k, l))
def e3_f(g: Nat, i: Nat, j: Nat, k: Nat, l: Nat) -> Real:
    return e2(g, i, j, k, l)
def e3_c(g: Nat, i: Nat, j: Nat, k: Nat, l: Nat) -> Nat:
    return 1
def e3_d00(g: Nat, x0: Nat, x1: Nat) -> Nat:
    return kd(g, 0, 0, ga(kn(yy(g), 0, 0), x0, x1), 0)
def e3_d01(g: Nat, x0: Nat, x1: Nat) -> Nat:
    return kd(g, 0, 0, ga(kn(yy(g), 0, 0), x0, x1), 1)
def e3_d02(g: Nat, x0: Nat, x1: Nat) -> Nat:
    return kd(g, 0, 0, gb(kn(yy(g), 0, 0), x0, x1), 0)
def e3_d03(g: Nat, x0: Nat, x1: Nat) -> Nat:
    return kd(g, 0, 0, gb(kn(yy(g), 0, 0), x0, x1), 1)
@table(4, (kn(0, 0, 0) + 1) // 2, kn(0, 0, 0) + 1)
def e3_t0(g: Nat, x0: Nat, x1: Nat) -> Real:
    return e3_f(g, e3_d00(g, x0, x1), e3_d01(g, x0, x1), e3_d02(g, x0, x1), e3_d03(g, x0, x1)) if e3_c(g, e3_d00(g, x0, x1), e3_d01(g, x0, x1), e3_d02(g, x0, x1), e3_d03(g, x0, x1)) == 1 else 0
def e3_k0(g: Nat, i: Nat, j: Nat, k: Nat, l: Nat, x0: Nat, x1: Nat) -> Real:
    return e3_t0(g, x0, x1) if e3_d00(g, x0, x1) == i and e3_d01(g, x0, x1) == j and e3_d02(g, x0, x1) == k and e3_d03(g, x0, x1) == l and e3_c(g, i, j, k, l) == 1 else e3_f(g, i, j, k, l)
# Left out here: 39 repetitive lines, which define e3_d10, e3_d11, e3_d12, e3_d13, e3_t1, e3_k1, e3_d20, e3_d21, e3_d22, e3_d23, e3_t2, e3_k2 and more.

def e3(g: Nat, i: Nat, j: Nat, k: Nat, l: Nat) -> Real:
    return e3_k3(g, i, j, k, l, fa(kn(yy(g), 0, 3), ke(g, 0, i, j)), fb(kn(yy(g), 0, 3), ke(g, 0, i, j), ke(g, 0, k, l))) if cx(pc(i), pc(j)) == 3 else (e3_k2(g, i, j, k, l, fa(kn(yy(g), 0, 2), ke(g, 0, i, j)), fb(kn(yy(g), 0, 2), ke(g, 0, i, j), ke(g, 0, k, l))) if cx(pc(i), pc(j)) == 2 else (e3_k1(g, i, j, k, l, fa(kn(yy(g), 0, 1), ke(g, 0, i, j)), fb(kn(yy(g), 0, 1), ke(g, 0, i, j), ke(g, 0, k, l))) if cx(pc(i), pc(j)) == 1 else (e3_k0(g, i, j, k, l, fa(kn(yy(g), 0, 0), ke(g, 0, i, j)), fb(kn(yy(g), 0, 0), ke(g, 0, i, j), ke(g, 0, k, l))) if cx(pc(i), pc(j)) == 0 else (e3_f(g, i, j, k, l)))))
def e4(g: Nat, i: Nat, j: Nat, k: Nat, l: Nat) -> Real:
    return e3(g, i, j, k, l) if ke(g, 0, k, l) <= ke(g, 0, i, j) else e3(g, k, l, i, j)
def e5_f(g: Nat, i: Nat, j: Nat, k: Nat, l: Nat) -> Real:
    return e4(g, i, j, k, l)
def e5_c(g: Nat, i: Nat, j: Nat, k: Nat, l: Nat) -> Nat:
    return 1
def e5_d00(g: Nat, x0: Nat, x1: Nat) -> Nat:
    return kd(g, 0, 0, x0, 0)
# Left out here: 52 repetitive lines, which define e5_d01, e5_d02, e5_d03, e5_t0, e5_k0, e5_d10, e5_d11, e5_d12, e5_d13, e5_t1, e5_k1, e5_d20 and more.

@table(4, 60 - 14 * 0, 90)
def Cq(g: Nat, q: Nat, k: Nat) -> Real:
    return cf(g, q, k)
@table(4, 60 - 14 * 0, 90)
def iq(g: Nat, q: Nat, k: Nat) -> Nat:
    return fi(g, q, k)
@table(4, n2(), 60 - 14 * 0, 90)
def j0(g: Nat, u: Nat, q: Nat, k: Nat) -> Nat:
    return ke(g, 0, max(u, iq(g, q, k)), min(u, iq(g, q, k)))
@table(4, 60, 60 - 14 * 0, 90)
def j1(g: Nat, u: Nat, q: Nat, k: Nat) -> Nat:
    return ke(g, 1, iq(g, q, k), u)
@table(4, 4, n2(), 60 - 14 * 0)
def b0(g: Nat, c: Nat, u: Nat, q: Nat) -> Nat:
    return sum((0 if kd(g, 0, c, j0(g, u, q, k), 0) == max(u, iq(g, q, k)) and kd(g, 0, c, j0(g, u, q, k), 1) == min(u, iq(g, q, k)) else 1) for k in range(fl(g, q)))
@table(4, 4, 60, 60 - 14 * 0)
def b1(g: Nat, c: Nat, u: Nat, q: Nat) -> Nat:
    return sum((0 if kd(g, 1, c, j1(g, u, q, k), 0) == iq(g, q, k) and kd(g, 1, c, j1(g, u, q, k), 1) == u else 1) for k in range(fl(g, q)))
def T1_f(g: Nat, i: Nat, j: Nat, l: Nat, q: Nat) -> Real:
    a = ke(g, 0, i, j)
    return sum(Cq(g, q, k) * e5_t3(g, a, j0(g, l, q, k)) for k in range(fl(g, q))) if cx(pc(i), pc(j)) == 3 and b0(g, 3, l, q) == 0 and kd(g, 0, 3, a, 0) == i and kd(g, 0, 3, a, 1) == j else (sum(Cq(g, q, k) * e5_t2(g, a, j0(g, l, q, k)) for k in range(fl(g, q))) if cx(pc(i), pc(j)) == 2 and b0(g, 2, l, q) == 0 and kd(g, 0, 2, a, 0) == i and kd(g, 0, 2, a, 1) == j else (sum(Cq(g, q, k) * e5_t1(g, a, j0(g, l, q, k)) for k in range(fl(g, q))) if cx(pc(i), pc(j)) == 1 and b0(g, 1, l, q) == 0 and kd(g, 0, 1, a, 0) == i and kd(g, 0, 1, a, 1) == j else (sum(Cq(g, q, k) * e5_t0(g, a, j0(g, l, q, k)) for k in range(fl(g, q))) if cx(pc(i), pc(j)) == 0 and b0(g, 0, l, q) == 0 and kd(g, 0, 0, a, 0) == i and kd(g, 0, 0, a, 1) == j else (sum(cf(g, q, k) * e5(g, i, j, max(l, fi(g, q, k)), min(l, fi(g, q, k))) for k in range(fl(g, q)))))))
def T1_c(g: Nat, i: Nat, j: Nat, l: Nat, q: Nat) -> Nat:
    return 1
def T1_d00(g: Nat, x0: Nat, x1: Nat) -> Nat:
    return kd(g, 0, 0, x0, 0)
def T1_d01(g: Nat, x0: Nat, x1: Nat) -> Nat:
    return kd(g, 0, 0, x0, 1)
def T1_d02(g: Nat, x0: Nat, x1: Nat) -> Nat:
    return kd(g, 1, 0, x1, 0)
def T1_d03(g: Nat, x0: Nat, x1: Nat) -> Nat:
    return kd(g, 1, 0, x1, 1)
@table(4, kn(0, 0, 0), kn(0, 1, 0))
def T1_t0(g: Nat, x0: Nat, x1: Nat) -> Real:
    return T1_f(g, T1_d00(g, x0, x1), T1_d01(g, x0, x1), T1_d02(g, x0, x1), T1_d03(g, x0, x1)) if T1_c(g, T1_d00(g, x0, x1), T1_d01(g, x0, x1), T1_d02(g, x0, x1), T1_d03(g, x0, x1)) == 1 else 0
def T1_k0(g: Nat, i: Nat, j: Nat, l: Nat, q: Nat, x0: Nat, x1: Nat) -> Real:
    return T1_t0(g, x0, x1) if T1_d00(g, x0, x1) == i and T1_d01(g, x0, x1) == j and T1_d02(g, x0, x1) == l and T1_d03(g, x0, x1) == q and T1_c(g, i, j, l, q) == 1 else T1_f(g, i, j, l, q)
# Left out here: 39 repetitive lines, which define T1_d10, T1_d11, T1_d12, T1_d13, T1_t1, T1_k1, T1_d20, T1_d21, T1_d22, T1_d23, T1_t2, T1_k2 and more.

def T1(g: Nat, i: Nat, j: Nat, l: Nat, q: Nat) -> Real:
    return T1_k3(g, i, j, l, q, ke(g, 0, i, j), ke(g, 1, l, q)) if cx(pc(i), pc(j)) == 3 else (T1_k2(g, i, j, l, q, ke(g, 0, i, j), ke(g, 1, l, q)) if cx(pc(i), pc(j)) == 2 else (T1_k1(g, i, j, l, q, ke(g, 0, i, j), ke(g, 1, l, q)) if cx(pc(i), pc(j)) == 1 else (T1_k0(g, i, j, l, q, ke(g, 0, i, j), ke(g, 1, l, q)) if cx(pc(i), pc(j)) == 0 else (T1_f(g, i, j, l, q)))))
def T2_f(g: Nat, i: Nat, j: Nat, p: Nat, q: Nat) -> Real:
    a = ke(g, 0, i, j)
    return sum(Cq(g, p, k) * T1_t3(g, a, j1(g, q, p, k)) for k in range(fl(g, p))) if cx(pc(i), pc(j)) == 3 and b1(g, 3, q, p) == 0 and kd(g, 0, 3, a, 0) == i and kd(g, 0, 3, a, 1) == j else (sum(Cq(g, p, k) * T1_t2(g, a, j1(g, q, p, k)) for k in range(fl(g, p))) if cx(pc(i), pc(j)) == 2 and b1(g, 2, q, p) == 0 and kd(g, 0, 2, a, 0) == i and kd(g, 0, 2, a, 1) == j else (sum(Cq(g, p, k) * T1_t1(g, a, j1(g, q, p, k)) for k in range(fl(g, p))) if cx(pc(i), pc(j)) == 1 and b1(g, 1, q, p) == 0 and kd(g, 0, 1, a, 0) == i and kd(g, 0, 1, a, 1) == j else (sum(Cq(g, p, k) * T1_t0(g, a, j1(g, q, p, k)) for k in range(fl(g, p))) if cx(pc(i), pc(j)) == 0 and b1(g, 0, q, p) == 0 and kd(g, 0, 0, a, 0) == i and kd(g, 0, 0, a, 1) == j else (sum(cf(g, p, k) * T1(g, i, j, fi(g, p, k), q) for k in range(fl(g, p)))))))
def T2_c(g: Nat, i: Nat, j: Nat, p: Nat, q: Nat) -> Nat:
    return 1
def T2_d00(g: Nat, x0: Nat, x1: Nat) -> Nat:
    return kd(g, 0, 0, x0, 0)
def T2_d01(g: Nat, x0: Nat, x1: Nat) -> Nat:
    return kd(g, 0, 0, x0, 1)
def T2_d02(g: Nat, x0: Nat, x1: Nat) -> Nat:
    return kd(g, 2, 0, x1, 0)
def T2_d03(g: Nat, x0: Nat, x1: Nat) -> Nat:
    return kd(g, 2, 0, x1, 1)
@table(4, kn(0, 0, 0), kn(0, 2, 0))
def T2_t0(g: Nat, x0: Nat, x1: Nat) -> Real:
    return T2_f(g, T2_d00(g, x0, x1), T2_d01(g, x0, x1), T2_d02(g, x0, x1), T2_d03(g, x0, x1)) if T2_c(g, T2_d00(g, x0, x1), T2_d01(g, x0, x1), T2_d02(g, x0, x1), T2_d03(g, x0, x1)) == 1 else 0
def T2_k0(g: Nat, i: Nat, j: Nat, p: Nat, q: Nat, x0: Nat, x1: Nat) -> Real:
    return T2_t0(g, x0, x1) if T2_d00(g, x0, x1) == i and T2_d01(g, x0, x1) == j and T2_d02(g, x0, x1) == p and T2_d03(g, x0, x1) == q and T2_c(g, i, j, p, q) == 1 else T2_f(g, i, j, p, q)
# Left out here: 39 repetitive lines, which define T2_d10, T2_d11, T2_d12, T2_d13, T2_t1, T2_k1, T2_d20, T2_d21, T2_d22, T2_d23, T2_t2, T2_k2 and more.

def T2(g: Nat, i: Nat, j: Nat, p: Nat, q: Nat) -> Real:
    return T2_k3(g, i, j, p, q, ke(g, 0, i, j), ke(g, 2, p, q)) if cx(pc(i), pc(j)) == 3 else (T2_k2(g, i, j, p, q, ke(g, 0, i, j), ke(g, 2, p, q)) if cx(pc(i), pc(j)) == 2 else (T2_k1(g, i, j, p, q, ke(g, 0, i, j), ke(g, 2, p, q)) if cx(pc(i), pc(j)) == 1 else (T2_k0(g, i, j, p, q, ke(g, 0, i, j), ke(g, 2, p, q)) if cx(pc(i), pc(j)) == 0 else (T2_f(g, i, j, p, q)))))
def T3_f(g: Nat, p: Nat, q: Nat, i: Nat, s: Nat) -> Real:
    a = ke(g, 2, p, q)
    return sum(Cq(g, s, k) * T2_t3(g, j0(g, i, s, k), a) for k in range(fl(g, s))) if cx(fk(g, p), fk(g, q)) == 3 and b0(g, 3, i, s) == 0 and kd(g, 2, 3, a, 0) == p and kd(g, 2, 3, a, 1) == q else (sum(Cq(g, s, k) * T2_t2(g, j0(g, i, s, k), a) for k in range(fl(g, s))) if cx(fk(g, p), fk(g, q)) == 2 and b0(g, 2, i, s) == 0 and kd(g, 2, 2, a, 0) == p and kd(g, 2, 2, a, 1) == q else (sum(Cq(g, s, k) * T2_t1(g, j0(g, i, s, k), a) for k in range(fl(g, s))) if cx(fk(g, p), fk(g, q)) == 1 and b0(g, 1, i, s) == 0 and kd(g, 2, 1, a, 0) == p and kd(g, 2, 1, a, 1) == q else (sum(Cq(g, s, k) * T2_t0(g, j0(g, i, s, k), a) for k in range(fl(g, s))) if cx(fk(g, p), fk(g, q)) == 0 and b0(g, 0, i, s) == 0 and kd(g, 2, 0, a, 0) == p and kd(g, 2, 0, a, 1) == q else (sum(cf(g, s, k) * T2(g, max(i, fi(g, s, k)), min(i, fi(g, s, k)), p, q) for k in range(fl(g, s)))))))
def T3_c(g: Nat, p: Nat, q: Nat, i: Nat, s: Nat) -> Nat:
    return 1
def T3_d00(g: Nat, x0: Nat, x1: Nat) -> Nat:
    return kd(g, 2, 0, x0, 0)
def T3_d01(g: Nat, x0: Nat, x1: Nat) -> Nat:
    return kd(g, 2, 0, x0, 1)
def T3_d02(g: Nat, x0: Nat, x1: Nat) -> Nat:
    return kd(g, 1, 0, x1, 0)
def T3_d03(g: Nat, x0: Nat, x1: Nat) -> Nat:
    return kd(g, 1, 0, x1, 1)
@table(4, kn(0, 2, 0), kn(0, 1, 0))
def T3_t0(g: Nat, x0: Nat, x1: Nat) -> Real:
    return T3_f(g, T3_d00(g, x0, x1), T3_d01(g, x0, x1), T3_d02(g, x0, x1), T3_d03(g, x0, x1)) if T3_c(g, T3_d00(g, x0, x1), T3_d01(g, x0, x1), T3_d02(g, x0, x1), T3_d03(g, x0, x1)) == 1 else 0
def T3_k0(g: Nat, p: Nat, q: Nat, i: Nat, s: Nat, x0: Nat, x1: Nat) -> Real:
    return T3_t0(g, x0, x1) if T3_d00(g, x0, x1) == p and T3_d01(g, x0, x1) == q and T3_d02(g, x0, x1) == i and T3_d03(g, x0, x1) == s and T3_c(g, p, q, i, s) == 1 else T3_f(g, p, q, i, s)
# Left out here: 39 repetitive lines, which define T3_d10, T3_d11, T3_d12, T3_d13, T3_t1, T3_k1, T3_d20, T3_d21, T3_d22, T3_d23, T3_t2, T3_k2 and more.

def T3(g: Nat, p: Nat, q: Nat, i: Nat, s: Nat) -> Real:
    return T3_k3(g, p, q, i, s, ke(g, 2, p, q), ke(g, 1, i, s)) if cx(fk(g, p), fk(g, q)) == 3 else (T3_k2(g, p, q, i, s, ke(g, 2, p, q), ke(g, 1, i, s)) if cx(fk(g, p), fk(g, q)) == 2 else (T3_k1(g, p, q, i, s, ke(g, 2, p, q), ke(g, 1, i, s)) if cx(fk(g, p), fk(g, q)) == 1 else (T3_k0(g, p, q, i, s, ke(g, 2, p, q), ke(g, 1, i, s)) if cx(fk(g, p), fk(g, q)) == 0 else (T3_f(g, p, q, i, s)))))
def T4_f(g: Nat, p: Nat, q: Nat, r: Nat, s: Nat) -> Real:
    a = ke(g, 2, p, q)
    return sum(Cq(g, r, k) * T3_t3(g, a, j1(g, s, r, k)) for k in range(fl(g, r))) if cx(fk(g, p), fk(g, q)) == 3 and b1(g, 3, s, r) == 0 and kd(g, 2, 3, a, 0) == p and kd(g, 2, 3, a, 1) == q else (sum(Cq(g, r, k) * T3_t2(g, a, j1(g, s, r, k)) for k in range(fl(g, r))) if cx(fk(g, p), fk(g, q)) == 2 and b1(g, 2, s, r) == 0 and kd(g, 2, 2, a, 0) == p and kd(g, 2, 2, a, 1) == q else (sum(Cq(g, r, k) * T3_t1(g, a, j1(g, s, r, k)) for k in range(fl(g, r))) if cx(fk(g, p), fk(g, q)) == 1 and b1(g, 1, s, r) == 0 and kd(g, 2, 1, a, 0) == p and kd(g, 2, 1, a, 1) == q else (sum(Cq(g, r, k) * T3_t0(g, a, j1(g, s, r, k)) for k in range(fl(g, r))) if cx(fk(g, p), fk(g, q)) == 0 and b1(g, 0, s, r) == 0 and kd(g, 2, 0, a, 0) == p and kd(g, 2, 0, a, 1) == q else (sum(cf(g, r, k) * T3(g, p, q, fi(g, r, k), s) for k in range(fl(g, r)))))))
def T4_c(g: Nat, p: Nat, q: Nat, r: Nat, s: Nat) -> Nat:
    return 1
def T4_d00(g: Nat, x0: Nat, x1: Nat) -> Nat:
    return kd(g, 2, 0, x0, 0)
def T4_d01(g: Nat, x0: Nat, x1: Nat) -> Nat:
    return kd(g, 2, 0, x0, 1)
def T4_d02(g: Nat, x0: Nat, x1: Nat) -> Nat:
    return kd(g, 2, 0, x1, 0)
def T4_d03(g: Nat, x0: Nat, x1: Nat) -> Nat:
    return kd(g, 2, 0, x1, 1)
@table(4, kn(0, 2, 0), kn(0, 2, 0))
def T4_t0(g: Nat, x0: Nat, x1: Nat) -> Real:
    return T4_f(g, T4_d00(g, x0, x1), T4_d01(g, x0, x1), T4_d02(g, x0, x1), T4_d03(g, x0, x1)) if T4_c(g, T4_d00(g, x0, x1), T4_d01(g, x0, x1), T4_d02(g, x0, x1), T4_d03(g, x0, x1)) == 1 else 0
def T4_k0(g: Nat, p: Nat, q: Nat, r: Nat, s: Nat, x0: Nat, x1: Nat) -> Real:
    return T4_t0(g, x0, x1) if T4_d00(g, x0, x1) == p and T4_d01(g, x0, x1) == q and T4_d02(g, x0, x1) == r and T4_d03(g, x0, x1) == s and T4_c(g, p, q, r, s) == 1 else T4_f(g, p, q, r, s)
# Left out here: 39 repetitive lines, which define T4_d10, T4_d11, T4_d12, T4_d13, T4_t1, T4_k1, T4_d20, T4_d21, T4_d22, T4_d23, T4_t2, T4_k2 and more.

def T4(g: Nat, p: Nat, q: Nat, r: Nat, s: Nat) -> Real:
    return T4_k3(g, p, q, r, s, ke(g, 2, p, q), ke(g, 2, r, s)) if cx(fk(g, p), fk(g, q)) == 3 else (T4_k2(g, p, q, r, s, ke(g, 2, p, q), ke(g, 2, r, s)) if cx(fk(g, p), fk(g, q)) == 2 else (T4_k1(g, p, q, r, s, ke(g, 2, p, q), ke(g, 2, r, s)) if cx(fk(g, p), fk(g, q)) == 1 else (T4_k0(g, p, q, r, s, ke(g, 2, p, q), ke(g, 2, r, s)) if cx(fk(g, p), fk(g, q)) == 0 else (T4_f(g, p, q, r, s)))))
def T5(g: Nat, p: Nat, q: Nat, r: Nat, s: Nat) -> Real:
    return T4(g, p, q, r, s) if fk(g, r) * 99 + r <= fk(g, s) * 99 + s else T4(g, p, q, s, r)
def MO(g: Nat, p: Nat, q: Nat, r: Nat, s: Nat) -> Real:
    return T5(g, p, q, r, s) if fk(g, p) * 99 + p <= fk(g, q) * 99 + q else T5(g, q, p, r, s)
def hq_f(g: Nat, i: Nat, j: Nat) -> Real:
    return hp(g, i, j)
def hq_c(g: Nat, i: Nat, j: Nat) -> Nat:
    return 1 if 0 < i + j else 0
def hq_d00(g: Nat, x0: Nat, x1: Nat, x2: Nat) -> Nat:
    return ul(x0, x1)
def hq_d01(g: Nat, x0: Nat, x1: Nat, x2: Nat) -> Nat:
    return ul(x0, x2)
def hq_t0(g: Nat, x0: Nat, x1: Nat, x2: Nat) -> Real:
    return hq_f(g, hq_d00(g, x0, x1, x2), hq_d01(g, x0, x1, x2)) if hq_c(g, hq_d00(g, x0, x1, x2), hq_d01(g, x0, x1, x2)) == 1 else 0
def hq_k0(g: Nat, i: Nat, j: Nat, x0: Nat, x1: Nat, x2: Nat) -> Real:
    return hq_t0(g, x0, x1, x2) if hq_d00(g, x0, x1, x2) == i and hq_d01(g, x0, x1, x2) == j and hq_c(g, i, j) == 1 else hq_f(g, i, j)
def hq(g: Nat, i: Nat, j: Nat) -> Real:
    return hq_k0(g, i, j, pc(i), ke(g, 3, i, 0), ke(g, 3, j, 0)) if pc(i) == pc(j) else (hq_f(g, i, j))
def hm(g: Nat, p: Nat, q: Nat) -> Real:
    return sum(cf(g, p, k) * sum(cf(g, q, l) * hq(g, fi(g, p, k), fi(g, q, l)) for l in range(fl(g, q))) for k in range(fl(g, p)))
def hh_f(g: Nat, p: Nat, q: Nat) -> Real:
    return hm(g, p, q)
def hh_c(g: Nat, p: Nat, q: Nat) -> Nat:
    return 1 if fk(g, p) == fk(g, q) else 0
def hh_d00(g: Nat, x0: Nat, x1: Nat) -> Nat:
    return x0
def hh_d01(g: Nat, x0: Nat, x1: Nat) -> Nat:
    return x1
def hh_t0(g: Nat, x0: Nat, x1: Nat) -> Real:
    return hh_f(g, hh_d00(g, x0, x1), hh_d01(g, x0, x1)) if hh_c(g, hh_d00(g, x0, x1), hh_d01(g, x0, x1)) == 1 else 0
def hh_k0(g: Nat, p: Nat, q: Nat, x0: Nat, x1: Nat) -> Real:
    return hh_t0(g, x0, x1) if hh_d00(g, x0, x1) == p and hh_d01(g, x0, x1) == q and hh_c(g, p, q) == 1 else hh_f(g, p, q)
def hh(g: Nat, p: Nat, q: Nat) -> Real:
    return hh_k0(g, p, q, p, q) if p < 60 else (hh_f(g, p, q))
def ob(g: Nat, i: Nat, a: Nat) -> Nat:
    return oc(up(g), i, a)
def mis(g: Nat, j: Nat, p: Nat) -> Nat:
    return 1 - sum((1 if ob(g, j, a) == p else 0) for a in range(9))
def key(g: Nat, i: Nat) -> Real:
    return sum(tw(ob(g, i, a)) for a in range(9))
def ph(g: Nat, i: Nat, p: Nat) -> Real:
    return prod((-1 if ob(g, i, a) < p else 1) for a in range(9))
def dm(g: Nat, i: Nat, j: Nat) -> Nat:
    return sum(mis(g, j, ob(g, i, a)) for a in range(9))
def c1(g: Nat, i: Nat, j: Nat, p: Nat, q: Nat) -> Real:
    return hh(g, p // 2, q // 2) * (ph(g, i, p) * ph(g, j, q)) if p % 2 == q % 2 and key(g, i) + tw(q) == key(g, j) + tw(p) else 0
def c2(g: Nat, i: Nat, j: Nat, p: Nat, q: Nat, r: Nat, s: Nat) -> Real:
    return MO(g, p // 2, q // 2, r // 2, s // 2) * (ph(g, i, p) * ph(g, i, r) * (-1 if p < r else 1) * (ph(g, j, q) * ph(g, j, s) * (-1 if q < s else 1))) if (p % 2 == q % 2 and r % 2 == s % 2) and key(g, i) + tw(q) + tw(s) == key(g, j) + tw(p) + tw(r) else 0
def he(g: Nat, i: Nat, j: Nat, m: Nat, n: Nat) -> Real:
    return (-ub(up(g)) if key(g, i) == key(g, j) else 0) + (sum(sum(c1(g, i, j, ob(g, i, a), ob(g, j, b)) for b in range(9)) for a in range(9)) if m <= 1 else 0) + sum(sum((sum(sum((c2(g, i, j, ob(g, i, a), ob(g, j, c), ob(g, i, b), ob(g, j, d)) if ob(g, j, c) != ob(g, j, d) and n <= mis(g, i, ob(g, j, c)) + mis(g, i, ob(g, j, d)) else 0) for d in range(9)) for c in range(9)) if ob(g, i, a) != ob(g, i, b) and m <= mis(g, j, ob(g, i, a)) + mis(g, j, ob(g, i, b)) else 0) for b in range(9)) for a in range(9)) / 2
def upT(g: Nat) -> Real:
    return sum(sum((cv(up(g), i) * he(g, i, j, dm(g, i, j), dm(g, j, i)) * cv(up(g), j) if dm(g, i, j) <= 2 else 0) for j in range(nd(up(g)))) for i in range(nd(up(g))))
def K0_f(g: Nat, p: Nat, i: Nat, j: Nat) -> Real:
    return sum(cf(g, p, k) * sum(cf(g, p, l) * e2(g, fi(g, p, k), i, fi(g, p, l), j) for l in range(fl(g, p))) for k in range(fl(g, p)))
def K0_c(g: Nat, p: Nat, i: Nat, j: Nat) -> Nat:
    return 1
def K0_d00(g: Nat, x0: Nat, x1: Nat) -> Nat:
    return x0 + nM(g)
def K0_d01(g: Nat, x0: Nat, x1: Nat) -> Nat:
    return kd(g, 0, 0, x1, 0)
def K0_d02(g: Nat, x0: Nat, x1: Nat) -> Nat:
    return kd(g, 0, 0, x1, 1)
@table(4, nX(), kn(0, 0, 0))
def K0_t0(g: Nat, x0: Nat, x1: Nat) -> Real:
    return K0_f(g, K0_d00(g, x0, x1), K0_d01(g, x0, x1), K0_d02(g, x0, x1)) if K0_c(g, K0_d00(g, x0, x1), K0_d01(g, x0, x1), K0_d02(g, x0, x1)) == 1 else 0
def K0_k0(g: Nat, p: Nat, i: Nat, j: Nat, x0: Nat, x1: Nat) -> Real:
    return K0_t0(g, x0, x1) if K0_d00(g, x0, x1) == p and K0_d01(g, x0, x1) == i and K0_d02(g, x0, x1) == j and K0_c(g, p, i, j) == 1 else K0_f(g, p, i, j)
def K0(g: Nat, p: Nat, i: Nat, j: Nat) -> Real:
    return K0_k0(g, p, i, j, p - nM(g), ke(g, 0, i, j)) if nM(g) <= p and j <= i else (K0_f(g, p, i, j))
def K1_f(g: Nat, p: Nat, i: Nat, s: Nat) -> Real:
    return sum(cf(g, s, k) * K0(g, p, max(i, fi(g, s, k)), min(i, fi(g, s, k))) for k in range(fl(g, s)))
def K1_c(g: Nat, p: Nat, i: Nat, s: Nat) -> Nat:
    return 1
def K1_d00(g: Nat, x0: Nat, x1: Nat) -> Nat:
    return x0 + nM(g)
def K1_d01(g: Nat, x0: Nat, x1: Nat) -> Nat:
    return kd(g, 1, 0, x1, 0)
def K1_d02(g: Nat, x0: Nat, x1: Nat) -> Nat:
    return kd(g, 1, 0, x1, 1)
@table(4, nX(), kn(0, 1, 0))
def K1_t0(g: Nat, x0: Nat, x1: Nat) -> Real:
    return K1_f(g, K1_d00(g, x0, x1), K1_d01(g, x0, x1), K1_d02(g, x0, x1)) if K1_c(g, K1_d00(g, x0, x1), K1_d01(g, x0, x1), K1_d02(g, x0, x1)) == 1 else 0
def K1_k0(g: Nat, p: Nat, i: Nat, s: Nat, x0: Nat, x1: Nat) -> Real:
    return K1_t0(g, x0, x1) if K1_d00(g, x0, x1) == p and K1_d01(g, x0, x1) == i and K1_d02(g, x0, x1) == s and K1_c(g, p, i, s) == 1 else K1_f(g, p, i, s)
def K1(g: Nat, p: Nat, i: Nat, s: Nat) -> Real:
    return K1_k0(g, p, i, s, p - nM(g), ke(g, 1, i, s)) if nM(g) <= p and s < nM(g) else (K1_f(g, p, i, s))
def K2(g: Nat, p: Nat, q: Nat, s: Nat) -> Real:
    return sum(cf(g, q, k) * K1(g, p, fi(g, q, k), s) for k in range(fl(g, q)))
def Vg(g: Nat, p: Nat, q: Nat, r: Nat, s: Nat) -> Real:
    return K2(g, p, q, s) if p == r and nM(g) <= p else MO(g, p, q, r, s)
def ov_f(g: Nat, i: Nat, j: Nat) -> Real:
    return ovl(g, i, j)
def ov_c(g: Nat, i: Nat, j: Nat) -> Nat:
    return 1 if pc(i) == pc(j) else 0
def ov_d00(g: Nat, x0: Nat, x1: Nat) -> Nat:
    return x0
def ov_d01(g: Nat, x0: Nat, x1: Nat) -> Nat:
    return x1
@table(4, 400, 400)
def ov_t0(g: Nat, x0: Nat, x1: Nat) -> Real:
    return ov_f(g, ov_d00(g, x0, x1), ov_d01(g, x0, x1)) if ov_c(g, ov_d00(g, x0, x1), ov_d01(g, x0, x1)) == 1 else 0
def ov_k0(g: Nat, i: Nat, j: Nat, x0: Nat, x1: Nat) -> Real:
    return ov_t0(g, x0, x1) if ov_d00(g, x0, x1) == i and ov_d01(g, x0, x1) == j and ov_c(g, i, j) == 1 else ov_f(g, i, j)
def ov(g: Nat, i: Nat, j: Nat) -> Real:
    return ov_k0(g, i, j, i, j) if i < 400 and j < 400 else (ov_f(g, i, j))
@table(4, 60 + nX(), 60 + nX())
def Sf(g: Nat, p: Nat, q: Nat) -> Real:
    return sum(cf(g, p, k) * sum(cf(g, q, l) * ov(g, fi(g, p, k), fi(g, q, l)) for l in range(fl(g, q))) for k in range(fl(g, p))) if fk(g, p) == fk(g, q) else 0
def oo(g: Nat, p: Nat, q: Nat) -> Nat:
    return cx(fk(g, p), fk(g, q))
@table(4, 2, 60, 60)
def za(g: Nat, y: Nat, p: Nat, q: Nat) -> Nat:
    return zo(g, y, oo(g, p, q)) + ke(g, 3, p, q) * zr(g, y, oo(g, p, q))
def Zg_f(g: Nat, y: Nat, p: Nat, q: Nat, r: Nat, s: Nat) -> Real:
    a = za(g, y, p, q)
    b = za(g, y, r, s)
    n = zr(g, y, oo(g, p, q))
    return zs(g, p, q) * zs(g, r, s) * (real(sum(zd(a + j) * zd(b + j) + 1099511627776 for j in range(n))) - 1048576 * real(sum(zd(a + j) + zd(b + j) for j in range(n)))) if oo(g, p, q) == oo(g, r, s) else 0
def Zg_c(g: Nat, y: Nat, p: Nat, q: Nat, r: Nat, s: Nat) -> Nat:
    return 1
def Zg_d00(g: Nat, x0: Nat, x1: Nat, x2: Nat) -> Nat:
    return x0
def Zg_d01(g: Nat, x0: Nat, x1: Nat, x2: Nat) -> Nat:
    return kd(g, 3, 0, x1, 0)
def Zg_d02(g: Nat, x0: Nat, x1: Nat, x2: Nat) -> Nat:
    return kd(g, 3, 0, x1, 1)
def Zg_d03(g: Nat, x0: Nat, x1: Nat, x2: Nat) -> Nat:
    return kd(g, 3, 0, x2, 0)
def Zg_d04(g: Nat, x0: Nat, x1: Nat, x2: Nat) -> Nat:
    return kd(g, 3, 0, x2, 1)
@table(4, 2, kn(0, 3, 0), kn(0, 3, 0))
def Zg_t0(g: Nat, x0: Nat, x1: Nat, x2: Nat) -> Real:
    return Zg_f(g, Zg_d00(g, x0, x1, x2), Zg_d01(g, x0, x1, x2), Zg_d02(g, x0, x1, x2), Zg_d03(g, x0, x1, x2), Zg_d04(g, x0, x1, x2)) if Zg_c(g, Zg_d00(g, x0, x1, x2), Zg_d01(g, x0, x1, x2), Zg_d02(g, x0, x1, x2), Zg_d03(g, x0, x1, x2), Zg_d04(g, x0, x1, x2)) == 1 else 0
def Zg_k0(g: Nat, y: Nat, p: Nat, q: Nat, r: Nat, s: Nat, x0: Nat, x1: Nat, x2: Nat) -> Real:
    return Zg_t0(g, x0, x1, x2) if Zg_d00(g, x0, x1, x2) == y and Zg_d01(g, x0, x1, x2) == p and Zg_d02(g, x0, x1, x2) == q and Zg_d03(g, x0, x1, x2) == r and Zg_d04(g, x0, x1, x2) == s and Zg_c(g, y, p, q, r, s) == 1 else Zg_f(g, y, p, q, r, s)
# Left out here: 45 repetitive lines, which define Zg_d10, Zg_d11, Zg_d12, Zg_d13, Zg_d14, Zg_t1, Zg_k1, Zg_d20, Zg_d21, Zg_d22, Zg_d23, Zg_d24 and more.

def Zg(g: Nat, y: Nat, p: Nat, q: Nat, r: Nat, s: Nat) -> Real:
    return Zg_k3(g, y, p, q, r, s, y, ke(g, 3, p, q), ke(g, 3, r, s)) if oo(g, p, q) == 3 else (Zg_k2(g, y, p, q, r, s, y, ke(g, 3, p, q), ke(g, 3, r, s)) if oo(g, p, q) == 2 else (Zg_k1(g, y, p, q, r, s, y, ke(g, 3, p, q), ke(g, 3, r, s)) if oo(g, p, q) == 1 else (Zg_k0(g, y, p, q, r, s, y, ke(g, 3, p, q), ke(g, 3, r, s)) if oo(g, p, q) == 0 else (Zg_f(g, y, p, q, r, s)))))
def Zq(g: Nat, y: Nat, p: Nat, q: Nat) -> Real:
    return zq(g, y, max(p, q), min(p, q)) if fk(g, p) == fk(g, q) else 0
def TB(g: Nat, p: Nat, q: Nat, r: Nat, s: Nat) -> Real:
    return Zg(g, 0, p, r, s, q) - Zg(g, 1, p, s, r, q) - Zg(g, 1, p, r, s, q) / 2 - (Zq(g, 0, p, r) - Zq(g, 1, p, r) if q == s else 0)
def zt(g: Nat, y: Nat) -> Real:
    return sum(Zq(g, y, p, p) for p in range(nM(g)))
def OB(g: Nat, p: Nat, r: Nat) -> Real:
    return sum(Zg(g, 0, p, q, r, q) + 3 / 2 * Zg(g, 1, p, q, r, q) for q in range(nM(g))) + 2 * sum(zb(g, oo(g, p, r), j) * (zs(g, p, r) * (real(zd(za(g, 0, p, r) + j)) - 1048576)) for j in range(zr(g, 0, oo(g, p, r)))) + 8 * (Zq(g, 0, p, r) - Zq(g, 1, p, r)) - Zq(g, 2, p, r) - dl(p, r) * (2 * zt(g, 1) + zN(g))
def nb(g: Nat, b: Nat) -> Nat:
    return kc(g, b // 2) + (nX() if b == 0 else 0)
def pp(g: Nat, b: Nat, i: Nat, y: Nat) -> Nat:
    return kd(g, 2, b // 2, i, y) if i < kc(g, b // 2) else nM(g) + (i - kc(g, b // 2))
def wt(g: Nat, p: Nat, q: Nat) -> Real:
    return 1 / 2 if p == q else 1
def TS(g: Nat, p: Nat, q: Nat, r: Nat, s: Nat) -> Real:
    return TB(g, p, q, r, s) + TB(g, q, p, s, r)
def kp(g: Nat, k: Nat, l: Nat) -> Real:
    return lm(g, k) * lm(g, l) if gr(k) == gr(l) else 0
def Nm(g: Nat, k: Nat, l: Nat) -> Real:
    return Nn(g, k, l) if gr(k) == gr(l) else 0
def B0(g: Nat, b: Nat, i: Nat, j: Nat) -> Real:
    p = pp(g, b, i, 0)
    q = pp(g, b, i, 1)
    r = pp(g, b, j, 0)
    s = pp(g, b, j, 1)
    return (wt(g, p, q) * wt(g, r, s) * (TS(g, p, q, r, s) + sg(b) * TS(g, p, q, s, r)) / 2 if j < kc(g, b // 2) else 0) if i < kc(g, b // 2) else (0 if j < kc(g, b // 2) else -kp(g, i - kc(g, b // 2), j - kc(g, b // 2)) / 2)
def Bt_f(g: Nat, b: Nat, i: Nat, j: Nat) -> Real:
    return (B0(g, b, i, j) + B0(g, b, j, i)) / 2
def Bt_c(g: Nat, b: Nat, i: Nat, j: Nat) -> Nat:
    return 1 if i < nb(g, b) and j < nb(g, b) and j <= i else 0
def Bt_d00(g: Nat, x0: Nat, x1: Nat) -> Nat:
    return 0
def Bt_d01(g: Nat, x0: Nat, x1: Nat) -> Nat:
    return x0
def Bt_d02(g: Nat, x0: Nat, x1: Nat) -> Nat:
    return x1
@table(4, kn(0, 2, 0) + nX(), kn(0, 2, 0) + nX())
def Bt_t0(g: Nat, x0: Nat, x1: Nat) -> Real:
    return Bt_f(g, Bt_d00(g, x0, x1), Bt_d01(g, x0, x1), Bt_d02(g, x0, x1)) if Bt_c(g, Bt_d00(g, x0, x1), Bt_d01(g, x0, x1), Bt_d02(g, x0, x1)) == 1 else 0
def Bt_k0(g: Nat, b: Nat, i: Nat, j: Nat, x0: Nat, x1: Nat) -> Real:
    return Bt_t0(g, x0, x1) if Bt_d00(g, x0, x1) == b and Bt_d01(g, x0, x1) == i and Bt_d02(g, x0, x1) == j and Bt_c(g, b, i, j) == 1 else Bt_f(g, b, i, j)
# Left out here: 77 repetitive lines, which define Bt_d10, Bt_d11, Bt_d12, Bt_t1, Bt_k1, Bt_d20, Bt_d21, Bt_d22, Bt_t2, Bt_k2, Bt_d30, Bt_d31 and more.

def Bt(g: Nat, b: Nat, i: Nat, j: Nat) -> Real:
    return Bt_k7(g, b, i, j, i, j) if b == 7 else (Bt_k6(g, b, i, j, i, j) if b == 6 else (Bt_k5(g, b, i, j, i, j) if b == 5 else (Bt_k4(g, b, i, j, i, j) if b == 4 else (Bt_k3(g, b, i, j, i, j) if b == 3 else (Bt_k2(g, b, i, j, i, j) if b == 2 else (Bt_k1(g, b, i, j, i, j) if b == 1 else (Bt_k0(g, b, i, j, i, j) if b == 0 else (Bt_f(g, b, i, j)))))))))
def Ut_f(g: Nat, b: Nat, i: Nat, j: Nat) -> Real:
    p = pp(g, b, i, 0)
    q = pp(g, b, i, 1)
    r = pp(g, b, j, 0)
    s = pp(g, b, j, 1)
    return (2 * (1 + sg(b)) * Vg(g, p, r, q, s) if r == s else 2 * (Vg(g, p, r, q, s) + sg(b) * Vg(g, p, s, q, r))) + 0.00000001 * dl(i, j)
def Ut_c(g: Nat, b: Nat, i: Nat, j: Nat) -> Nat:
    return 1 if i < nb(g, b) and j < nb(g, b) and j <= i else 0
def Ut_d00(g: Nat, x0: Nat, x1: Nat) -> Nat:
    return 0
def Ut_d01(g: Nat, x0: Nat, x1: Nat) -> Nat:
    return x0
def Ut_d02(g: Nat, x0: Nat, x1: Nat) -> Nat:
    return x1
@table(4, kn(0, 2, 0) + nX(), kn(0, 2, 0) + nX())
def Ut_t0(g: Nat, x0: Nat, x1: Nat) -> Real:
    return Ut_f(g, Ut_d00(g, x0, x1), Ut_d01(g, x0, x1), Ut_d02(g, x0, x1)) if Ut_c(g, Ut_d00(g, x0, x1), Ut_d01(g, x0, x1), Ut_d02(g, x0, x1)) == 1 else 0
def Ut_k0(g: Nat, b: Nat, i: Nat, j: Nat, x0: Nat, x1: Nat) -> Real:
    return Ut_t0(g, x0, x1) if Ut_d00(g, x0, x1) == b and Ut_d01(g, x0, x1) == i and Ut_d02(g, x0, x1) == j and Ut_c(g, b, i, j) == 1 else Ut_f(g, b, i, j)
def Ut_d10(g: Nat, x0: Nat, x1: Nat) -> Nat:
    return 1
def Ut_d11(g: Nat, x0: Nat, x1: Nat) -> Nat:
    return x0
def Ut_d12(g: Nat, x0: Nat, x1: Nat) -> Nat:
    return x1
@table(4, kn(0, 2, 0), kn(0, 2, 0))
def Ut_t1(g: Nat, x0: Nat, x1: Nat) -> Real:
    return Ut_f(g, Ut_d10(g, x0, x1), Ut_d11(g, x0, x1), Ut_d12(g, x0, x1)) if Ut_c(g, Ut_d10(g, x0, x1), Ut_d11(g, x0, x1), Ut_d12(g, x0, x1)) == 1 else 0
# Left out here: 68 repetitive lines, which define Ut_k1, Ut_d20, Ut_d21, Ut_d22, Ut_t2, Ut_k2, Ut_d30, Ut_d31, Ut_d32, Ut_t3, Ut_k3, Ut_d40 and more.

def Ut(g: Nat, b: Nat, i: Nat, j: Nat) -> Real:
    return Ut_k7(g, b, i, j, i, j) if b == 7 else (Ut_k6(g, b, i, j, i, j) if b == 6 else (Ut_k5(g, b, i, j, i, j) if b == 5 else (Ut_k4(g, b, i, j, i, j) if b == 4 else (Ut_k3(g, b, i, j, i, j) if b == 3 else (Ut_k2(g, b, i, j, i, j) if b == 2 else (Ut_k1(g, b, i, j, i, j) if b == 1 else (Ut_k0(g, b, i, j, i, j) if b == 0 else (Ut_f(g, b, i, j)))))))))
@table(4, kn(0, 2, 0) + nX(), kn(0, 2, 0) + nX())
def Bq0(g: Nat, i: Nat, k: Nat) -> Real:
    return Bt(g, 0, max(i, k), min(i, k)) if i < nb(g, 0) and k < nb(g, 0) else 0
@table(4, kn(0, 2, 0) + nX(), kn(0, 2, 0) + nX())
def Uq0(g: Nat, j: Nat, k: Nat) -> Real:
    return Ut(g, 0, max(k, j), min(k, j)) if j < nb(g, 0) and k < nb(g, 0) else 0
@table(4, kn(0, 2, 0) + nX(), kn(0, 2, 0) + nX())
def BU0(g: Nat, j: Nat, i: Nat) -> Real:
    return sum(Bq0(g, i, k) * Uq0(g, j, k) for k in range(nb(g, 0)))
@table(4, kn(0, 2, 0), kn(0, 2, 0))
def Bq1(g: Nat, i: Nat, k: Nat) -> Real:
    return Bt(g, 1, max(i, k), min(i, k)) if i < nb(g, 1) and k < nb(g, 1) else 0
@table(4, kn(0, 2, 0), kn(0, 2, 0))
def Uq1(g: Nat, j: Nat, k: Nat) -> Real:
    return Ut(g, 1, max(k, j), min(k, j)) if j < nb(g, 1) and k < nb(g, 1) else 0
# Left out here: 57 repetitive lines, which define BU1, Bq2, Uq2, BU2, Bq3, Uq3, BU3, Bq4, Uq4, BU4, Bq5, Uq5 and more.

def DF(g: Nat, b: Nat, i: Nat, j: Nat) -> Real:
    return Uq7(g, j, i) - sum(Uq7(g, i, k) * BU7(g, j, k) for k in range(nb(g, 7))) if b == 7 else (Uq6(g, j, i) - sum(Uq6(g, i, k) * BU6(g, j, k) for k in range(nb(g, 6))) if b == 6 else (Uq5(g, j, i) - sum(Uq5(g, i, k) * BU5(g, j, k) for k in range(nb(g, 5))) if b == 5 else (Uq4(g, j, i) - sum(Uq4(g, i, k) * BU4(g, j, k) for k in range(nb(g, 4))) if b == 4 else (Uq3(g, j, i) - sum(Uq3(g, i, k) * BU3(g, j, k) for k in range(nb(g, 3))) if b == 3 else (Uq2(g, j, i) - sum(Uq2(g, i, k) * BU2(g, j, k) for k in range(nb(g, 2))) if b == 2 else (Uq1(g, j, i) - sum(Uq1(g, i, k) * BU1(g, j, k) for k in range(nb(g, 1))) if b == 1 else (Uq0(g, j, i) - sum(Uq0(g, i, k) * BU0(g, j, k) for k in range(nb(g, 0))) if b == 0 else (0))))))))
def DD(g: Nat, b: Nat, i: Nat, j: Nat) -> Real:
    return Ut(g, b, max(i, j), min(i, j)) - sum(Ut(g, b, max(k, i), min(k, i)) * sum(Bt(g, b, max(k, l), min(k, l)) * Ut(g, b, max(l, j), min(l, j)) for l in range(nb(g, b))) for k in range(nb(g, b)))
def CB(g: Nat) -> Real:
    return sum(sum(zb(g, k, j) ** 2 for j in range(zr(g, 0, k))) for k in range(4)) + 18 * zt(g, 1) + 2 * zt(g, 2) + 9 * zN(g)
assert all(psd(nM(g), lambda i, j: dl(i, j) - Sf(g, i, j)) for g in range(4))
assert all(0 <= zN(g) and all(psd(nM(g), lambda i, j: Zq(g, y, i, j)) for y in range(3)) for g in range(4))
assert all(psd(nM(g), lambda i, j: hP(g, i, j) - OB(g, i, j)) for g in range(4))
assert all(psd(nX(), lambda i, j: Nm(g, i, j)) and psd(nX() + nX(), lambda i, j: (ep(g, i, j) if j < nX() else -dl(i, j - nX())) if i < nX() else (-dl(i - nX(), j) if j < nX() else Nm(g, i - nX(), j - nX()))) for g in range(4))
assert all(gr(k) < nX() for k in range(nX())) and all(sum(sum((Nm(g, k, l) * lm(g, k) * lm(g, l) * Sf(g, nM(g) + k, nM(g) + l) if gr(k) == c else 0) for l in range(nX())) for k in range(nX())) <= 1 for g in range(4) for c in range(nX()))
assert all(kd(g, 2, c, i, 0) < nM(g) and kd(g, 2, c, i, 1) < nM(g) and oo(g, kd(g, 2, c, i, 0), kd(g, 2, c, i, 1)) == c and ke(g, 2, kd(g, 2, c, i, 0), kd(g, 2, c, i, 1)) == i and ke(g, 2, kd(g, 2, c, i, 1), kd(g, 2, c, i, 0)) == i for g in range(4) for c in range(4) for i in range(kc(g, c)))
assert all(ke(g, 2, p, q) < kc(g, oo(g, p, q)) and ((kd(g, 2, oo(g, p, q), ke(g, 2, p, q), 0) == p and kd(g, 2, oo(g, p, q), ke(g, 2, p, q), 1) == q) or (kd(g, 2, oo(g, p, q), ke(g, 2, p, q), 0) == q and kd(g, 2, oo(g, p, q), ke(g, 2, p, q), 1) == p)) for g in range(4) for p in range(nM(g)) for q in range(nM(g)))
assert all(psd(nb(g, b), lambda i, j: 2 * DF(g, b, i, j) if j < i else DF(g, b, i, j) if i == j else 0) for g in range(4) for b in range(8))
@table(4)
def LB(g: Nat) -> Real:
    return 9 * (-0.999968 * (sum(cc(a) for a in range(4)) + de(g))) - 9 * (1 / sqrt(2 * pi * 12.5)) - sum(sum(qq(a) * (2 * (1 / sqrt(vv(a) + vv(b))) / sqrt(pi) * boys(0, (1 / sqrt(vv(a) + vv(b))) ** 2 * (pz(g, a // 2) - pz(g, b // 2)) ** 2)) * qq(b) for b in range(8)) for a in range(8)) / 2 - 0.072 - CB(g)

def an(t: Real) -> Real:
    return (4 / 2.506 + 6 / 3.793) * t - 175 * log(t) + 8 * log(t + 3.793) + 3 * log(t + 2.506) + 2 * log(t + 6.299)
def lg(g: Nat) -> Real:
    return LB(g) + 187 / tg(g)
def ed(j: Nat) -> Real:
    return ue(j) / 100
assert tn(0) == 450 and tn(3) == 810 and all(450 <= tn(g) and tn(g) < tn(g + 1) and tn(g + 1) <= 810 for g in range(3))
assert ue(0) == 450 and ue(6) == 810 and all(450 <= ue(j) and ue(j) < ue(j + 1) and ue(j + 1) <= 810 and 4.5 < tg(j + 8) and tg(j + 8) < 8.1 and 0 < it(ed(j), ed(j + 1)) for j in range(6))
assert -25.9185 <= show((sum(lg(g) * (tg(g + 1) - tg(g)) + (lg(g) - lg(g + 1)) / (pw(tg(g), -2.6) - pw(tg(g + 1), -2.6)) * (it(tg(g), tg(g + 1)) - pw(tg(g), -2.6) * (tg(g + 1) - tg(g))) for g in range(3)) + (an(8.1) - an(4.5))) / (8.1 - 4.5))
assert show((sum((ub(j) + 187 / tg(j + 8)) * (ed(j + 1) - ed(j)) for j in range(6)) + (an(8.1) - an(4.5))) / (8.1 - 4.5)) < -25.407684
```

The certificate's arrays, by value or by size: n2 = 278; nS = 146; nP = 1831; nX = 109; nT = 620; sj: 146; sA: 146; sL: 3 × 146; ns2 = [36, 38]; sh: 1831; lx: 1831; ly: 1831; lz: 1831; tn = [450, 568, 674, 810, 450, 450, 450, 450]; ue = [450, 496, 546, 602, 665, 734, 810]; nM = [58, 57, 57, 57, 58, 58, 58, 58]; rn = [55, 30, 71, 55]; ro = [0, 55, 85, 156]; nF = [378, 377, 377, 377, 378, 378, 378, 378]; u1: 10731; u2: 10731; bn = [785, 413, 413, 220]; bl: 4 × 785; ul: 4 × 90; un = [54, 16, 16, 1]; fkd: 14 × 620; fld: 8 × 620; fid: 8 × 620 × 90; fcd: 4 × 620 × 90; zc: 4 × 400 × 785; yc: 4 × 400 × 400; uo: 6 × 46; uc: 6 × 4 × 34 × 90; um = [[25, 10, 10, 1], [25, 10, 10, 1], [25, 10, 10, 1], [25, 10, 10, 1], [25, 10, 10, 1], [25, 10, 10, 1]]; nd = [4500, 4500, 4500, 4500, 4500, 4500]; ub: 6; oc: 6 × 4500 × 9; cv: 6 × 4500; ke: 14 × 4 × 278 × 278; kd: 14 × 4 × 4 × 4000 × 2; kn: 2 × 4 × 4; kc: 14 × 4; gr: 109; vad: 92; ac: 92; th = [0.365, 0.09, 0.295, 0.17]; dd = [0.004358756708114149, 0.018312566831368855, 0.013633526568672179, 0.010762348963592225]; cc = [0.05364851391753867, 0.026040009623717116, 0.06101302454041327, 0.024180358918097087]; hs = [0.002243264449475904, 0.002557323470528211, 0.0021734695703126768, 0.0024026942654324637]; qq = [1.388, 2.321, 0.533, 0.573, 1.681, 0.586, 1.391, 0.528]; Uad: 15; Uc: 15; de: 8; ms: 18499; nms = 18497; rm: 10001; nrm = 10000; ry: 4 × 6 × 10001; hP: 8 × 60 × 60; ep: 8 × 109 × 109; Nn: 8 × 109 × 109; lm: 8 × 109; ch: 4 × 400 × 400; zs: 8 × 60 × 60; zb: 8 × 4 × 500; zq: 8 × 3 × 60 × 60; zN = [0.0, 0.0, 0.0, 0.0, 0.0, 0.0, 0.0, 0.0]; zr: 8 × 2 × 4; zo: 8 × 2 × 4; zn = 4213826; zl: 4213826; zh: 4213826.

The calls to `show` printed:

```text
[-1.597675447547708395585996e-6 +/- 2.98e-31]
[-1.597616388385054743054221e-6 +/- 2.30e-31]
[-1.597622056583231277062908e-6 +/- 2.08e-31]
[-1.597598920692538956619035e-6 +/- 2.20e-31]
[-1.597676542065052215671709e-6 +/- 2.34e-31]
[-1.597589519534087170882785e-6 +/- 3.58e-32]
[-25.91849930006613952707640 +/- 4.33e-24]
[-25.40768413596072886114090 +/- 4.77e-24]
```

## Proof

Comments that start with `-->` or `/->` are Lean's own output: what is new in the first goal and its hypotheses before the next tactic, apart from very long entries. In them, … is a subterm that hasn't changed since that goal or hypothesis was last shown.

```lean
-- Left out here: 1348 repetitive declarations (Config, unit, unitOf, …, overlap_wave).
section
noncomputable section
namespace W
open Real
theorem rs_lo {q y : ℝ} (hy : 0 < y) (h : q ^ 2 * y ≤ 1) : q ≤ (√y)⁻¹ := by
  rw [← sqrt_inv]; /-> ⊢ q ≤ √y⁻¹ -/ exact le_sqrt_of_sq_le (by rwa [← one_div, le_div_iff₀ hy])
theorem rs_hi {q y : ℝ} (hy : 0 < y) (hq : 0 ≤ q) (h : 1 ≤ q ^ 2 * y) : (√y)⁻¹ ≤ q := by
  rw [← sqrt_inv]; /-> ⊢ √y⁻¹ ≤ q -/ exact sqrt_le_iff.2 ⟨hq, by rwa [← one_div, div_le_iff₀ hy]⟩
def iv (c z : ℝ) : ℝ := (√(c + z ^ 2))⁻¹
theorem iv_neg (c z) : iv c (-z) = iv c z := by simp [iv]
theorem iv_sc {c z : ℝ} (hc : 0 ≤ c) (hz : 0 < z) : ∃ k, 0 < k ∧ k ≤ 1 ∧ iv c z = k / z ∧ ∀ A, iv c (z * A) = k / z * (√(1 + k ^ 2 * (A ^ 2 - 1)))⁻¹ := by
  have p : 0 < c + z ^ 2 := by positivity
  have e : z / √(c + z ^ 2) / z = (√(c + z ^ 2))⁻¹ := by field_simp
  refine ⟨z / √(c + z ^ 2), by positivity, div_le_one_of_le₀ (le_sqrt_of_sq_le (by linarith)) (by positivity), e.symm, fun A => ?_⟩
  --> A : ℝ  ⊢ iv c (z * A) = z / √(c + z ^ 2) / z * (√(1 + (z / √(c + z ^ 2)) ^ 2 * (A ^ 2 - 1)))⁻¹
  rw [e, ← mul_inv, ← sqrt_mul p.le, div_pow, sq_sqrt p.le, iv]; congr 2; field_simp; /-> ⊢ c + z ^ 2 * A ^ 2 = c + z ^ 2 + z ^ 2 * (A ^ 2 - 1) -/ ring
structure Av (A B : ℝ) : Prop where
  a : |A - 1| ≤ 1 / 10000
  b : |B - 1| ≤ 1 / 10000
  h : 1 / A ^ 2 + 1 / B ^ 2 ≤ 2
theorem Av.pos {A B} (h : Av A B) : 0 < A ∧ 0 < B := ⟨by linarith [(abs_le.1 h.a).1], by linarith [(abs_le.1 h.b).1]⟩
theorem ee_le {c z A B : ℝ} (hc : 0 ≤ c) (hz : 0 < z) (h : Av A B) : iv c (z * A) + iv c (z * B) ≤ 2 * iv c z := by
  obtain ⟨k, k0, k1, e, f⟩ := iv_sc hc hz
  --> k : ℝ;  k0 : 0 < k;  k1 : k ≤ 1;  e : iv c z = k / z
  --> f : ∀ (A : ℝ), iv c (z * A) = k / z * (√(1 + k ^ 2 * (A ^ 2 - 1)))⁻¹
  have k2 : 0 ≤ 1 - k ^ 2 := by nlinarith
  have t {A : ℝ} (hA : 0 < A) : (√(1 + k ^ 2 * (A ^ 2 - 1)))⁻¹ ≤ 1 + k ^ 2 * (1 / A ^ 2 - 1) / 2 := by
    have p : 0 < 1 + k ^ 2 * (A ^ 2 - 1) := by linarith [show 0 < k ^ 2 * A ^ 2 by positivity]
    refine rs_hi p (by linarith [show 0 < k ^ 2 * (1 / A ^ 2) by positivity]) ?_
    --> ⊢ 1 ≤ (1 + k ^ 2 * (1 / A ^ 2 - 1) / 2) ^ 2 * (1 + k ^ 2 * (A ^ 2 - 1))
    have : (1 + k ^ 2 * (1 / A ^ 2 - 1) / 2) ^ 2 * (1 + k ^ 2 * (A ^ 2 - 1)) = 1 + (k ^ 2 * (1 - k ^ 2) * (A - 1 / A) ^ 2 + (k ^ 2 * (1 / A ^ 2 - 1) / 2) ^ 2 * (1 + k ^ 2 * (A ^ 2 - 1))) := by field_simp; /-> ⊢ (A ^ 2 * 2 + k ^ 2 * (1 - A ^ 2)) ^ 2 * (1 + k ^ 2 * (A ^ 2 - 1)) = A ^ 4 * 2 ^ 2 + k ^ 2 * (A ^ 2 * 2 ^ 2 * (A ^ 2 - 1) ^ 2 * (1 - k ^ 2) + k ^ 2 * (1 - A ^ 2) ^ 2 * (1 + k ^ 2 * (A ^ 2 - 1))) -/ ring
    rw [this]; /-> ⊢ 1 ≤ 1 + (k ^ 2 * (1 - k ^ 2) * (A - 1 / A) ^ 2 + (k ^ 2 * (1 / A ^ 2 - 1) / 2) ^ 2 * (1 + k ^ 2 * (A ^ 2 - 1))) -/ exact le_add_of_nonneg_right (by positivity)
  rw [e, f, f, ← mul_add, mul_comm 2]; gcongr
  --> ⊢ (√(1 + k ^ 2 * (A ^ 2 - 1)))⁻¹ + (√(1 + k ^ 2 * (B ^ 2 - 1)))⁻¹ ≤ 2
  linarith [t h.pos.1, t h.pos.2, mul_le_mul_of_nonneg_left h.h (sq_nonneg k)]
theorem bern {a b v : ℝ} (h : a ≤ v) (k : v ≤ b) : 0 ≤ (v - a) ^ 6 ∧ 0 ≤ (v - a) ^ 5 * (b - v) ∧ 0 ≤ (v - a) ^ 4 * (b - v) ^ 2 ∧ 0 ≤ (v - a) ^ 3 * (b - v) ^ 3 ∧ 0 ≤ (v - a) ^ 2 * (b - v) ^ 4 ∧ 0 ≤ (v - a) * (b - v) ^ 5 ∧ 0 ≤ (b - v) ^ 6 := by
  have := sub_nonneg.2 h; have := sub_nonneg.2 k
  --> this✝ : 0 ≤ v - a;  this : 0 ≤ b - v
  refine ⟨?_, ?_, ?_, ?_, ?_, ?_, ?_⟩ <;> positivity
macro "bern " a:term:max b:term:max : tactic => `(tactic| linarith only [bern $a $b])
macro "bern_at " v:term:max c:term:max a:term:max b:term:max : tactic => `(tactic| (rcases le_total $v $c with h | h; (bern $a h); (bern h $b)))
theorem ne_le {c z s m : ℝ} (hc : 0 ≤ c) (hz : 0 < z) (h : Av (1 + s + m) (1 + s - m)) : 2 * iv c z - iv c (z * (1 + s + m)) - iv c (z * (1 + s - m)) ≤ (2.001 * s - 1.8 * m ^ 2) / z := by
  obtain ⟨k, k0, k1, e, f⟩ := iv_sc hc hz
  --> k : ℝ;  k0 : 0 < k;  k1 : k ≤ 1;  e : iv c z = k / z
  --> f : ∀ (A : ℝ), iv c (z * A) = k / z * (√(1 + k ^ 2 * (A ^ 2 - 1)))⁻¹
  have k2 : k ^ 2 ≤ 1 := pow_le_one₀ k0.le k1
  have t {A : ℝ} (hA : |A - 1| ≤ 1 / 10000) : 1 - k ^ 2 * (A ^ 2 - 1) / 2 + 37 / 100 * (k ^ 2 * (A ^ 2 - 1)) ^ 2 ≤ (√(1 + k ^ 2 * (A ^ 2 - 1)))⁻¹ := by
    obtain ⟨a, b⟩ := abs_le.1 hA
    --> a : -(1 / 10000) ≤ A - 1;  b : A - 1 ≤ 1 / 10000
    have : |k ^ 2 * (A ^ 2 - 1)| ≤ 1 * (1 / 100) := by rw [abs_mul, abs_sq]; gcongr; /-> ⊢ |A ^ 2 - 1| ≤ 1 / 100 -/ exact abs_le.2 ⟨by nlinarith, by nlinarith⟩
    generalize k ^ 2 * (A ^ 2 - 1) = x at this; obtain ⟨a, b⟩ := abs_le.1 this
    --> x : ℝ;  this : |x| ≤ 1 * (1 / 100);  a : -(1 * (1 / 100)) ≤ x;  b : x ≤ 1 * (1 / 100)
    --> ⊢ 1 - x / 2 + 37 / 100 * x ^ 2 ≤ (√(1 + x))⁻¹
    refine rs_lo (by linarith) ?_; /-> ⊢ (1 - x / 2 + 37 / 100 * x ^ 2) ^ 2 * (1 + x) ≤ 1 -/ bern_at x 0 a b
  obtain ⟨a1, a2⟩ := abs_le.1 h.a; obtain ⟨b1, b2⟩ := abs_le.1 h.b; obtain ⟨pa, pb⟩ := h.pos
  --> a1 : -(1 / 10000) ≤ 1 + s + m - 1;  a2 : 1 + s + m - 1 ≤ 1 / 10000;  b1 : -(1 / 10000) ≤ 1 + s - m - 1
  --> b2 : 1 + s - m - 1 ≤ 1 / 10000;  pa : 0 < 1 + s + m;  pb : 0 < 1 + s - m
  have X : 2.99 * m ^ 2 ≤ 2 * s + s ^ 2 := by
    have q := h.h
    --> q : 1 / (1 + s + m) ^ 2 + 1 / (1 + s - m) ^ 2 ≤ 2
    rw [div_add_div _ _ (by positivity) (by positivity), div_le_iff₀ (by positivity)] at q
    --> q : 1 * (1 + s - m) ^ 2 + (1 + s + m) ^ 2 * 1 ≤ 2 * ((1 + s + m) ^ 2 * (1 + s - m) ^ 2)
    have d0 := mul_pos pa pb
    --> d0 : 0 < (1 + s + m) * (1 + s - m)
    have d1 : (1 + s + m) * (1 + s - m) ≤ 1.001 * 1.001 := by gcongr <;> linarith
    refine le_of_mul_le_mul_left ?_ d0
    --> ⊢ (1 + s + m) * (1 + s - m) * (2.99 * m ^ 2) ≤ (1 + s + m) * (1 + s - m) * (2 * s + s ^ 2)
    linarith [mul_le_mul_of_nonneg_left d1 (sq_nonneg m), sq_nonneg m]
  have s0 : 0 ≤ s := by by_contra! n; /-> n : s < 0  ⊢ False -/ nlinarith only [n, X, a1, b1, sq_nonneg m]
  have K : 3.99 * k ^ 3 - 2.96 * k ^ 5 ≤ 1.19 := by bern_at k (9 / 10) k0.le k1
  rw [e, f, f]
  --> ⊢ 2 * (k / z) - k / z * (√(1 + k ^ 2 * ((1 + s + m) ^ 2 - 1)))⁻¹ - k / z * (√(1 + k ^ 2 * ((1 + s - m) ^ 2 - 1)))⁻¹ ≤ (2.001 * s - 1.8 * m ^ 2) / z
  have ta := mul_le_mul_of_nonneg_left (t h.a) k0.le; have tb := mul_le_mul_of_nonneg_left (t h.b) k0.le
  --> ta : k * (1 - k ^ 2 * ((1 + s + m) ^ 2 - 1) / 2 + 37 / 100 * (k ^ 2 * ((1 + s + m) ^ 2 - 1)) ^ 2) ≤ k * (√(1 + k ^ 2 * ((1 + s + m) ^ 2 - 1)))⁻¹
  --> tb : k * (1 - k ^ 2 * ((1 + s - m) ^ 2 - 1) / 2 + 37 / 100 * (k ^ 2 * ((1 + s - m) ^ 2 - 1)) ^ 2) ≤ k * (√(1 + k ^ 2 * ((1 + s - m) ^ 2 - 1)))⁻¹
  generalize (√(1 + k ^ 2 * ((1 + s + m) ^ 2 - 1)))⁻¹ = α, (√(1 + k ^ 2 * ((1 + s - m) ^ 2 - 1)))⁻¹ = β at *
  --> α β : ℝ
  --> ta : k * (1 - k ^ 2 * ((1 + s + m) ^ 2 - 1) / 2 + 37 / 100 * (k ^ 2 * ((1 + s + m) ^ 2 - 1)) ^ 2) ≤ k * α
  --> tb : k * (1 - k ^ 2 * ((1 + s - m) ^ 2 - 1) / 2 + 37 / 100 * (k ^ 2 * ((1 + s - m) ^ 2 - 1)) ^ 2) ≤ k * β
  --> ⊢ 2 * (k / z) - k / z * α - k / z * β ≤ (2.001 * s - 1.8 * m ^ 2) / z
  rw [show 2 * (k / z) - k / z * α - k / z * β = (2 * k - k * α - k * β) / z by ring]
  --> ⊢ (2 * k - k * α - k * β) / z ≤ (2.001 * s - 1.8 * m ^ 2) / z
  refine div_le_div_of_nonneg_right ?_ hz.le
  --> ⊢ 2 * k - k * α - k * β ≤ 2.001 * s - 1.8 * m ^ 2
  linarith [mul_le_mul_of_nonneg_left K (sq_nonneg m), mul_le_mul_of_nonneg_left (pow_le_one₀ k0.le k1 (n := 3)) (sub_nonneg.2 X),
    show 0 ≤ k ^ 5 * (2 * s + s ^ 2 + m ^ 2) ^ 2 by positivity, show 0 ≤ k ^ 5 * m ^ 2 * (2 * s + s ^ 2) by positivity, mul_le_mul_of_nonneg_left (show s ≤ 1 / 1000 by linarith) s0]
def pb (u : ℝ) : ℝ := max 0 (6 * u * (1 - u))
structure Lo (ε δ p J K : ℝ) : Prop where
  av : Av J K
  z : p = 0 → J = 1 ∧ K = 1
  m1 : ε * (p - δ) ≤ (J - K) / 2
  m2 : (J - K) / 2 ≤ ε * (p + δ)
  s1 : ε ^ 2 * (3 / 2 * p ^ 2 - δ) ≤ (J + K) / 2 - 1
  s2 : (J + K) / 2 - 1 ≤ ε ^ 2 * (3 / 2 * (1 + δ) * p ^ 2)
theorem lo_of {ε δ p b : ℝ} (d0 : 0 < δ) (d1 : δ ≤ 1 / 1000) (e0 : 0 < ε) (e1 : ε ≤ δ / 100) (b0 : 0 ≤ b) (b1 : b ≤ p) (b2 : p - δ / 10 ≤ b) (p1 : p ≤ 3 / 2) :
    Lo ε δ p (√(1 - 2 * (ε * b)))⁻¹ (√(1 - 2 * (-ε * b)))⁻¹ := by
  obtain ⟨x, hx⟩ : ∃ x, ε * b = x := ⟨_, rfl⟩
  have x0 : 0 ≤ x := by rw [← hx]; /-> ⊢ 0 ≤ ε * b -/ positivity
  have xp : x ≤ ε * p := by nlinarith
  have xe : x ≤ 3 / 2 * ε := by nlinarith
  have x1 : x ≤ 1 / 50000 := by linarith
  rw [neg_mul, hx]
  --> ⊢ Lo ε δ p (√(1 - 2 * x))⁻¹ (√(1 - 2 * -x))⁻¹
  have x3 : 0 ≤ x ^ 3 := by positivity
  have w (n : ℕ) : 0 ≤ x ^ n * (1 / 50000 - x) ∧ 0 ≤ x ^ n := ⟨mul_nonneg (by positivity) (by linarith), by positivity⟩
  have j1 : 1 + x + 3 / 2 * x ^ 2 ≤ (√(1 - 2 * x))⁻¹ := rs_lo (by linarith) (by linarith [w 3, w 4, w 5])
  have j2 : (√(1 - 2 * x))⁻¹ ≤ 1 + x + 3 / 2 * x ^ 2 + 3 * x ^ 3 := rs_hi (by linarith) (by positivity) (by linarith [w 3, w 4, w 5, w 6, w 7])
  have k1 : 1 - x + 3 / 2 * x ^ 2 - 3 * x ^ 3 ≤ (√(1 - 2 * -x))⁻¹ := rs_lo (by linarith) (by linarith [w 3, w 4, w 5, w 6, w 7])
  have k2 : (√(1 - 2 * -x))⁻¹ ≤ 1 - x + 3 / 2 * x ^ 2 := rs_hi (by linarith) (by linarith [w 2]) (by linarith [w 3, w 4, w 5])
  have c : x ^ 3 ≤ δ / 50 * x ^ 2 := by linarith [mul_le_mul_of_nonneg_left (show x ≤ δ / 50 by linarith) (sq_nonneg x)]
  have q : x ^ 2 ≤ (3 / 2 * ε) ^ 2 := by gcongr
  have q' : x ^ 2 ≤ (ε * p) ^ 2 := by gcongr
  have ed := mul_pos e0 d0
  --> ed : 0 < ε * δ
  refine ⟨⟨abs_le.2 ⟨?_, ?_⟩, abs_le.2 ⟨?_, ?_⟩, ?_⟩, fun h => ?_, ?_, ?_, ?_, ?_⟩
  --> ⊢ -(1 / 10000) ≤ (√(1 - 2 * x))⁻¹ - 1
  iterate 4 linarith [w 1, w 2]
  --> ⊢ 1 / (√(1 - 2 * x))⁻¹ ^ 2 + 1 / (√(1 - 2 * -x))⁻¹ ^ 2 ≤ 2
  · simp only [inv_pow, one_div, inv_inv]; /-> ⊢ √(1 - 2 * x) ^ 2 + √(1 - 2 * -x) ^ 2 ≤ 2 -/ rw [sq_sqrt, sq_sqrt] <;> linarith
  --> h : p = 0  ⊢ (√(1 - 2 * x))⁻¹ = 1 ∧ (√(1 - 2 * -x))⁻¹ = 1
  · simp [show x = 0 by subst h; /-> b1 : b ≤ 0;  b2 : 0 - δ / 10 ≤ b;  p1 : 0 ≤ 3 / 2;  xp : x ≤ ε * 0;  q' : x ^ 2 ≤ (ε * 0) ^ 2 -/ linarith]
  --> ⊢ ε * (p - δ) ≤ ((√(1 - 2 * x))⁻¹ - (√(1 - 2 * -x))⁻¹) / 2
  · linarith [mul_le_mul_of_nonneg_left b2 e0.le]
  --> ⊢ ((√(1 - 2 * x))⁻¹ - (√(1 - 2 * -x))⁻¹) / 2 ≤ ε * (p + δ)
  · linarith [mul_le_mul_of_nonneg_left (show x ^ 2 ≤ ε by linarith [w 1]) d0.le]
  --> ⊢ ε ^ 2 * (3 / 2 * p ^ 2 - δ) ≤ ((√(1 - 2 * x))⁻¹ + (√(1 - 2 * -x))⁻¹) / 2 - 1
  · have : p ^ 2 - 3 * δ / 10 ≤ b ^ 2 := by nlinarith only [b0, b1, b2, p1, d0]
    have h2 : x ^ 2 = ε ^ 2 * b ^ 2 := by rw [← hx]; /-> ⊢ (ε * b) ^ 2 = ε ^ 2 * b ^ 2 -/ ring
    linarith [mul_le_mul_of_nonneg_left this (sq_nonneg ε), mul_le_mul_of_nonneg_left q d0.le, mul_pos ed e0]
  --> ⊢ ((√(1 - 2 * x))⁻¹ + (√(1 - 2 * -x))⁻¹) / 2 - 1 ≤ ε ^ 2 * (3 / 2 * (1 + δ) * p ^ 2)
  · linarith [mul_le_mul_of_nonneg_left q' d0.le, mul_nonneg d0.le (sq_nonneg x)]
def Prof (ε δ : ℝ) (P Q : ℝ → ℝ) : Prop := ∃ J K : ℝ → ℝ, (∀ u, HasDerivAt P (J u) u) ∧ (∀ u, HasDerivAt Q (K u) u) ∧ ∀ u, Lo ε δ (pb u) (J u) (K u)
theorem mvt {f f' : ℝ → ℝ} (h : ∀ u, HasDerivAt f (f' u) u) {a b : ℝ} (ab : a ≤ b) : ∃ u, a ≤ u ∧ u ≤ b ∧ f b - f a = f' u * (b - a) := by
  rcases ab.eq_or_lt with rfl | l
  · exact ⟨a, by simp⟩
  obtain ⟨u, hu, e⟩ := exists_hasDerivAt_eq_slope f f' l (fun x _ => (h x).continuousAt.continuousWithinAt) fun x _ => h x
  exact ⟨u, hu.1.le, hu.2.le, by rw [e, div_mul_cancel₀ _ (sub_pos.2 l).ne']⟩
variable {ε δ : ℝ} {P Q : ℝ → ℝ}
theorem Prof.refl (h : Prof ε δ P Q) : Prof ε δ (fun u => -P (1 - u)) fun u => -Q (1 - u) := by
  obtain ⟨J, K, a, b, c⟩ := h
  --> J K : ℝ → ℝ;  a : ∀ (u : ℝ), HasDerivAt P (J u) u;  b : ∀ (u : ℝ), HasDerivAt Q (K u) u
  --> c : ∀ (u : ℝ), Lo ε δ (pb u) (J u) (K u)
  refine ⟨fun u => J (1 - u), fun u => K (1 - u), fun u => by simpa using ((a _).comp_const_sub 1 u).fun_neg, fun u => by simpa using ((b _).comp_const_sub 1 u).fun_neg, fun u => ?_⟩
  --> u : ℝ  ⊢ Lo ε δ (pb u) ((fun u => J (1 - u)) u) ((fun u => K (1 - u)) u)
  rw [show pb u = pb (1 - u) by unfold pb; congr 1; ring]; /-> ⊢ Lo ε δ (pb (1 - u)) ((fun u => J (1 - u)) u) ((fun u => K (1 - u)) u) -/ exact c _
theorem Prof.av (h : Prof ε δ P Q) {a b : ℝ} (ab : a < b) : ∃ A B, Av A B ∧ P b - P a = (b - a) * A ∧ Q b - Q a = (b - a) * B := by
  obtain ⟨J, K, p, q, c⟩ := h
  --> J K : ℝ → ℝ;  p : ∀ (u : ℝ), HasDerivAt P (J u) u;  q : ∀ (u : ℝ), HasDerivAt Q (K u) u
  --> c : ∀ (u : ℝ), Lo ε δ (pb u) (J u) (K u)
  obtain ⟨u, -, -, e⟩ := mvt p ab.le; obtain ⟨v, -, -, f⟩ := mvt q ab.le
  --> u : ℝ;  e : P b - P a = J u * (b - a);  v : ℝ;  f : Q b - Q a = K v * (b - a)
  refine ⟨J u, K v, ⟨(c u).av.a, (c v).av.b, ?_⟩, by linarith, by linarith⟩
  --> ⊢ 1 / J u ^ 2 + 1 / K v ^ 2 ≤ 2
  obtain ⟨w, -, -, g⟩ := mvt (fun x => ((p x).div_const (J u ^ 3)).fun_add ((q x).div_const (K v ^ 3))) ab.le
  --> w : ℝ
  --> g : P b / J u ^ 3 + Q b / K v ^ 3 - (P a / J u ^ 3 + Q a / K v ^ 3) = (J w / J u ^ 3 + K w / K v ^ 3) * (b - a)
  have t {A J : ℝ} (hA : 0 < A) (hJ : 0 < J) : 1 / A ^ 2 ≤ 1 / J ^ 2 + 2 * (J / A ^ 3 - A / A ^ 3) := by
    field_simp; /-> ⊢ A * J ^ 2 ≤ A ^ 3 + J ^ 2 * 2 * (J - A) -/ linarith [show 0 ≤ (J - A) ^ 2 * (2 * J + A) by positivity]
  have : J u / J u ^ 3 + K v / K v ^ 3 = J w / J u ^ 3 + K w / K v ^ 3 := mul_right_cancel₀ (sub_pos.2 ab).ne' (by linear_combination g - e / J u ^ 3 - f / K v ^ 3)
  linarith [t (c u).av.pos.1 (c w).av.pos.1, t (c v).av.pos.2 (c w).av.pos.2, (c w).av.h]
theorem Prof.out (h : Prof ε δ P Q) {a b : ℝ} (ab : a ≤ b) (o : b ≤ 0 ∨ 1 ≤ a) : P b - P a = b - a ∧ Q b - Q a = b - a := by
  obtain ⟨J, K, p, q, c⟩ := h
  --> J K : ℝ → ℝ;  p : ∀ (u : ℝ), HasDerivAt P (J u) u;  q : ∀ (u : ℝ), HasDerivAt Q (K u) u
  --> c : ∀ (u : ℝ), Lo ε δ (pb u) (J u) (K u)
  have z (u) (x : a ≤ u) (y : u ≤ b) := (c u).z (max_eq_left (by rcases o with o | o <;> nlinarith))
  --> z : ∀ (u : ℝ), a ≤ u → u ≤ b → J u = 1 ∧ K u = 1
  obtain ⟨u, u1, u2, e⟩ := mvt p ab; obtain ⟨v, v1, v2, f⟩ := mvt q ab
  --> u : ℝ;  u1 : a ≤ u;  u2 : u ≤ b;  e : P b - P a = J u * (b - a);  v : ℝ;  v1 : a ≤ v;  v2 : v ≤ b
  --> f : Q b - Q a = K v * (b - a)
  simp [e, f, z u u1 u2, z v v1 v2]
def P1 (v : ℝ) := 3 * v ^ 2 - 2 * v ^ 3
def P2 (v : ℝ) := 12 * v ^ 3 - 18 * v ^ 4 + 36 / 5 * v ^ 5
theorem Prof.ins (h : Prof ε δ P Q) {v : ℝ} (v0 : 0 ≤ v) (v1 : v ≤ 1) : ∃ M S, P v - P 0 = v + S + M ∧ Q v - Q 0 = v + S - M ∧
    ε * (P1 v - δ * v) ≤ M ∧ M ≤ ε * (P1 v + δ * v) ∧ ε ^ 2 * (3 / 2 * P2 v - δ * v) ≤ S ∧ S ≤ ε ^ 2 * (3 / 2 * (1 + δ) * P2 v) := by
  obtain ⟨J, K, p, q, c⟩ := h
  --> J K : ℝ → ℝ;  p : ∀ (u : ℝ), HasDerivAt P (J u) u;  q : ∀ (u : ℝ), HasDerivAt Q (K u) u
  --> c : ∀ (u : ℝ), Lo ε δ (pb u) (J u) (K u)
  have d1 (u) : HasDerivAt P1 (6 * u * (1 - u)) u := (((hasDerivAt_pow 2 u).const_mul 3).fun_sub ((hasDerivAt_pow 3 u).const_mul 2)).congr_deriv (by norm_num; /-> u : ℝ  ⊢ 3 * (2 * u) - 2 * (3 * u ^ 2) = 6 * u * (1 - u) -/ ring)
  have d2 (u) : HasDerivAt P2 ((6 * u * (1 - u)) ^ 2) u := ((((hasDerivAt_pow 3 u).const_mul 12).fun_sub ((hasDerivAt_pow 4 u).const_mul 18)).fun_add ((hasDerivAt_pow 5 u).const_mul (36 / 5))).congr_deriv (by norm_num; /-> u : ℝ  ⊢ 12 * (3 * u ^ 2) - 18 * (4 * u ^ 3) + 36 / 5 * (5 * u ^ 4) = (6 * u * (1 - u)) ^ 2 -/ ring)
  have k (α β γ : ℝ) : ∃ p J K, Lo ε δ p J K ∧ P v - P 0 + α * (Q v - Q 0) - β * P1 v - γ * P2 v = (J + α * K - β * p - γ * p ^ 2) * v := by
    obtain ⟨u, a, b, e⟩ := mvt (fun u => (((p u).fun_add ((q u).const_mul α)).fun_sub ((d1 u).const_mul β)).fun_sub ((d2 u).const_mul γ)) v0
    --> u : ℝ;  a : 0 ≤ u;  b : u ≤ v
    --> e : P v + α * Q v - β * P1 v - γ * P2 v - (P 0 + α * Q 0 - β * P1 0 - γ * P2 0) = (J u + α * K u - β * (6 * u * (1 - u)) - γ * (6 * u * (1 - u)) ^ 2) * (v - 0)
    refine ⟨_, _, _, c u, ?_⟩
    --> ⊢ P v - P 0 + α * (Q v - Q 0) - β * P1 v - γ * P2 v = (J u + α * K u - β * pb u - γ * pb u ^ 2) * v
    rw [pb, max_eq_right (by nlinarith)]; unfold P1 P2 at *; linarith
  refine ⟨(P v - P 0 - (Q v - Q 0)) / 2, (P v - P 0 + (Q v - Q 0)) / 2 - v, by ring, by ring, ?_, ?_, ?_, ?_⟩
  --> ⊢ ε * (P1 v - δ * v) ≤ (P v - P 0 - (Q v - Q 0)) / 2
  · obtain ⟨_, _, _, l, e⟩ := k (-1) (2 * ε) 0; /-> l : Lo ε δ w✝² w✝¹ w✝;  e : P v - P 0 + -1 * (Q v - Q 0) - 2 * ε * P1 v - 0 * P2 v = (w✝¹ + -1 * w✝ - 2 * ε * w✝² - 0 * w✝² ^ 2) * v -/ linarith [mul_le_mul_of_nonneg_left l.m1 v0]
  --> ⊢ (P v - P 0 - (Q v - Q 0)) / 2 ≤ ε * (P1 v + δ * v)
  · obtain ⟨_, _, _, l, e⟩ := k (-1) (2 * ε) 0; linarith [mul_le_mul_of_nonneg_left l.m2 v0]
  --> ⊢ ε ^ 2 * (3 / 2 * P2 v - δ * v) ≤ (P v - P 0 + (Q v - Q 0)) / 2 - v
  · obtain ⟨_, _, _, l, e⟩ := k 1 0 (3 * ε ^ 2); /-> l : Lo ε δ w✝² w✝¹ w✝;  e : P v - P 0 + 1 * (Q v - Q 0) - 0 * P1 v - 3 * ε ^ 2 * P2 v = (w✝¹ + 1 * w✝ - 0 * w✝² - 3 * ε ^ 2 * w✝² ^ 2) * v -/ linarith [mul_le_mul_of_nonneg_left l.s1 v0]
  --> ⊢ (P v - P 0 + (Q v - Q 0)) / 2 - v ≤ ε ^ 2 * (3 / 2 * (1 + δ) * P2 v)
  · obtain ⟨_, _, _, l, e⟩ := k 1 0 (3 * ε ^ 2 * (1 + δ)); /-> l : Lo ε δ w✝² w✝¹ w✝;  e : P v - P 0 + 1 * (Q v - Q 0) - 0 * P1 v - 3 * ε ^ 2 * (1 + δ) * P2 v = (w✝¹ + 1 * w✝ - 0 * w✝² - 3 * ε ^ 2 * (1 + δ) * w✝² ^ 2) * v -/ linarith [mul_le_mul_of_nonneg_left l.s2 v0]
def Cst (d C : ℝ) : Prop := 0 ≤ d ∧ 0 ≤ C ∧ ∀ v, 0 ≤ v → v ≤ 1 → 3.01 * P2 v ≤ 3 * C * (v + d) ^ 2 ∧ 3.01 * P2 v * (v + d) - 1.8 * (P1 v ^ 2 - v * P1 v / 500) ≤ C * (v + d) ^ 3
theorem cst0 : Cst 0 3.71 := ⟨by norm_num, by norm_num, fun v a b => by unfold P1 P2; /-> ⊢ 3.01 * (12 * v ^ 3 - 18 * v ^ 4 + 36 / 5 * v ^ 5) ≤ 3 * 3.71 * (v + 0) ^ 2 ∧ 3.01 * (12 * v ^ 3 - 18 * v ^ 4 + 36 / 5 * v ^ 5) * (v + 0) - 1.8 * ((3 * v ^ 2 - 2 * v ^ 3) ^ 2 - v * (3 * v ^ 2 - 2 * v ^ 3) / 500) ≤ 3.71 * (v + 0) ^ 3 -/ constructor <;> bern_at v (425 / 1000) a b⟩
theorem cst1 : Cst 0.309 2 := ⟨by norm_num, by norm_num, fun v a b => by unfold P1 P2; /-> ⊢ 3.01 * (12 * v ^ 3 - 18 * v ^ 4 + 36 / 5 * v ^ 5) ≤ 3 * 2 * (v + 0.309) ^ 2 ∧ 3.01 * (12 * v ^ 3 - 18 * v ^ 4 + 36 / 5 * v ^ 5) * (v + 0.309) - 1.8 * ((3 * v ^ 2 - 2 * v ^ 3) ^ 2 - v * (3 * v ^ 2 - 2 * v ^ 3) / 500) ≤ 2 * (v + 0.309) ^ 3 -/ constructor <;> bern_at v (585 / 1000) a b⟩
theorem cst2 : Cst 0.468 1.56 := ⟨by norm_num, by norm_num, fun v a b => by unfold P1 P2; /-> ⊢ 3.01 * (12 * v ^ 3 - 18 * v ^ 4 + 36 / 5 * v ^ 5) ≤ 3 * 1.56 * (v + 0.468) ^ 2 ∧ 3.01 * (12 * v ^ 3 - 18 * v ^ 4 + 36 / 5 * v ^ 5) * (v + 0.468) - 1.8 * ((3 * v ^ 2 - 2 * v ^ 3) ^ 2 - v * (3 * v ^ 2 - 2 * v ^ 3) / 500) ≤ 1.56 * (v + 0.468) ^ 3 -/ constructor <;> bern_at v (63 / 100) a b⟩
theorem Prof.left (h : Prof ε δ P Q) (e0 : 0 < ε) (d1 : δ ≤ 1 / 1000) {d C t c n : ℝ} (H : Cst d C) (ht : 0 < t) (hc : 0 ≤ c) (hn : n ≤ -d) (u : ℝ) :
    2 * iv c (t * (u - n)) - iv c (t * (P u - P n)) - iv c (t * (Q u - Q n)) ≤ C * (ε ^ 2 / t) := by
  obtain ⟨d0, C0, H⟩ := H
  --> d0 : 0 ≤ d;  C0 : 0 ≤ C
  --> H : ∀ (v : ℝ), 0 ≤ v → v ≤ 1 → 3.01 * P2 v ≤ 3 * C * (v + d) ^ 2 ∧ 3.01 * P2 v * (v + d) - 1.8 * (P1 v ^ 2 - v * P1 v / 500) ≤ C * (v + d) ^ 3
  obtain ⟨n1, n2⟩ := h.out (a := n) (b := 0) (by linarith) (by simp)
  --> n1 : P 0 - P n = 0 - n;  n2 : Q 0 - Q n = 0 - n
  rcases le_or_gt u 0 with u0 | u0
  --> u0 : u ≤ 0
  · obtain ⟨a, b⟩ := h.out u0 (by simp)
    --> a : P 0 - P u = 0 - u;  b : Q 0 - Q u = 0 - u
    rw [show P u - P n = u - n by linarith, show Q u - Q n = u - n by linarith]; /-> ⊢ 2 * iv c (t * (u - n)) - iv c (t * (u - n)) - iv c (t * (u - n)) ≤ C * (ε ^ 2 / t) -/ linarith [show 0 ≤ C * (ε ^ 2 / t) by positivity]
  --> u0 : 0 < u
  obtain ⟨v, v0, v1, vu, o1, o2⟩ : ∃ v, 0 ≤ v ∧ v ≤ 1 ∧ v ≤ u ∧ P u - P v = u - v ∧ Q u - Q v = u - v := by
    rcases le_total u 1 with l | l
    --> l : u ≤ 1
    · exact ⟨u, u0.le, l, by simp⟩
    --> l : 1 ≤ u
    · exact ⟨1, zero_le_one, le_rfl, l, h.out l (by simp)⟩
  obtain ⟨M, S, i1, i2, m1, -, -, s2⟩ := h.ins v0 v1
  --> M S : ℝ;  i1 : P v - P 0 = v + S + M;  i2 : Q v - Q 0 = v + S - M;  m1 : ε * (P1 v - δ * v) ≤ M
  --> s2 : S ≤ ε ^ 2 * (3 / 2 * (1 + δ) * P2 v)
  obtain ⟨A, B, av, eA, eB⟩ := h.av (a := n) (b := u) (by linarith)
  --> A B : ℝ;  av : Av A B;  eA : P u - P n = (u - n) * A;  eB : Q u - Q n = (u - n) * B
  obtain ⟨H1, H2⟩ := H v v0 v1
  --> H1 : 3.01 * P2 v ≤ 3 * C * (v + d) ^ 2
  --> H2 : 3.01 * P2 v * (v + d) - 1.8 * (P1 v ^ 2 - v * P1 v / 500) ≤ C * (v + d) ^ 3
  generalize hD : u - n = D at *
  --> D : ℝ;  hD : u - n = D;  eA : P u - P n = D * A;  eB : Q u - Q n = D * B
  --> ⊢ 2 * iv c (t * D) - iv c (t * (P u - P n)) - iv c (t * (Q u - Q n)) ≤ C * (ε ^ 2 / t)
  have D0 : 0 < D := by linarith
  obtain rfl : A = 1 + S / D + M / D := by field_simp; /-> ⊢ A * D = D + S + M -/ linarith
  obtain rfl : B = 1 + S / D - M / D := by field_simp; /-> ⊢ B * D = D + S - M -/ linarith
  rw [eA, eB, ← mul_assoc, ← mul_assoc]
  --> ⊢ 2 * iv c (t * D) - iv c (t * D * (1 + S / D + M / D)) - iv c (t * D * (1 + S / D - M / D)) ≤ C * (ε ^ 2 / t)
  refine (ne_le hc (by positivity) av).trans ?_
  --> ⊢ (2.001 * (S / D) - 1.8 * (M / D) ^ 2) / (t * D) ≤ C * (ε ^ 2 / t)
  have p1 : 0 ≤ P1 v := by unfold P1; /-> ⊢ 0 ≤ 3 * v ^ 2 - 2 * v ^ 3 -/ bern v0 v1
  have p2 : 0 ≤ P2 v := by unfold P2; /-> ⊢ 0 ≤ 12 * v ^ 3 - 18 * v ^ 4 + 36 / 5 * v ^ 5 -/ bern v0 v1
  have m2 : ε * (P1 v - v / 1000) ≤ M := by linarith [mul_le_mul_of_nonneg_left d1 (mul_nonneg e0.le v0)]
  have m3 : ε ^ 2 * (P1 v ^ 2 - v * P1 v / 500) ≤ M ^ 2 := by linarith [sq_nonneg (M - ε * P1 v), mul_le_mul_of_nonneg_left m2 (mul_nonneg e0.le p1)]
  have s3 : 2.001 * S ≤ ε ^ 2 * (3.01 * P2 v) := by linarith [mul_le_mul_of_nonneg_left d1 (mul_nonneg (sq_nonneg ε) p2), mul_nonneg (sq_nonneg ε) p2]
  have H3 : 3.01 * P2 v * D - 1.8 * (P1 v ^ 2 - v * P1 v / 500) ≤ C * D ^ 3 := by
    linarith [mul_le_mul_of_nonneg_left H1 (show 0 ≤ D - (v + d) by linarith), show 0 ≤ C * (D - (v + d)) ^ 2 * (D + 2 * (v + d)) by positivity]
  have : 2.001 * S * D - 1.8 * M ^ 2 ≤ ε ^ 2 * (C * D ^ 3) := by linarith [mul_le_mul_of_nonneg_left H3 (sq_nonneg ε), mul_le_mul_of_nonneg_left s3 D0.le]
  field_simp; /-> ⊢ 2.001 * S * D - 1.8 * M ^ 2 ≤ D ^ 3 * C * ε ^ 2 -/ linarith
theorem iv_sw (c t a b) : iv c (t * (a - b)) = iv c (t * (b - a)) := by rw [← iv_neg]; congr 1; /-> ⊢ -(t * (a - b)) = t * (b - a) -/ ring
theorem Prof.right (h : Prof ε δ P Q) (e0 : 0 < ε) (d1 : δ ≤ 1 / 1000) {d C t c n : ℝ} (H : Cst d C) (ht : 0 < t) (hc : 0 ≤ c) (hn : 1 + d ≤ n) (u : ℝ) :
    2 * iv c (t * (u - n)) - iv c (t * (P u - P n)) - iv c (t * (Q u - Q n)) ≤ C * (ε ^ 2 / t) := by
  have := h.refl.left e0 d1 H ht hc (n := 1 - n) (by linarith) (1 - u)
  --> this : 2 * iv c (t * (1 - u - (1 - n))) - iv c (t * (-P (1 - (1 - u)) - -P (1 - (1 - n)))) - iv c (t * (-Q (1 - (1 - u)) - -Q (1 - (1 - n)))) ≤ C * (ε ^ 2 / t)
  simp only [sub_sub_cancel, sub_sub_sub_cancel_left, neg_sub_neg] at this
  --> this : 2 * iv c (t * (n - u)) - iv c (t * (P n - P u)) - iv c (t * (Q n - Q u)) ≤ C * (ε ^ 2 / t)
  rwa [iv_sw c t u, iv_sw c t (P u), iv_sw c t (Q u)]
theorem Prof.ee (h : Prof ε δ P Q) {t c : ℝ} (ht : 0 < t) (hc : 0 ≤ c) (u n : ℝ) : iv c (t * (P u - P n)) + iv c (t * (Q u - Q n)) ≤ 2 * iv c (t * (u - n)) := by
  wlog l : n ≤ u
  --> this : ∀ {ε δ : ℝ} {P Q : ℝ → ℝ}, Prof ε δ P Q → ∀ {t c : ℝ}, 0 < t → 0 ≤ c → ∀ (u n : ℝ), n ≤ u → iv c (t * (P u - P n)) + iv c (t * (Q u - Q n)) ≤ 2 * iv c (t * (u - n))
  --> l : ¬n ≤ u
  · rw [iv_sw c t u, iv_sw c t (P u), iv_sw c t (Q u)]; /-> ⊢ iv c (t * (P n - P u)) + iv c (t * (Q n - Q u)) ≤ 2 * iv c (t * (n - u)) -/ exact this h ht hc n u (by linarith)
  --> l : n ≤ u
  rcases l.eq_or_lt with rfl | l
  --> l : n ≤ n  ⊢ iv c (t * (P n - P n)) + iv c (t * (Q n - Q n)) ≤ 2 * iv c (t * (n - n))
  · simp [two_mul]
  --> l : n < u
  obtain ⟨A, B, av, a, b⟩ := h.av l
  --> A B : ℝ;  av : Av A B;  a : P u - P n = (u - n) * A;  b : Q u - Q n = (u - n) * B
  rw [a, b, ← mul_assoc, ← mul_assoc]; /-> ⊢ iv c (t * (u - n) * A) + iv c (t * (u - n) * B) ≤ 2 * iv c (t * (u - n)) -/ exact ee_le hc (mul_pos ht (sub_pos.2 l)) av
theorem anti {f : ℝ → ℝ} (h : Continuous f) : ∃ F : ℝ → ℝ, F 0 = 0 ∧ ∀ u, HasDerivAt F (f u) u :=
  ⟨fun u => ∫ x in 0..u, f x, by simp, fun u => (h.integral_hasStrictDerivAt 0 u).hasDerivAt⟩
theorem bump {η : ℝ} (h : 0 < η) : ∃ b b' : ℝ → ℝ, ContDiff ℝ (⊤ : ℕ∞) b ∧ ∀ u, HasDerivAt b (b' u) u ∧ b' u ^ 2 ≤ 36 ∧ 0 ≤ b u ∧ b u ≤ pb u ∧ pb u - η ≤ b u := by
  have s : ContDiff ℝ (⊤ : ℕ∞) fun p => smoothTransition (p / η) := smoothTransition.contDiff.comp (contDiff_id.div_const η)
  obtain ⟨H, z, d⟩ := anti s.continuous
  --> H : ℝ → ℝ;  z : H 0 = 0;  d : ∀ (u : ℝ), HasDerivAt H (u / η).smoothTransition u
  have sH : ContDiff ℝ (⊤ : ℕ∞) H := contDiff_infty_iff_deriv.2 ⟨fun x => (d x).differentiableAt, by rwa [funext fun x => (d x).deriv]⟩
  have o {p : ℝ} (l : p ≤ 0) : smoothTransition (p / η) = 0 := smoothTransition.zero_of_nonpos (div_nonpos_of_nonpos_of_nonneg l h.le)
  have k {p : ℝ} (l : 0 ≤ p) : 0 ≤ H p ∧ H p ≤ p := by
    obtain ⟨u, -, -, e⟩ := mvt d l
    --> u : ℝ;  e : H p - H 0 = (u / η).smoothTransition * (p - 0)
    constructor <;> nlinarith [smoothTransition.nonneg (u / η), smoothTransition.le_one (u / η)]
  refine ⟨fun u => H (6 * u * (1 - u)), fun u => smoothTransition (6 * u * (1 - u) / η) * (6 - 12 * u), by fun_prop, fun u => ⟨?_, ?_⟩⟩
  --> u : ℝ
  --> ⊢ HasDerivAt (fun u => H (6 * u * (1 - u))) ((fun u => (6 * u * (1 - u) / η).smoothTransition * (6 - 12 * u)) u) u
  · exact (d _).comp u ((((hasDerivAt_id' u).const_mul 6).fun_mul ((hasDerivAt_id' u).const_sub 1)).congr_deriv (by ring))
  --> u : ℝ
  --> ⊢ (fun u => (6 * u * (1 - u) / η).smoothTransition * (6 - 12 * u)) u ^ 2 ≤ 36 ∧ 0 ≤ (fun u => H (6 * u * (1 - u))) u ∧ (fun u => H (6 * u * (1 - u))) u ≤ pb u ∧ pb u - η ≤ (fun u => H (6 * u * (1 - u))) u
  simp only [pb, mul_pow, show (6 - 12 * u) ^ 2 = 36 - 24 * (6 * u * (1 - u)) by ring]
  --> ⊢ … ^ 2 * (36 - 24 * (6 * u * (1 - u))) ≤ 36 ∧ 0 ≤ H (6 * u * (1 - u)) ∧ H (6 * u * (1 - u)) ≤ max 0 (6 * u * (1 - u)) ∧ max 0 (6 * u * (1 - u)) - η ≤ H (6 * u * (1 - u))
  generalize 6 * u * (1 - u) = p
  --> p : ℝ
  --> ⊢ (p / η).smoothTransition ^ 2 * (36 - 24 * p) ≤ 36 ∧ 0 ≤ H p ∧ H p ≤ max 0 p ∧ max 0 p - η ≤ H p
  rcases le_total p 0 with l | l
  --> l : p ≤ 0
  · obtain ⟨v, -, a, e⟩ := mvt d l
    --> v : ℝ;  a : v ≤ 0;  e : H 0 - H p = (v / η).smoothTransition * (0 - p)
    simp [z, o a] at e; /-> e : H p = 0 -/ simp [o l, e, l, h.le]
  --> l : 0 ≤ p
  rw [max_eq_right l]
  --> ⊢ (p / η).smoothTransition ^ 2 * (36 - 24 * p) ≤ 36 ∧ 0 ≤ H p ∧ H p ≤ p ∧ p - η ≤ H p
  refine ⟨by nlinarith [pow_le_one₀ (smoothTransition.nonneg (p / η)) (smoothTransition.le_one _) (n := 2), mul_nonneg l (sq_nonneg (smoothTransition (p / η)))], (k l).1, (k l).2, ?_⟩
  --> ⊢ p - η ≤ H p
  rcases le_total p η with m | m
  --> m : p ≤ η
  · linarith [k l]
  --> m : η ≤ p
  obtain ⟨v, a, -, e⟩ := mvt d m
  --> v : ℝ;  a : η ≤ v;  e : H p - H η = (v / η).smoothTransition * (p - η)
  rw [smoothTransition.one_of_one_le ((one_le_div h).2 a)] at e; /-> e : H p - H η = 1 * (p - η) -/ linarith [k h.le]
end W
end
end

-- Module Warp
section
noncomputable section
namespace W
open QM Real
open Finset
structure Str (σ Φ : ℝ → ℝ) : Prop where
  sm : ContDiff ℝ (⊤ : ℕ∞) σ
  lo : ∀ z, 0 < σ z
  hi : ∀ z, σ z ≤ 4
  der : ∀ z, HasDerivAt Φ (√(σ z))⁻¹ z
def zmap (Φ : ℝ → ℝ) (x : Space) : Space := x + (Φ (x 2) - x 2) • QM.unit 2
theorem zmap_apply (Φ x k) : zmap Φ x k = if k = 2 then Φ (x 2) else x k := by
  by_cases h : k = 2 <;> simp [zmap, QM.unit, h]
def cmap (Φ : ℝ → ℝ) (x : Config 9) : Config 9 := fun i => zmap Φ (x i)
theorem cmap_inv {Φ Θ : ℝ → ℝ} (h : ∀ z, Θ (Φ z) = z) (x) : cmap Θ (cmap Φ x) = x := by
  ext i k; /-> i : Fin 9;  k : Fin 3  ⊢ (cmap Θ (cmap Φ x) i).ofLp k = (x i).ofLp k -/ by_cases e : k = 2 <;> simp [cmap, zmap_apply, e, h]
theorem cmap_sm {Φ : ℝ → ℝ} (h : ContDiff ℝ (⊤ : ℕ∞) Φ) : ContDiff ℝ (⊤ : ℕ∞) (cmap Φ) := by
  unfold cmap zmap; /-> ⊢ ContDiff ℝ ↑⊤ fun x i => x i + (Φ ((x i).ofLp 2) - (x i).ofLp 2) • unit 2 -/ fun_prop
def dz (c : ℝ) : Space →L[ℝ] Space := .id ℝ _ + ((c - 1) • EuclideanSpace.proj (𝕜 := ℝ) (2 : Fin 3)).smulRight (QM.unit 2)
theorem dz_det (c) : (dz c).det = c := by
  rw [ContinuousLinearMap.det, ← LinearMap.det_toMatrix (EuclideanSpace.basisFun (Fin 3) ℝ).toBasis, Matrix.det_fin_three]
  simp [LinearMap.toMatrix_apply, dz, QM.unit]
def dc (c : Fin 9 → ℝ) : Config 9 →L[ℝ] Config 9 := .pi fun i => dz (c i) ∘L .proj i
theorem dc_det (c) : (dc c).det = ∏ i, c i := by
  rw [dc, ContinuousLinearMap.det_pi]; /-> ⊢ ∏ i, (dz (c i)).det = ∏ i, c i -/ simp only [dz_det]
theorem dc_unit (c i k) : dc c (unitOf i k) = (if k = 2 then c i else 1) • unitOf i k := by
  ext j l; by_cases h : j = i
  --> j : Fin 9;  l : Fin 3;  h : j = i
  --> ⊢ ((dc c) (unitOf i k) j).ofLp l = (((if k = 2 then c i else 1) • unitOf i k) j).ofLp l
  · subst h; /-> ⊢ ((dc c) (unitOf j k) j).ofLp l = (((if k = 2 then c j else 1) • unitOf j k) j).ofLp l -/ fin_cases k <;> fin_cases l <;> simp [dc, dz, unitOf, QM.unit]
  --> j : Fin 9;  l : Fin 3;  h : ¬j = i
  --> ⊢ ((dc c) (unitOf i k) j).ofLp l = (((if k = 2 then c i else 1) • unitOf i k) j).ofLp l
  · split_ifs <;> simp [dc, dz, unitOf, h]
theorem cmap_der {Φ J : ℝ → ℝ} (h : ∀ z, HasDerivAt Φ (J z) z) (x) : HasFDerivAt (cmap Φ) (dc fun i => J (x i 2)) x := by
  have (y : Space) : HasFDerivAt (zmap Φ) (dz (J (y 2))) y :=
    (hasFDerivAt_id y).add ((((h (y 2)).sub (hasDerivAt_id _)).comp_hasFDerivAt y (EuclideanSpace.proj (𝕜 := ℝ) (2 : Fin 3)).hasFDerivAt).smul_const _)
  exact hasFDerivAt_pi.2 fun i => (this (x i)).comp x (hasFDerivAt_apply i x)
variable {σ Φ : ℝ → ℝ}
theorem Str.mono (h : Str σ Φ) : StrictMono Φ := strictMono_of_hasDerivAt_pos h.der fun z => by have := h.lo z; /-> this : 0 < σ z  ⊢ 0 < (√(σ z))⁻¹ -/ positivity
theorem Str.smΦ (h : Str σ Φ) : ContDiff ℝ (⊤ : ℕ∞) Φ := by
  refine contDiff_infty_iff_deriv.2 ⟨fun z => (h.der z).differentiableAt, ?_⟩
  --> ⊢ ContDiff ℝ (↑⊤) (deriv Φ)
  rw [funext fun z => (h.der z).deriv]
  --> ⊢ ContDiff ℝ ↑⊤ fun z => (√(σ z))⁻¹
  exact (h.sm.sqrt fun z => (h.lo z).ne').inv fun z => (sqrt_pos.2 (h.lo z)).ne'
theorem Str.inv (h : Str σ Φ) : ∃ Θ : ℝ → ℝ, ContDiff ℝ (⊤ : ℕ∞) Θ ∧ (∀ z, Θ (Φ z) = z) ∧ ∀ z, Φ (Θ z) = z := by
  have m := mul_sub_le_image_sub_of_le_deriv (fun z => (h.der z).differentiableAt) (C := 2⁻¹) fun z => by
    --> z : ℝ  ⊢ 2⁻¹ ≤ deriv Φ z
    rw [(h.der z).deriv]; /-> ⊢ 2⁻¹ ≤ (√(σ z))⁻¹ -/ exact inv_anti₀ (sqrt_pos.2 (h.lo z)) (sqrt_le_iff.2 ⟨by norm_num, by linarith [h.hi z]⟩)
  --> m : ∀ ⦃x y : ℝ⦄, x ≤ y → 2⁻¹ * (y - x) ≤ Φ y - Φ x
  have s : Function.Surjective Φ := fun y => mem_range_of_exists_le_of_exists_ge h.smΦ.continuous
    ⟨min 0 (2 * (y - Φ 0)), by linarith [m (min_le_left 0 (2 * (y - Φ 0))), min_le_right 0 (2 * (y - Φ 0))]⟩
    ⟨max 0 (2 * (y - Φ 0)), by linarith [m (le_max_left 0 (2 * (y - Φ 0))), le_max_right 0 (2 * (y - Φ 0))]⟩
  let e := (h.mono.orderIsoOfSurjective Φ s).toHomeomorph
  exact ⟨e.symm, e.contDiff_symm_deriv (fun z => by have := h.lo z; positivity) h.der h.smΦ, e.symm_apply_apply, e.apply_symm_apply⟩
def dens (σ : ℝ → ℝ) (ψ : Config 9 → ℝ) (x : Config 9) (i : Fin 9) : ℝ :=
  (pd (unitOf i 0) ψ x ^ 2 + pd (unitOf i 1) ψ x ^ 2 + σ (x i 2) * (pd (unitOf i 2) ψ x + deriv σ (x i 2) / σ (x i 2) / 4 * ψ x) ^ 2) / 2
theorem int_en {nuc} {ψ : Config 9 → ℝ} (h : Test ψ) : Integrable fun x => kinetic (molecule 9 5 nuc).mass ψ x + (molecule 9 5 nuc).potential x * ψ x ^ 2 := by
  have := (regular_molecule 9 5 nuc).weight
  --> this : Weight (molecule 9 5 nuc).potential
  simp only [kinetic_eq, gradSqOf]; /-> ⊢ Integrable (fun x => ∑ i, (∑ k, pd (unitOf i k) ψ x ^ 2) / (2 * (molecule 9 5 nuc).mass i) + …) volume -/ fun_prop
theorem Str.push (h : Str σ Φ) (nuc) {ψ : Config 9 → ℝ} (hψ : Test ψ) (hP : Pauli 5 ψ) (h1 : ∫ x, ψ x ^ 2 = 1) :
    Integrable (fun x => ∑ i, dens σ ψ x i + (molecule 9 5 nuc).potential (cmap Φ x) * ψ x ^ 2) ∧
    (molecule 9 5 nuc).groundEnergy ≤ ∫ x, ∑ i, dens σ ψ x i + (molecule 9 5 nuc).potential (cmap Φ x) * ψ x ^ 2 := by
  obtain ⟨Θ, sΘ, l, r⟩ := h.inv
  --> Θ : ℝ → ℝ;  sΘ : ContDiff ℝ (↑⊤) Θ;  l : ∀ (z : ℝ), Θ (Φ z) = z;  r : ∀ (z : ℝ), Φ (Θ z) = z
  let L : Config 9 → ℝ := fun x => ∑ i, log (σ (x i 2)) / 4
  have sl : ContDiff ℝ (⊤ : ℕ∞) fun z => log (σ z) / 4 := (h.sm.log fun z => (h.lo z).ne').div_const 4
  have sL : ContDiff ℝ (⊤ : ℕ∞) L := ContDiff.sum fun i _ => sl.comp (f := fun x : Config 9 => x i 2) (by fun_prop)
  let φ := fun x => exp (L x) * ψ x
  have sφ : ContDiff ℝ (⊤ : ℕ∞) φ := sL.exp.mul hψ.smooth
  let e : Config 9 ≃ₜ Config 9 := ⟨⟨cmap Θ, cmap Φ, cmap_inv r, cmap_inv l⟩, (cmap_sm sΘ).continuous, (cmap_sm h.smΦ).continuous⟩
  let χ := φ ∘ cmap Θ
  have tχ : Test χ := ⟨sφ.comp (cmap_sm sΘ), (hψ.compact.mul_left (f := fun x => exp (L x))).comp_homeomorph e⟩
  have ev (x) : χ (cmap Φ x) = exp (L x) * ψ x := congrArg φ (cmap_inv l x)
  have J (x : Config 9) : |(dc fun i => (√(σ (x i 2)))⁻¹).det| = (exp (L x) ^ 2)⁻¹ := by
    rw [dc_det, abs_of_nonneg (by positivity), prod_inv_distrib, exp_sum, ← prod_pow]
    --> ⊢ (∏ x_1, √(σ ((x x_1).ofLp 2)))⁻¹ = (∏ x_1, rexp (log (σ ((x x_1).ofLp 2)) / 4) ^ 2)⁻¹
    congr! 2; rw [sqrt_eq_rpow, rpow_def_of_pos (h.lo _), sq, ← exp_add]; congr 1; /-> x✝ : Fin 9;  a✝ : x✝ ∈ univ  ⊢ log (σ ((x x✝).ofLp 2)) * (1 / 2) = log (σ ((x x✝).ofLp 2)) / 4 + log (σ ((x x✝).ofLp 2)) / 4 -/ ring
  have im : cmap Φ '' Set.univ = Set.univ := Set.image_univ_of_surjective e.symm.surjective
  have cv (f : Config 9 → ℝ) := integral_image_eq_integral_abs_det_fderiv_smul volume MeasurableSet.univ (fun x _ => (cmap_der h.der x).hasFDerivWithinAt) e.symm.injective.injOn f
  --> cv : ∀ (f : Config 9 → ℝ), ∫ (x : Config 9) in cmap Φ '' Set.univ, f x = ∫ (x : Config 9) in Set.univ, |(dc fun i => (√(σ ((x i).ofLp 2)))⁻¹).det| • f (cmap Φ x)
  have ci (f : Config 9 → ℝ) := integrableOn_image_iff_integrableOn_abs_det_fderiv_smul volume MeasurableSet.univ (fun x _ => (cmap_der h.der x).hasFDerivWithinAt) e.symm.injective.injOn f
  --> ci : ∀ (f : Config 9 → ℝ), IntegrableOn f (cmap Φ '' Set.univ) volume ↔ IntegrableOn (fun x => |(dc fun i => (√(σ ((x i).ofLp 2)))⁻¹).det| • f (cmap Φ x)) Set.univ volume
  simp only [im, J, Measure.restrict_univ, integrableOn_univ, smul_eq_mul] at cv ci
  --> cv : ∀ (f : Config 9 → ℝ), ∫ (x : Config 9), f x = ∫ (x : Config 9), (rexp (L x) ^ 2)⁻¹ * f (cmap Φ x)
  --> ci : ∀ (f : Config 9 → ℝ), Integrable f volume ↔ Integrable (fun x => (rexp (L x) ^ 2)⁻¹ * f (cmap Φ x)) volume
  have d (x i k) : (if k = 2 then (√(σ (x i 2)))⁻¹ else 1) * pd (unitOf i k) χ (cmap Φ x) = exp (L x) * (pd (unitOf i k) ψ x + (if k = 2 then deriv σ (x i 2) / σ (x i 2) / 4 else 0) * ψ x) := by
    have a := (tχ.smooth.differentiable (by simp) _).hasFDerivAt.comp x (cmap_der h.der x)
    --> a : HasFDerivAt (χ ∘ cmap Φ) (fderiv ℝ χ (cmap Φ x) ∘SL dc fun i => (√(σ ((x i).ofLp 2)))⁻¹) x
    rw [show χ ∘ cmap Φ = φ from funext ev] at a
    --> a : HasFDerivAt φ (fderiv ℝ χ (cmap Φ x) ∘SL dc fun i => (√(σ ((x i).ofLp 2)))⁻¹) x
    have b := HasFDerivAt.fun_sum (u := univ) fun (j : Fin 9) _ => ((((h.sm.differentiable (by simp) (x j 2)).hasDerivAt).log (h.lo _).ne').div_const 4).comp_hasFDerivAt x
      (EuclideanSpace.proj (𝕜 := ℝ) (2 : Fin 3) ∘L ContinuousLinearMap.proj (R := ℝ) (φ := fun _ : Fin 9 => Space) j).hasFDerivAt
    --> b : HasFDerivAt (fun y => ∑ i, ((fun x => log (σ x) / 4) ∘ ⇑(EuclideanSpace.proj 2 ∘SL ContinuousLinearMap.proj i)) y) (∑ i, (deriv σ ((x i).ofLp 2) / σ ((x i).ofLp 2) / 4) • EuclideanSpace.proj 2 ∘SL ContinuousLinearMap.proj i) x
    have c := congrArg (· (unitOf i k)) (a.unique ((b.exp (f := L)).mul (hψ.smooth.differentiable (by simp) x).hasFDerivAt))
    --> c : (fderiv ℝ χ (cmap Φ x) ∘SL dc fun i => (√(σ ((x i).ofLp 2)))⁻¹) (unitOf i k) = (rexp (L x) • fderiv ℝ ψ x + ψ x • rexp (L x) • ∑ i, (deriv σ ((x i).ofLp 2) / σ ((x i).ofLp 2) / 4) • EuclideanSpace.proj 2 ∘SL ContinuousLinearMap.proj i) (unitOf i k)
    simp only [ContinuousLinearMap.comp_apply, dc_unit, map_smul, smul_eq_mul] at c
    --> c : (if k = 2 then (√(σ ((x i).ofLp 2)))⁻¹ else 1) * (fderiv ℝ χ (cmap Φ x)) (unitOf i k) = (rexp (L x) • fderiv ℝ ψ x + ψ x • rexp (L x) • ∑ x_1, (deriv σ ((x x_1).ofLp 2) / σ ((x x_1).ofLp 2) / 4) • EuclideanSpace.proj 2 ∘SL ContinuousLinearMap.proj x_1) (unitOf i k)
    refine c.trans ?_
    --> ⊢ (rexp (L x) • fderiv ℝ ψ x + ψ x • rexp (L x) • ∑ x_1, (deriv σ ((x x_1).ofLp 2) / σ ((x x_1).ofLp 2) / 4) • EuclideanSpace.proj 2 ∘SL ContinuousLinearMap.proj x_1) (unitOf i k) = …
    have u (j) : unitOf i k j 2 = if j = i then (if k = 2 then 1 else 0) else 0 := by
      by_cases e : j = i <;> simp [unitOf, QM.unit, e, eq_comm]
    by_cases e : k = 2 <;> simp [u, pd] <;> simp [e]; /-> e : k = 2  ⊢ rexp (L x) * (fderiv ℝ ψ x) (unitOf i 2) + ψ x * (rexp (L x) * (… / 4)) = rexp (L x) * ((fderiv ℝ ψ x) (unitOf i 2) + deriv σ ((x i).ofLp 2) / σ ((x i).ofLp 2) / 4 * ψ x) -/ ring
  have en (x) : (exp (L x) ^ 2)⁻¹ * (kinetic (molecule 9 5 nuc).mass χ (cmap Φ x) + (molecule 9 5 nuc).potential (cmap Φ x) * χ (cmap Φ x) ^ 2) = ∑ i, dens σ ψ x i + (molecule 9 5 nuc).potential (cmap Φ x) * ψ x ^ 2 := by
    rw [kinetic_eq, mul_add, mul_sum, ev]; congr 1
    --> ⊢ ∑ i, (rexp (L x) ^ 2)⁻¹ * (gradSqOf i χ (cmap Φ x) / (2 * (molecule 9 5 nuc).mass i)) = ∑ i, dens σ ψ x i
    · refine sum_congr rfl fun i _ => ?_
      --> i : Fin 9;  x✝ : i ∈ univ
      --> ⊢ (rexp (L x) ^ 2)⁻¹ * (gradSqOf i χ (cmap Φ x) / (2 * (molecule 9 5 nuc).mass i)) = dens σ ψ x i
      have d0 := d x i 0; have d1 := d x i 1; have d2 := d x i 2
      --> d0 : (if 0 = 2 then (√(σ ((x i).ofLp 2)))⁻¹ else 1) * pd (unitOf i 0) χ (cmap Φ x) = rexp (L x) * (pd (unitOf i 0) ψ x + (if 0 = 2 then deriv σ ((x i).ofLp 2) / σ ((x i).ofLp 2) / 4 else 0) * ψ x)
      --> d1 : (if 1 = 2 then (√(σ ((x i).ofLp 2)))⁻¹ else 1) * pd (unitOf i 1) χ (cmap Φ x) = rexp (L x) * (pd (unitOf i 1) ψ x + (if 1 = 2 then deriv σ ((x i).ofLp 2) / σ ((x i).ofLp 2) / 4 else 0) * ψ x)
      --> d2 : (if 2 = 2 then (√(σ ((x i).ofLp 2)))⁻¹ else 1) * pd (unitOf i 2) χ (cmap Φ x) = rexp (L x) * (pd (unitOf i 2) ψ x + (if 2 = 2 then deriv σ ((x i).ofLp 2) / σ ((x i).ofLp 2) / 4 else 0) * ψ x)
      simp only [Fin.reduceEq, if_true, if_false, one_mul, zero_mul, add_zero] at d0 d1 d2
      --> d0 : pd (unitOf i 0) χ (cmap Φ x) = rexp (L x) * pd (unitOf i 0) ψ x
      --> d1 : pd (unitOf i 1) χ (cmap Φ x) = rexp (L x) * pd (unitOf i 1) ψ x
      --> d2 : (√(σ ((x i).ofLp 2)))⁻¹ * pd (unitOf i 2) χ (cmap Φ x) = rexp (L x) * (pd (unitOf i 2) ψ x + … * ψ x)
      rw [inv_mul_eq_iff_eq_mul₀ (sqrt_pos.2 (h.lo _)).ne'] at d2
      --> d2 : pd (unitOf i 2) χ (cmap Φ x) = √(σ ((x i).ofLp 2)) * (rexp (L x) * …)
      simp only [gradSqOf, Fin.sum_univ_three, d0, d1, d2, mul_pow, sq_sqrt (h.lo _).le, dens, molecule]; /-> ⊢ (rexp (L x) ^ 2)⁻¹ * ((rexp (L x) ^ 2 * pd (unitOf i 0) ψ x ^ 2 + rexp (L x) ^ 2 * pd (unitOf i 1) ψ x ^ 2 + σ ((x i).ofLp 2) * (rexp (L x) ^ 2 * (pd (unitOf i 2) ψ x + deriv σ ((x i).ofLp 2) / σ ((x i).ofLp 2) / 4 * ψ x) ^ 2)) / (2 * 1)) = (pd (unitOf i 0) ψ x ^ 2 + pd (unitOf i 1) ψ x ^ 2 + σ ((x i).ofLp 2) * (pd (unitOf i 2) ψ x + deriv σ ((x i).ofLp 2) / σ ((x i).ofLp 2) / 4 * ψ x) ^ 2) / 2 -/ field_simp
    --> ⊢ (rexp (L x) ^ 2)⁻¹ * (… * (rexp (L x) * ψ x) ^ 2) = …
    · field_simp
  constructor
  --> ⊢ Integrable (fun x => ∑ i, dens σ ψ x i + (molecule 9 5 nuc).potential (cmap Φ x) * ψ x ^ 2) volume
  · simpa only [en] using (ci _).1 (int_en (nuc := nuc) tχ)
  --> ⊢ (molecule 9 5 nuc).groundEnergy ≤ ∫ (x : Config 9), ∑ i, dens σ ψ x i + (molecule 9 5 nuc).potential (cmap Φ x) * ψ x ^ 2
  · have := (regular_molecule 9 5 nuc).le_groundEnergy_iff_states.1 le_rfl χ ⟨tχ.smooth, tχ.compact, fun i j a b x => by
      --> i j : Fin 9;  a : i ≠ j;  b : ↑i < 5 ↔ ↑j < 5;  x : Fin 9 → Space  ⊢ χ (x ∘ ⇑(Equiv.swap i j)) = -χ x
      have : L (cmap Θ x ∘ Equiv.swap i j) = L (cmap Θ x) := Equiv.sum_comp (Equiv.swap i j) fun i => log (σ (cmap Θ x i 2)) / 4
      show exp (L (cmap Θ x ∘ Equiv.swap i j)) * ψ (cmap Θ x ∘ Equiv.swap i j) = -(_ * _)
      --> ⊢ rexp (L (cmap Θ x ∘ ⇑(Equiv.swap i j))) * ψ (cmap Θ x ∘ ⇑(Equiv.swap i j)) = -(rexp (L (cmap Θ x)) * ψ (cmap Θ x))
      rw [this, hP i j a b]; ring, by rw [cv, ← h1]; congr! 2; rw [ev]; /-> x✝ : Config 9  ⊢ (rexp (L x✝) ^ 2)⁻¹ * (rexp (L x✝) * ψ x✝) ^ 2 = ψ x✝ ^ 2 -/ field_simp⟩
    --> this : (molecule 9 5 nuc).groundEnergy ≤ (molecule 9 5 nuc).energy χ
    rw [Particles.energy, cv] at this; /-> this : (molecule 9 5 nuc).groundEnergy ≤ ∫ (x : Config 9), (rexp (L x) ^ 2)⁻¹ * (kinetic (molecule 9 5 nuc).mass χ (cmap Φ x) + (molecule 9 5 nuc).potential (cmap Φ x) * χ (cmap Φ x) ^ 2) -/ simpa only [en] using this
end W
end
end

-- Module Mol
section
noncomputable section
namespace W
open QM Real Finset
def zv (z : ℝ) : Space := !₂[0, 0, z]
def nuc (t : ℝ) : List (ℝ × Space) := [(4, zv 0), (1, zv (-2.506)), (3, zv t), (2, zv (3.793 + t))]
theorem nuc_eq (t) : still ++ shifted t moving = nuc t := by
  simp only [still, shifted, moving, nuc, zv, List.map, List.cons_append, List.nil_append]
  --> ⊢ [(4, !₂[0, 0, 0]), (1, !₂[0, 0, -2.506]), (3, !₂[0, 0, 0] + !₂[0, 0, t]), (2, !₂[0, 0, 3.793] + !₂[0, 0, t])] = [(4, !₂[0, 0, 0]), (1, !₂[0, 0, -2.506]), (3, !₂[0, 0, t]), (2, !₂[0, 0, 3.793 + t])]
  congr 5 <;> [skip; congr 1] <;> ext k <;> fin_cases k <;> simp
theorem zv_dist (a b) : ‖zv a - zv b‖ = |a - b| := by
  simp [zv, EuclideanSpace.norm_eq, Fin.sum_univ_three, sqrt_sq_eq_abs]
def Eel (t : ℝ) : ℝ := (molecule 9 5 (nuc t)).groundEnergy - nuclearRepulsion (nuc t)
def Vn (t : ℝ) (y : Space) : ℝ := 4 / ‖y - zv 0‖ + 1 / ‖y - zv (-2.506)‖ + 3 / ‖y - zv t‖ + 2 / ‖y - zv (3.793 + t)‖
theorem pot_eq (t x) : (molecule 9 5 (nuc t)).potential x = ∑ i, (∑ j ∈ Iio i, 1 / ‖x i - x j‖ - Vn t (x i)) + nuclearRepulsion (nuc t) := by
  simp only [molecule, coulomb]; congr! 3; /-> x✝ : Fin 9;  a✝ : x✝ ∈ univ  ⊢ (List.map (fun n => n.1 / ‖x x✝ - n.2‖) (nuc t)).sum = Vn t (x x✝) -/ simp [nuc, Vn, add_assoc]
theorem le_Eel {t E : ℝ} : E ≤ Eel t ↔ ∀ ψ, Test ψ → Pauli 5 ψ → ∫ x, ψ x ^ 2 = 1 → E + nuclearRepulsion (nuc t) ≤ (molecule 9 5 (nuc t)).energy ψ := by
  rw [Eel, le_sub_iff_add_le, (regular_molecule _ _ _).le_groundEnergy_iff_states]
  --> ⊢ (∀ (ψ : (Fin 9 → Space) → ℝ), (molecule 9 5 (nuc t)).IsState ψ → …) ↔ ∀ (ψ : (Fin 9 → Space) → ℝ), Test ψ → Pauli 5 ψ → ∫ (x : Fin 9 → Space), ψ x ^ 2 = 1 → E + nuclearRepulsion (nuc t) ≤ (molecule 9 5 (nuc t)).energy ψ
  exact ⟨fun h ψ a b c => h ψ ⟨a.1, a.2, b, c⟩, fun h ψ a => h ψ ⟨a.1, a.2.1⟩ a.2.2.1 a.2.2.2⟩
theorem en_eq (t) {ψ : Config 9 → ℝ} (h : Test ψ) : (molecule 9 5 (nuc t)).energy ψ = ∑ i, (∫ x, gradSqOf i ψ x) / 2 + ∫ x, (molecule 9 5 (nuc t)).potential x * ψ x ^ 2 := by
  rw [energy_eq (regular_molecule _ _ _).weight h.trial]; /-> ⊢ ∑ i, (∫ (x : Config 9), gradSqOf i ψ x) / (2 * (molecule 9 5 (nuc t)).mass i) + … = ∑ i, (∫ (x : Config 9), gradSqOf i ψ x) / 2 + ∫ (x : Fin 9 → Space), (molecule 9 5 (nuc t)).potential x * ψ x ^ 2 -/ simp [molecule]
end W
end
end

-- Module Step
section
noncomputable section
namespace W
open QM Real Finset
theorem inv_iv (x y : Space) : 1 / ‖x - y‖ = iv ((x 0 - y 0) ^ 2 + (x 1 - y 1) ^ 2) (x 2 - y 2) := by
  simp [iv, EuclideanSpace.norm_eq, Fin.sum_univ_three]
theorem nuc_iv (Z : ℝ) (x : Space) (z) : Z / ‖x - zv z‖ = Z * iv (x 0 ^ 2 + x 1 ^ 2) (x 2 - z) := by
  rw [← mul_one_div, inv_iv]; /-> ⊢ Z * iv ((x.ofLp 0 - (zv z).ofLp 0) ^ 2 + (x.ofLp 1 - (zv z).ofLp 1) ^ 2) (x.ofLp 2 - (zv z).ofLp 2) = … -/ simp [zv]
theorem quant {e w d ψ : ℝ} (h : |e| ≤ 1 / 1000) : (1 - e) * (d + -w / (1 - e) / 4 * ψ) ^ 2 + (1 + e) * (d + w / (1 + e) / 4 * ψ) ^ 2 ≤ 2 * d ^ 2 + 1001 / 8000 * (w ^ 2 * ψ ^ 2) := by
  obtain ⟨a, b⟩ := abs_le.1 h
  --> a : -(1 / 1000) ≤ e;  b : e ≤ 1 / 1000
  have p : 0 < 1 - e := by linarith
  have q : 0 < 1 + e := by linarith
  calc _ = 2 * d ^ 2 + 1 / (8 * (1 - e) * (1 + e)) * (w ^ 2 * ψ ^ 2) := by field_simp; /-> ⊢ (((1 - e) * d * 4 + -(w * ψ)) ^ 2 * (1 + e) + (1 - e) * (d * 4 * (1 + e) + w * ψ) ^ 2) * 8 = 4 ^ 2 * ((1 - e) * d ^ 2 * (1 + e) * 2 * 8 + w ^ 2 * ψ ^ 2) -/ ring
    _ ≤ _ := by gcongr _ + ?_ * _; rw [div_le_iff₀ (by positivity)]; /-> ⊢ 1 ≤ 1001 / 8000 * (8 * (1 - e) * (1 + e)) -/ nlinarith
theorem step {t δ : ℝ} (t0 : 4.5 ≤ t) (t1 : t ≤ 8.1) (d0 : 0 < δ) (d1 : δ ≤ 1 / 1000) : ∃ m w, 0 < m ∧ m ≤ δ ∧ |w - 1.8| ≤ 10 * δ ∧
    Eel (t * (1 + m * (w * m + 1))) + Eel (t * (1 + m * (w * m + -1))) ≤ 2 * Eel t + 299 * (m ^ 2 / t) := by
  have ht : 0 < t := by linarith
  obtain ⟨ε, e0, e1⟩ : ∃ ε, 0 < ε ∧ ε ≤ δ / 100 := ⟨_, by positivity, le_rfl⟩
  obtain ⟨b, b', sb, hb⟩ := bump (η := δ / 10) (by positivity)
  --> b b' : ℝ → ℝ;  sb : ContDiff ℝ (↑⊤) b
  --> hb : ∀ (u : ℝ), HasDerivAt b (b' u) u ∧ b' u ^ 2 ≤ 36 ∧ 0 ≤ b u ∧ b u ≤ pb u ∧ pb u - δ / 10 ≤ b u
  choose db b36 b0 b1 b2 using hb
  --> db : ∀ (u : ℝ), HasDerivAt b (b' u) u;  b36 : ∀ (u : ℝ), b' u ^ 2 ≤ 36;  b0 : ∀ (u : ℝ), 0 ≤ b u
  --> b1 : ∀ (u : ℝ), b u ≤ pb u;  b2 : ∀ (u : ℝ), pb u - δ / 10 ≤ b u
  have p1 (u) : pb u ≤ 3 / 2 := max_le (by norm_num) (by nlinarith [sq_nonneg (u - 1 / 2)])
  have sm (u) : |2 * (ε * b u)| ≤ 1 / 1000 := by have := b0 u; rw [abs_of_nonneg (by positivity)]; /-> this : 0 ≤ b u  ⊢ 2 * (ε * b u) ≤ 1 / 1000 -/ nlinarith [b1 u, p1 u]
  have mk (e : ℝ) (h : ∀ u, |2 * (e * b u)| ≤ 1 / 1000) : ∃ P : ℝ → ℝ, P 0 = 0 ∧ (∀ u, HasDerivAt P (√(1 - 2 * (e * b u)))⁻¹ u) ∧ Str (fun z => 1 - 2 * (e * b (z / t))) fun z => t * P (z / t) := by
    have p (u) : 0 < 1 - 2 * (e * b u) := by linarith [abs_le.1 (h u)]
    have := sb.continuous
    --> this : Continuous b
    obtain ⟨P, z, d⟩ := anti (f := fun u => (√(1 - 2 * (e * b u)))⁻¹) (Continuous.inv₀ (by fun_prop) fun u => (sqrt_pos.2 (p u)).ne')
    --> P : ℝ → ℝ;  z : P 0 = 0;  d : ∀ (u : ℝ), HasDerivAt P (√(1 - 2 * (e * b u)))⁻¹ u
    exact ⟨P, z, d, by fun_prop, fun _ => p _, fun z => by linarith [abs_le.1 (h (z / t))], fun z => (((d _).comp z ((hasDerivAt_id' z).div_const t)).const_mul t).congr_deriv (by field_simp)⟩
  obtain ⟨P, P0, dP, sP⟩ := mk ε sm
  --> P : ℝ → ℝ;  P0 : P 0 = 0;  dP : ∀ (u : ℝ), HasDerivAt P (√(1 - 2 * (ε * b u)))⁻¹ u
  --> sP : Str (fun z => 1 - 2 * (ε * b (z / t))) fun z => t * P (z / t)
  obtain ⟨Q, Q0, dQ, sQ⟩ := mk (-ε) (by simpa using sm)
  --> Q : ℝ → ℝ;  Q0 : Q 0 = 0;  dQ : ∀ (u : ℝ), HasDerivAt Q (√(1 - 2 * (-ε * b u)))⁻¹ u
  --> sQ : Str (fun z => 1 - 2 * (-ε * b (z / t))) fun z => t * Q (z / t)
  have pr : Prof ε δ P Q := ⟨_, _, dP, dQ, fun u => lo_of d0 d1 e0 e1 (b0 u) (b1 u) (b2 u) (p1 u)⟩
  have tc (z) : t * (z / t) = z := by field_simp
  have ne (y : Space) : 2 * Vn t y - Vn (t * P 1) (zmap (fun z => t * P (z / t)) y) - Vn (t * Q 1) (zmap (fun z => t * Q (z / t)) y) ≤ 31.09 * (ε ^ 2 / t) := by
    have c : 0 ≤ y 0 ^ 2 + y 1 ^ 2 := by positivity
    have l : -2.506 / t ≤ -0.309 := by rw [div_le_iff₀ ht]; /-> ⊢ -2.506 ≤ -0.309 * t -/ linarith
    have r : 1 + 0.468 ≤ 3.793 / t + 1 := by linarith [show 0.468 ≤ 3.793 / t by rw [le_div_iff₀ ht]; /-> ⊢ 0.468 * t ≤ 3.793 -/ linarith]
    have a1 := pr.left e0 d1 cst0 ht c (n := 0) (by simp) (y 2 / t)
    --> a1 : 2 * iv (y.ofLp 0 ^ 2 + y.ofLp 1 ^ 2) (t * (y.ofLp 2 / t - 0)) - iv (y.ofLp 0 ^ 2 + y.ofLp 1 ^ 2) (t * (P (y.ofLp 2 / t) - P 0)) - iv (y.ofLp 0 ^ 2 + y.ofLp 1 ^ 2) (t * (Q (y.ofLp 2 / t) - Q 0)) ≤ 3.71 * (ε ^ 2 / t)
    have a2 := pr.left e0 d1 cst1 ht c l (y 2 / t)
    --> a2 : 2 * iv (y.ofLp 0 ^ 2 + y.ofLp 1 ^ 2) (t * (y.ofLp 2 / t - -2.506 / t)) - iv (y.ofLp 0 ^ 2 + y.ofLp 1 ^ 2) (t * (P (y.ofLp 2 / t) - P (-2.506 / t))) - iv (y.ofLp 0 ^ 2 + y.ofLp 1 ^ 2) (t * (Q (y.ofLp 2 / t) - Q (-2.506 / t))) ≤ 2 * (ε ^ 2 / t)
    have a3 := pr.right e0 d1 cst0 ht c (n := 1) (by simp) (y 2 / t)
    --> a3 : 2 * iv (y.ofLp 0 ^ 2 + y.ofLp 1 ^ 2) (t * (y.ofLp 2 / t - 1)) - iv (y.ofLp 0 ^ 2 + y.ofLp 1 ^ 2) (t * (P (y.ofLp 2 / t) - P 1)) - iv (y.ofLp 0 ^ 2 + y.ofLp 1 ^ 2) (t * (Q (y.ofLp 2 / t) - Q 1)) ≤ 3.71 * (ε ^ 2 / t)
    have a4 := pr.right e0 d1 cst2 ht c r (y 2 / t)
    --> a4 : 2 * iv (y.ofLp 0 ^ 2 + y.ofLp 1 ^ 2) (t * (y.ofLp 2 / t - (3.793 / t + 1))) - iv (y.ofLp 0 ^ 2 + y.ofLp 1 ^ 2) (t * (P (y.ofLp 2 / t) - P (3.793 / t + 1))) - iv (y.ofLp 0 ^ 2 + y.ofLp 1 ^ 2) (t * (Q (y.ofLp 2 / t) - Q (3.793 / t + 1))) ≤ 1.56 * (ε ^ 2 / t)
    have o1 := pr.out (a := -2.506 / t) (b := 0) (by linarith) (by simp)
    --> o1 : P 0 - P (-2.506 / t) = 0 - -2.506 / t ∧ Q 0 - Q (-2.506 / t) = 0 - -2.506 / t
    have o2 := pr.out (a := 1) (b := 3.793 / t + 1) (by linarith) (by simp)
    --> o2 : P (3.793 / t + 1) - P 1 = 3.793 / t + 1 - 1 ∧ Q (3.793 / t + 1) - Q 1 = 3.793 / t + 1 - 1
    simp only [P0, Q0, sub_right_inj] at o1
    --> o1 : P (-2.506 / t) = -2.506 / t ∧ Q (-2.506 / t) = -2.506 / t
    simp only [add_sub_cancel_right, sub_eq_iff_eq_add] at o2
    --> o2 : P (3.793 / t + 1) = 3.793 / t + P 1 ∧ Q (3.793 / t + 1) = 3.793 / t + Q 1
    simp only [o1, o2, P0, Q0, mul_sub, mul_add, tc, mul_zero, mul_one] at a1 a2 a3 a4
    --> a1 : 2 * iv (y.ofLp 0 ^ 2 + y.ofLp 1 ^ 2) (y.ofLp 2 - 0) - iv (y.ofLp 0 ^ 2 + y.ofLp 1 ^ 2) (t * P (y.ofLp 2 / t) - 0) - iv (y.ofLp 0 ^ 2 + y.ofLp 1 ^ 2) (t * Q (y.ofLp 2 / t) - 0) ≤ 3.71 * (ε ^ 2 / t)
    --> a2 : 2 * iv (y.ofLp 0 ^ 2 + y.ofLp 1 ^ 2) (y.ofLp 2 - -2.506) - iv (y.ofLp 0 ^ 2 + y.ofLp 1 ^ 2) (t * P (y.ofLp 2 / t) - -2.506) - iv (y.ofLp 0 ^ 2 + y.ofLp 1 ^ 2) (t * Q (y.ofLp 2 / t) - -2.506) ≤ 2 * (ε ^ 2 / t)
    --> a3 : 2 * iv (y.ofLp 0 ^ 2 + y.ofLp 1 ^ 2) (y.ofLp 2 - t) - iv (y.ofLp 0 ^ 2 + y.ofLp 1 ^ 2) (t * P (y.ofLp 2 / t) - t * P 1) - iv (y.ofLp 0 ^ 2 + y.ofLp 1 ^ 2) (t * Q (y.ofLp 2 / t) - t * Q 1) ≤ 3.71 * (ε ^ 2 / t)
    --> a4 : 2 * iv (y.ofLp 0 ^ 2 + y.ofLp 1 ^ 2) (y.ofLp 2 - (3.793 + t)) - iv (y.ofLp 0 ^ 2 + y.ofLp 1 ^ 2) (t * P (y.ofLp 2 / t) - (3.793 + t * P 1)) - iv (y.ofLp 0 ^ 2 + y.ofLp 1 ^ 2) (t * Q (y.ofLp 2 / t) - (3.793 + t * Q 1)) ≤ 1.56 * (ε ^ 2 / t)
    simp only [Vn, nuc_iv, zmap_apply, Fin.reduceEq, if_true, if_false]; linarith
  have ee (x y : Space) : 1 / ‖zmap (fun z => t * P (z / t)) x - zmap (fun z => t * P (z / t)) y‖ + 1 / ‖zmap (fun z => t * Q (z / t)) x - zmap (fun z => t * Q (z / t)) y‖ ≤ 2 * (1 / ‖x - y‖) := by
    simpa only [inv_iv, zmap_apply, Fin.reduceEq, if_true, if_false, mul_sub, tc] using pr.ee ht (c := (x 0 - y 0) ^ 2 + (x 1 - y 1) ^ 2) (by positivity) (x 2 / t) (y 2 / t)
  have ke (ψ x i) : dens (fun z => 1 - 2 * (ε * b (z / t))) ψ x i + dens (fun z => 1 - 2 * (-ε * b (z / t))) ψ x i ≤ gradSqOf i ψ x + 2.02 * (ε ^ 2 / t) * ψ x ^ 2 := by
    have d (e z) : deriv (fun z => 1 - 2 * (e * b (z / t))) z = -(2 * (e * (b' (z / t) * (1 / t)))) := (((((db _).comp z ((hasDerivAt_id' z).div_const t)).const_mul e).const_mul 2).const_sub 1).deriv
    have q := quant (sm (x i 2 / t)) (w := 2 * (ε * (b' (x i 2 / t) * (1 / t)))) (d := pd (unitOf i 2) ψ x) (ψ := ψ x)
    have w : (2 * (ε * (b' (x i 2 / t) * (1 / t)))) ^ 2 ≤ 32 * (ε ^ 2 / t) := by field_simp; /-> ⊢ 2 ^ 2 * b' ((x i).ofLp 2 / t) ^ 2 ≤ t * 32 -/ linarith [b36 (x i 2 / t)]
    simp only [dens, d]; simp only [gradSqOf, Fin.sum_univ_three, neg_mul, mul_neg, neg_neg, sub_neg_eq_add]
    generalize 2 * (ε * (b' (x i 2 / t) * (1 / t))) = W at *
    --> W : ℝ
    --> q : (1 - 2 * (ε * b ((x i).ofLp 2 / t))) * (pd (unitOf i 2) ψ x + -W / (1 - 2 * (ε * b ((x i).ofLp 2 / t))) / 4 * ψ x) ^ 2 + (1 + 2 * (ε * b ((x i).ofLp 2 / t))) * (pd (unitOf i 2) ψ x + W / (1 + 2 * (ε * b ((x i).ofLp 2 / t))) / 4 * ψ x) ^ 2 ≤ 2 * pd (unitOf i 2) ψ x ^ 2 + 1001 / 8000 * (W ^ 2 * ψ x ^ 2)
    --> w : W ^ 2 ≤ 32 * (ε ^ 2 / t)  ⊢ (long)
    linarith [mul_le_mul_of_nonneg_right w (sq_nonneg (ψ x)), show 0 ≤ ε ^ 2 / t * ψ x ^ 2 by positivity]
  have main : (Eel (t * P 1) + Eel (t * Q 1) - 297.99 * (ε ^ 2 / t)) / 2 ≤ Eel t := by
    refine le_Eel.2 fun ψ hψ hp h1 => ?_
    --> ψ : (Fin 9 → Space) → ℝ;  hψ : Test ψ;  hp : Pauli 5 ψ;  h1 : ∫ (x : Fin 9 → Space), ψ x ^ 2 = 1
    --> ⊢ … + nuclearRepulsion (nuc t) ≤ (molecule 9 5 (nuc t)).energy ψ
    obtain ⟨i1, l1⟩ := sP.push (nuc (t * P 1)) hψ hp h1
    --> i1 : Integrable (fun x => ∑ i, dens (fun z => 1 - 2 * (ε * b (z / t))) ψ x i + (molecule 9 5 (nuc (t * P 1))).potential (cmap (fun z => t * P (z / t)) x) * ψ x ^ 2) volume
    --> l1 : (molecule 9 5 (nuc (t * P 1))).groundEnergy ≤ ∫ (x : Config 9), ∑ i, dens (fun z => 1 - 2 * (ε * b (z / t))) ψ x i + (molecule 9 5 (nuc (t * P 1))).potential (cmap (fun z => t * P (z / t)) x) * ψ x ^ 2
    obtain ⟨i2, l2⟩ := sQ.push (nuc (t * Q 1)) hψ hp h1
    --> i2 : Integrable (fun x => ∑ i, dens (fun z => 1 - 2 * (-ε * b (z / t))) ψ x i + (molecule 9 5 (nuc (t * Q 1))).potential (cmap (fun z => t * Q (z / t)) x) * ψ x ^ 2) volume
    --> l2 : (molecule 9 5 (nuc (t * Q 1))).groundEnergy ≤ ∫ (x : Config 9), ∑ i, dens (fun z => 1 - 2 * (-ε * b (z / t))) ψ x i + (molecule 9 5 (nuc (t * Q 1))).potential (cmap (fun z => t * Q (z / t)) x) * ψ x ^ 2
    have i3 := (int_en (nuc := nuc t) hψ).const_mul 2
    --> i3 : Integrable (fun x => 2 * (kinetic (molecule 9 5 (nuc t)).mass ψ x + (molecule 9 5 (nuc t)).potential x * ψ x ^ 2)) volume
    have i4 : Integrable fun x => (297.99 * (ε ^ 2 / t) + nuclearRepulsion (nuc (t * P 1)) + nuclearRepulsion (nuc (t * Q 1)) - 2 * nuclearRepulsion (nuc t)) * ψ x ^ 2 := by fun_prop
    have := integral_mono (i1.add i2) (i3.add i4) fun x => by
      --> x : Config 9  ⊢ (long)
      have a := sum_le_sum (s := univ) fun i _ => ke ψ x i
      --> a : ∑ i, (dens (fun z => 1 - 2 * (ε * b (z / t))) ψ x i + dens (fun z => 1 - 2 * (-ε * b (z / t))) ψ x i) ≤ ∑ i, (gradSqOf i ψ x + 2.02 * (ε ^ 2 / t) * ψ x ^ 2)
      --> ⊢ (long)
      have b := sum_le_sum (s := univ) fun i _ => add_le_add (ne (x i)) (sum_le_sum (s := Iio i) fun j _ => ee (x i) (x j))
      --> sb : ContDiff ℝ (↑⊤) b✝;  db : ∀ (u : ℝ), HasDerivAt b✝ (b' u) u;  b0 : ∀ (u : ℝ), 0 ≤ b✝ u
      --> b1 : ∀ (u : ℝ), b✝ u ≤ pb u;  b2 : ∀ (u : ℝ), pb u - δ / 10 ≤ b✝ u
      --> sm : ∀ (u : ℝ), |2 * (ε * b✝ u)| ≤ 1 / 1000
      --> mk : ∀ (e : ℝ), (∀ (u : ℝ), |2 * (e * b✝ u)| ≤ 1 / 1000) → ∃ P, P 0 = 0 ∧ (∀ (u : ℝ), HasDerivAt P (√(1 - 2 * (e * b✝ u)))⁻¹ u) ∧ Str (fun z => 1 - 2 * (e * b✝ (z / t))) fun z => t * P (z / t)
      --> dP : ∀ (u : ℝ), HasDerivAt P (√(1 - 2 * (ε * b✝ u)))⁻¹ u
      --> sP : Str (fun z => 1 - 2 * (ε * b✝ (z / t))) fun z => t * P (z / t)
      --> dQ : ∀ (u : ℝ), HasDerivAt Q (√(1 - 2 * (-ε * b✝ u)))⁻¹ u
      --> sQ : Str (fun z => 1 - 2 * (-ε * b✝ (z / t))) fun z => t * Q (z / t)
      --> ke : ∀ (ψ : Config 9 → ℝ) (x : Config 9) (i : Fin 9), dens (fun z => 1 - 2 * (ε * b✝ (z / t))) ψ x i + dens (fun z => 1 - 2 * (-ε * b✝ (z / t))) ψ x i ≤ …
      --> i1 : Integrable (fun x => ∑ i, dens (fun z => 1 - 2 * (ε * b✝ (z / t))) ψ x i + …) volume
      --> l1 : … ≤ ∫ (x : Config 9), ∑ i, dens (fun z => 1 - 2 * (ε * b✝ (z / t))) ψ x i + …
      --> i2 : Integrable (fun x => ∑ i, dens (fun z => 1 - 2 * (-ε * b✝ (z / t))) ψ x i + …) volume
      --> l2 : … ≤ ∫ (x : Config 9), ∑ i, dens (fun z => 1 - 2 * (-ε * b✝ (z / t))) ψ x i + …
      --> a : ∑ i, (dens (fun z => 1 - 2 * (ε * b✝ (z / t))) ψ x i + dens (fun z => 1 - 2 * (-ε * b✝ (z / t))) ψ x i) ≤ …
      --> b : ∑ i, (2 * Vn t (x i) - Vn (t * P 1) (zmap (fun z => t * P (z / t)) (x i)) - Vn (t * Q 1) (zmap (fun z => t * Q (z / t)) (x i)) + ∑ i_1 < i, (1 / ‖zmap (fun z => t * P (z / t)) (x i) - zmap (fun z => t * P (z / t)) (x i_1)‖ + 1 / ‖zmap (fun z => t * Q (z / t)) (x i) - zmap (fun z => t * Q (z / t)) (x i_1)‖)) ≤ ∑ i, (31.09 * (ε ^ 2 / t) + ∑ i_1 < i, 2 * (1 / ‖x i - x i_1‖))
      --> ⊢ (long)
      simp only [Pi.add_apply, pot_eq, kinetic_eq, cmap, show (molecule 9 5 (nuc t)).mass = fun _ => 1 from rfl, ← sum_div, sum_add_distrib, sum_sub_distrib, sum_const, card_univ, Fintype.card_fin, nsmul_eq_mul, Nat.cast_ofNat, ← mul_sum] at a b ⊢
      --> a : ∑ x_1, dens (fun z => 1 - 2 * (ε * b✝ (z / t))) ψ x x_1 + ∑ x_1, dens … ψ x x_1 ≤ ∑ x_1, gradSqOf x_1 ψ x + 9 * (2.02 * (ε ^ 2 / t) * ψ x ^ 2)
      --> ⊢ (long)
      linarith [mul_le_mul_of_nonneg_right b (sq_nonneg (ψ x))]
    rw [integral_add' i1 i2, integral_add' i3 i4, integral_const_mul, integral_const_mul, h1] at this
    unfold Eel Particles.energy; /-> ⊢ ((molecule 9 5 (nuc (t * P 1))).groundEnergy - nuclearRepulsion (nuc (t * P 1)) + ((molecule 9 5 (nuc (t * Q 1))).groundEnergy - nuclearRepulsion (nuc (t * Q 1))) - 297.99 * (ε ^ 2 / t)) / 2 + nuclearRepulsion (nuc t) ≤ ∫ (x : Fin 9 → Space), kinetic (molecule 9 5 (nuc t)).mass ψ x + (molecule 9 5 (nuc t)).potential x * ψ x ^ 2 -/ linarith
  obtain ⟨M, S, i1, i2, m1, m2, s1, s2⟩ := pr.ins zero_le_one le_rfl
  --> M S : ℝ;  i1 : P 1 - P 0 = 1 + S + M;  i2 : Q 1 - Q 0 = 1 + S - M;  m1 : ε * (P1 1 - δ * 1) ≤ M
  --> m2 : M ≤ ε * (P1 1 + δ * 1);  s1 : ε ^ 2 * (3 / 2 * P2 1 - δ * 1) ≤ S
  --> s2 : S ≤ ε ^ 2 * (3 / 2 * (1 + δ) * P2 1)
  norm_num [P1, P2] at m1 m2 s1 s2
  --> m1 : ε * (1 - δ) ≤ M;  m2 : M ≤ ε * (1 + δ);  s1 : ε ^ 2 * (9 / 5 - δ) ≤ S
  --> s2 : S ≤ ε ^ 2 * (3 / 2 * (1 + δ) * (6 / 5))
  have ed := mul_le_mul_of_nonneg_left d1 e0.le
  --> ed : ε * δ ≤ ε * (1 / 1000)
  have M0 : 0 < M := by linarith
  have q1 : ε ^ 2 * (1 - 2 * δ) ≤ M ^ 2 := by linarith [sq_nonneg (M - ε), mul_le_mul_of_nonneg_left m1 e0.le]
  have q2 : M ^ 2 ≤ (ε * (1 + δ)) ^ 2 := by gcongr
  have q3 := mul_le_mul_of_nonneg_left d1 (sq_nonneg ε)
  --> q3 : ε ^ 2 * δ ≤ ε ^ 2 * (1 / 1000)
  have q4 : 998 / 1000 * ε ^ 2 ≤ M ^ 2 := by linarith
  refine ⟨M, S / M ^ 2, M0, by linarith, ?_, ?_⟩
  --> ⊢ |S / M ^ 2 - 1.8| ≤ 10 * δ
  · rw [abs_sub_le_iff, sub_le_iff_le_add, sub_le_comm, div_le_iff₀ (by positivity), le_div_iff₀ (by positivity)]
    --> ⊢ S ≤ (10 * δ + 1.8) * M ^ 2 ∧ (1.8 - 10 * δ) * M ^ 2 ≤ S
    constructor <;> linarith only [q1, q2, s1, s2, mul_le_mul_of_nonneg_left q4 d0.le, mul_le_mul_of_nonneg_left q3 d0.le, show 0 ≤ δ * ε ^ 2 by positivity]
  --> ⊢ Eel (t * (1 + M * (S / M ^ 2 * M + 1))) + Eel (t * (1 + M * (S / M ^ 2 * M + -1))) ≤ 2 * Eel t + 299 * (M ^ 2 / t)
  · rw [show 1 + M * (S / M ^ 2 * M + 1) = P 1 by field_simp; linarith, show 1 + M * (S / M ^ 2 * M + -1) = Q 1 by field_simp; /-> ⊢ 1 + (S + -M) = Q 1 -/ linarith]
    --> ⊢ Eel (t * P 1) + Eel (t * Q 1) ≤ 2 * Eel t + 299 * (M ^ 2 / t)
    have := div_le_div_of_nonneg_right q4 ht.le; rw [mul_div_assoc] at this
    --> this : 998 / 1000 * (ε ^ 2 / t) ≤ M ^ 2 / t
    linarith [show 0 ≤ ε ^ 2 / t by positivity]
theorem Eel_lip (t s : ℝ) : (Eel s + 3600) / (1 + 80 * |s - t|) ≤ Eel t + 3600 := by
  rw [← sub_le_iff_le_add]; refine le_Eel.2 fun ψ hψ hp h1 => ?_
  --> ψ : (Fin 9 → Space) → ℝ;  hψ : Test ψ;  hp : Pauli 5 ψ;  h1 : ∫ (x : Fin 9 → Space), ψ x ^ 2 = 1
  --> ⊢ (Eel s + 3600) / (1 + 80 * |s - t|) - 3600 + nuclearRepulsion (nuc t) ≤ (molecule 9 5 (nuc t)).energy ψ
  have l := (le_Eel (t := s)).1 le_rfl ψ hψ hp h1
  --> l : Eel s + nuclearRepulsion (nuc s) ≤ (molecule 9 5 (nuc s)).energy ψ
  have d0 := abs_nonneg (s - t)
  --> d0 : 0 ≤ |s - t|
  have lp (a b : ℝ) (y : Space) (ha : y ≠ zv a) (hb : y ≠ zv b) : 1 / ‖y - zv a‖ ≤ 1 / ‖y - zv b‖ + |b - a| / 2 * (1 / ‖y - zv a‖ ^ 2 + 1 / ‖y - zv b‖ ^ 2) := by
    have p := norm_sub_pos_iff.2 ha; have q := norm_sub_pos_iff.2 hb
    --> p : 0 < ‖y - zv a‖;  q : 0 < ‖y - zv b‖
    have k := norm_sub_le_norm_sub_add_norm_sub y (zv a) (zv b); rw [zv_dist, abs_sub_comm] at k
    --> k : ‖y - zv b‖ ≤ ‖y - zv a‖ + |b - a|
    field_simp; /-> ⊢ ‖y - zv a‖ * ‖y - zv b‖ ^ 2 * 2 ≤ ‖y - zv a‖ ^ 2 * ‖y - zv b‖ * 2 + |b - a| * (‖y - zv b‖ ^ 2 + ‖y - zv a‖ ^ 2) -/ linarith [mul_le_mul_of_nonneg_left k (mul_pos p q).le, mul_nonneg (abs_nonneg (b - a)) (sq_nonneg (‖y - zv a‖ - ‖y - zv b‖))]
  generalize hd : |s - t| = d at *
  --> d : ℝ;  hd : |s - t| = d;  d0 : 0 ≤ d
  --> ⊢ (Eel s + 3600) / (1 + 80 * d) - 3600 + nuclearRepulsion (nuc t) ≤ (molecule 9 5 (nuc t)).energy ψ
  let h := fun (z : ℝ) (y : Space) => 1 / ‖y - zv z‖ ^ 2
  let H := fun y => 2 * d * h 0 y + d / 2 * h (-2.506) y + 3 * d * h t y + 2 * d * h (3.793 + t) y + 3 / 2 * d * h s y + d * h (3.793 + s) y
  have pt : ∀ᵐ y : Space, (1 + 80 * d) * Vn t y - Vn s y ≤ H y + 32000 * d := by
    filter_upwards [volume.ae_ne (zv t), volume.ae_ne (zv s), volume.ae_ne (zv (3.793 + t)), volume.ae_ne (zv (3.793 + s))] with y a b c e
    --> y : Space;  a : y ≠ zv t;  b : y ≠ zv s;  c : y ≠ zv (3.793 + t);  e : y ≠ zv (3.793 + s)
    have l1 := lp _ _ y a b; have l2 := lp _ _ y c e
    --> l1 : 1 / ‖y - zv t‖ ≤ 1 / ‖y - zv s‖ + |s - t| / 2 * (1 / ‖y - zv t‖ ^ 2 + 1 / ‖y - zv s‖ ^ 2)
    --> l2 : 1 / ‖y - zv (3.793 + t)‖ ≤ 1 / ‖y - zv (3.793 + s)‖ + |3.793 + s - (3.793 + t)| / 2 * (1 / ‖y - zv (3.793 + t)‖ ^ 2 + 1 / ‖y - zv (3.793 + s)‖ ^ 2)
    simp only [add_sub_add_left_eq_sub, hd] at l1 l2
    --> l1 : 1 / ‖y - zv t‖ ≤ 1 / ‖y - zv s‖ + d / 2 * (1 / ‖y - zv t‖ ^ 2 + 1 / ‖y - zv s‖ ^ 2)
    --> l2 : 1 / ‖y - zv (3.793 + t)‖ ≤ 1 / ‖y - zv (3.793 + s)‖ + d / 2 * …
    have k (z) := mul_nonneg d0 (sq_nonneg (‖y - zv z‖⁻¹ - 80))
    --> k : ∀ (z : ℝ), 0 ≤ d * (‖y - zv z‖⁻¹ - 80) ^ 2
    simp only [Vn, H, h, div_eq_mul_inv, ← inv_pow] at l1 l2 ⊢
    --> l1 : 1 * ‖y - zv t‖⁻¹ ≤ 1 * ‖y - zv s‖⁻¹ + d * 2⁻¹ * (1 * ‖y - zv t‖⁻¹ ^ 2 + 1 * ‖y - zv s‖⁻¹ ^ 2)
    --> l2 : 1 * ‖y - zv (3.793 + t)‖⁻¹ ≤ 1 * ‖y - zv (3.793 + s)‖⁻¹ + d * 2⁻¹ * (1 * ‖y - zv (3.793 + t)‖⁻¹ ^ 2 + 1 * ‖y - zv (3.793 + s)‖⁻¹ ^ 2)
    --> ⊢ (long)
    linarith [k 0, k (-2.506), k t, k (3.793 + t)]
  have iH (i : Fin 9) : Integrable fun x : Config 9 => H (x i) * ψ x ^ 2 := by simp only [H, h]; /-> ⊢ Integrable (fun x => (2 * d * (1 / ‖x i - zv 0‖ ^ 2) + d / 2 * (1 / ‖x i - zv (-2.506)‖ ^ 2) + 3 * d * (1 / ‖x i - zv t‖ ^ 2) + 2 * d * (1 / ‖x i - zv (3.793 + t)‖ ^ 2) + 3 / 2 * d * (1 / ‖x i - zv s‖ ^ 2) + d * (1 / ‖x i - zv (3.793 + s)‖ ^ 2)) * ψ x ^ 2) volume -/ fun_prop
  have hH (i : Fin 9) : ∫ x : Config 9, H (x i) * ψ x ^ 2 ≤ 40 * d * ∫ x, gradSqOf i ψ x := by
    have k (z) := mul_le_mul_of_nonneg_left (hardy_nucleus hψ i (zv z)) d0
    --> k : ∀ (z : ℝ), d * ∫ (x : Config 9), 1 / ‖x i - zv z‖ ^ 2 * ψ x ^ 2 ≤ d * (4 * ∫ (x : Config 9), gradSqOf i ψ x)
    simp (disch := fun_prop) only [H, h, add_mul, mul_assoc, integral_add, integral_const_mul]
    linarith [k 0, k (-2.506), k t, k (3.793 + t), k s, k (3.793 + s)]
  clear_value H
  have w1 := (regular_molecule 9 5 (nuc t)).weight; have w2 := (regular_molecule 9 5 (nuc s)).weight
  --> w1 : Weight (molecule 9 5 (nuc t)).potential;  w2 : Weight (molecule 9 5 (nuc s)).potential
  have I : (∫ x, (molecule 9 5 (nuc s)).potential x * ψ x ^ 2) - (1 + 80 * d) * (∫ x, (molecule 9 5 (nuc t)).potential x * ψ x ^ 2) - (288000 * d + nuclearRepulsion (nuc s) - (1 + 80 * d) * nuclearRepulsion (nuc t)) * (∫ x, ψ x ^ 2) ≤ ∑ i, ∫ x : Config 9, H (x i) * ψ x ^ 2 := by
    simp (disch := fun_prop) only [← integral_const_mul, ← integral_sub]
    --> ⊢ ∫ (a : Fin 9 → Space), (molecule 9 5 (nuc s)).potential a * ψ a ^ 2 - (1 + 80 * d) * ((molecule 9 5 (nuc t)).potential a * ψ a ^ 2) - … * ψ a ^ 2 ≤ …
    rw [← integral_finsetSum _ fun i _ => iH i]
    --> ⊢ … ≤ ∫ (a : Config 9), ∑ i, H (a i) * ψ a ^ 2
    refine integral_mono_ae (by fun_prop) (integrable_finsetSum _ fun i _ => iH i) ((ae_all_iff.2 (ae_particle (N := 9) pt)).mono fun x hx => ?_)
    --> x : Config 9;  hx : ∀ (i : Fin 9), (1 + 80 * d) * Vn t (x i) - Vn s (x i) ≤ H (x i) + 32000 * d
    --> ⊢ (fun a => …) x ≤ (fun a => ∑ i, H (a i) * ψ a ^ 2) x
    have a := sum_le_sum (s := univ) fun i _ => hx i
    --> a : ∑ i, ((1 + 80 * d) * Vn t (x i) - Vn s (x i)) ≤ ∑ i, (H (x i) + 32000 * d)
    have b : 0 ≤ d * (∑ i, ∑ j ∈ Iio i, 1 / ‖x i - x j‖) * ψ x ^ 2 := by positivity
    simp only [pot_eq, sum_add_distrib, sum_sub_distrib, sum_const, card_univ, Fintype.card_fin, nsmul_eq_mul, Nat.cast_ofNat, ← mul_sum, ← sum_mul] at a ⊢
    --> a : (1 + 80 * d) * ∑ i, Vn t (x i) - ∑ x_1, Vn s (x x_1) ≤ ∑ x_1, H (x x_1) + 9 * (32000 * d)
    --> ⊢ (∑ x_1, ∑ j < x_1, 1 / ‖x x_1 - x j‖ - ∑ x_1, Vn s (x x_1) + nuclearRepulsion (nuc s)) * ψ x ^ 2 - (1 + 80 * d) * ((∑ x_1, ∑ j < x_1, 1 / ‖x x_1 - x j‖ - ∑ x_1, Vn t (x x_1) + nuclearRepulsion (nuc t)) * ψ x ^ 2) - … * ψ x ^ 2 ≤ (∑ i, H (x i)) * ψ x ^ 2
    linarith [mul_le_mul_of_nonneg_right a (sq_nonneg (ψ x))]
  replace I := I.trans (sum_le_sum fun i _ => hH i)
  --> I : … ≤ ∑ i, 40 * d * ∫ (x : Config 9), gradSqOf i ψ x
  rw [h1, ← mul_sum] at I
  --> I : … - … * 1 ≤ 40 * d * ∑ i, ∫ (x : Config 9), gradSqOf i ψ x
  rw [en_eq _ hψ, ← sum_div] at l ⊢
  --> l : Eel s + nuclearRepulsion (nuc s) ≤ (∑ i, ∫ (x : Config 9), gradSqOf i ψ x) / 2 + ∫ (x : Fin 9 → Space), (molecule 9 5 (nuc s)).potential x * ψ x ^ 2
  --> ⊢ … ≤ (∑ i, ∫ (x : Config 9), gradSqOf i ψ x) / 2 + ∫ (x : Fin 9 → Space), (molecule 9 5 (nuc t)).potential x * ψ x ^ 2
  rw [sub_add, sub_le_iff_le_add, div_le_iff₀ (by positivity)]; /-> ⊢ Eel s + 3600 ≤ ((… + …) + (3600 - nuclearRepulsion (nuc t))) * (1 + 80 * d) -/ linarith
theorem Eel_cont : Continuous Eel := by
  refine continuous_iff_continuousAt.2 fun t => ?_
  --> t : ℝ  ⊢ ContinuousAt Eel t
  have a : Continuous fun s => (Eel t + 3600) / (1 + 80 * |t - s|) - 3600 := by fun_prop (disch := intros; /-> ⊢ 1 + 80 * |t - x✝| ≠ 0 -/ positivity)
  have b : Continuous fun s => (Eel t + 3600) * (1 + 80 * |s - t|) - 3600 := by fun_prop
  exact tendsto_of_tendsto_of_tendsto_of_le_of_le (a.tendsto' _ _ (by simp)) (b.tendsto' _ _ (by simp)) (fun s => sub_le_iff_le_add.2 (Eel_lip s t))
    fun s => le_sub_iff_add_le.2 ((div_le_iff₀ (by positivity)).1 (Eel_lip t s))
end W
end
end

-- Module Conc
section
noncomputable section
namespace W
open Real Filter Topology Set
theorem tay (p : ℝ) : ∃ φ : ℝ → ℝ, ContinuousAt φ 0 ∧ φ 0 = p * (p - 1) / 2 ∧ ∀ x, (1 + x) ^ p = 1 + p * x + x ^ 2 * φ x := by
  refine ⟨Function.update (fun x => ((1 + x) ^ p - 1 - p * x) / x ^ 2) 0 (p * (p - 1) / 2), continuousAt_update_same.2 ?_, by simp, fun x => ?_⟩
  --> ⊢ Tendsto (fun x => ((1 + x) ^ p - 1 - p * x) / x ^ 2) (𝓝[≠] 0) (𝓝 (p * (p - 1) / 2))
  · have d (q : ℝ) {x : ℝ} (h : -1 < x) := ((hasDerivAt_id' x).const_add 1).rpow_const (p := q) (.inl (by linarith))
    --> d : ∀ (q : ℝ) {x : ℝ}, -1 < x → HasDerivAt (fun y => (1 + y) ^ q) (1 * q * (1 + x) ^ (q - 1)) x
    have e {x : ℝ} (h : -1 < x) := ((d p h).sub_const 1).fun_sub ((hasDerivAt_id' x).const_mul p)
    --> e : ∀ {x : ℝ}, -1 < x → HasDerivAt (fun i => (1 + i) ^ p - 1 - p * i) (1 * p * (1 + x) ^ (p - 1) - p * 1) x
    have z : (-1 : ℝ) < 0 := by norm_num
    refine HasDerivAt.lhopital_zero_nhdsNE (nhdsWithin_le_nhds ((lt_mem_nhds z).mono fun x h => e h) : ∀ᶠ x in 𝓝[≠] (0 : ℝ), HasDerivAt _ (1 * p * (1 + x) ^ (p - 1) - p * 1) x) (.of_forall (hasDerivAt_pow 2))
      (eventually_mem_nhdsWithin.mono fun x h => by simpa using h) (tendsto_nhdsWithin_of_tendsto_nhds (by simpa using (e z).continuousAt.tendsto))
      (tendsto_nhdsWithin_of_tendsto_nhds ((continuous_pow 2).tendsto' _ _ (by simp))) ?_
    --> ⊢ Tendsto (fun x => (1 * p * (1 + x) ^ (p - 1) - p * 1) / (↑2 * x ^ (2 - 1))) (𝓝[≠] 0) (𝓝 (p * (p - 1) / 2))
    convert ((d (p - 1) z).tendsto_slope_zero.const_mul p).div_const 2 using 2 <;> simp; /-> ⊢ (p * (1 + x✝) ^ (p - 1) - p) / (2 * x✝) = p * (x✝⁻¹ * ((1 + x✝) ^ (p - 1) - 1)) / 2 -/ ring
  --> x : ℝ
  --> ⊢ (1 + x) ^ p = 1 + p * x + x ^ 2 * Function.update (fun x => ((1 + x) ^ p - 1 - p * x) / x ^ 2) 0 (p * (p - 1) / 2) x
  · by_cases h : x = 0
    --> h : x = 0
    · simp [h]
    --> h : ¬x = 0
    · rw [Function.update_of_ne h]; field_simp; /-> ⊢ (1 + x) ^ p = 1 + x * p + ((1 + x) ^ p - 1 - x * p) -/ ring
def ta (t : ℝ) : ℝ := t ^ (-2.6 : ℝ)
def Gt (t : ℝ) : ℝ := Eel t + 187 / t
theorem ta_lt {a b : ℝ} (h : 0 < a) (k : a < b) : ta b < ta a := rpow_lt_rpow_of_neg h k (by norm_num)
theorem c_ta {t : ℝ} (h : 0 < t) : ContinuousAt ta t := continuousAt_rpow_const _ _ (.inl h.ne')
theorem c_GE {t : ℝ} (h : 0 < t) : ContinuousAt Gt t := Eel_cont.continuousAt.add (continuousAt_const.div continuousAt_id h.ne')
theorem no_min {t β : ℝ} (t0 : 4.5 ≤ t) (t1 : t ≤ 8.1) : ¬IsLocalMin (fun t => Gt t - β * ta t) t := by
  intro h
  --> h : IsLocalMin (fun t => Gt t - β * ta t) t  ⊢ False
  have ht : 0 < t := by linarith
  obtain ⟨φ, cφ, φ0, eφ⟩ := tay (-2.6); obtain ⟨χ, cχ, χ0, eχ⟩ := tay (-1)
  --> φ : ℝ → ℝ;  cφ : ContinuousAt φ 0;  φ0 : φ 0 = -2.6 * (-2.6 - 1) / 2
  --> eφ : ∀ (x : ℝ), (1 + x) ^ (-2.6) = 1 + -2.6 * x + x ^ 2 * φ x;  χ : ℝ → ℝ;  cχ : ContinuousAt χ 0
  --> χ0 : χ 0 = -1 * (-1 - 1) / 2;  eχ : ∀ (x : ℝ), (1 + x) ^ (-1) = 1 + -1 * x + x ^ 2 * χ x
  let z : ℝ × ℝ := (0, 1.8)
  have X (c : ℝ) : Tendsto (fun y : ℝ × ℝ => y.1 * (y.2 * y.1 + c)) (𝓝 z) (𝓝 0) := Continuous.tendsto' (by fun_prop) _ _ (by simp [z])
  have Y (c : ℝ) : Tendsto (fun y : ℝ × ℝ => (y.2 * y.1 + c) ^ 2) (𝓝 z) (𝓝 (c ^ 2)) := Continuous.tendsto' (by fun_prop) _ _ (by simp [z])
  have F (c : ℝ) := (((continuous_snd.tendsto z).const_mul (β * ta t * 2.6 - 187 / t)).add ((Y c).mul (((cχ.tendsto.comp (X c)).const_mul (187 / t)).sub ((cφ.tendsto.comp (X c)).const_mul (β * ta t)))))
  --> F : ∀ (c : ℝ), Tendsto (fun x => (β * ta t * 2.6 - 187 / t) * x.2 + (x.2 * x.1 + c) ^ 2 * (187 / t * (χ ∘ fun y => y.1 * (y.2 * y.1 + c)) x - β * ta t * (φ ∘ fun y => y.1 * (y.2 * y.1 + c)) x)) (𝓝 z) (𝓝 ((β * ta t * 2.6 - 187 / t) * z.2 + c ^ 2 * (187 / t * χ 0 - β * ta t * φ 0)))
  have A := ((F 1).add (F (-1))).eventually_lt_const (u := -299 / t) (by simp only [φ0, χ0, z, div_eq_mul_inv]; /-> ⊢ (β * ta t * 2.6 - 187 * t⁻¹) * 1.8 + 1 ^ 2 * (187 * t⁻¹ * (-1 * (-1 - 1) * 2⁻¹) - β * ta t * (-2.6 * (-2.6 - 1) * 2⁻¹)) + ((β * ta t * 2.6 - 187 * t⁻¹) * 1.8 + (-1) ^ 2 * (187 * t⁻¹ * (-1 * (-1 - 1) * 2⁻¹) - β * ta t * (-2.6 * (-2.6 - 1) * 2⁻¹))) < -299 * t⁻¹ -/ linarith [inv_pos.2 ht])
  --> A : ∀ᶠ (a : ℝ × ℝ) in 𝓝 z, (β * ta t * 2.6 - 187 / t) * a.2 + (a.2 * a.1 + 1) ^ 2 * (187 / t * (χ ∘ fun y => y.1 * (y.2 * y.1 + 1)) a - β * ta t * (φ ∘ fun y => y.1 * (y.2 * y.1 + 1)) a) + ((β * ta t * 2.6 - 187 / t) * a.2 + (a.2 * a.1 + -1) ^ 2 * (187 / t * (χ ∘ fun y => y.1 * (y.2 * y.1 + -1)) a - β * ta t * (φ ∘ fun y => y.1 * (y.2 * y.1 + -1)) a)) < -299 / t
  have B (c : ℝ) := ((((X c).const_add 1).const_mul t).eventually (p := fun s => Gt t - β * ta t ≤ Gt s - β * ta s) (by rw [add_zero, mul_one]; exact h)).and ((X c).eventually_const_lt (u := -1) (by norm_num))
  --> B : ∀ (c : ℝ), ∀ᶠ (x : ℝ × ℝ) in 𝓝 z, Gt t - β * ta t ≤ Gt (t * (1 + x.1 * (x.2 * x.1 + c))) - β * ta (t * (1 + x.1 * (x.2 * x.1 + c))) ∧ -1 < x.1 * (x.2 * x.1 + c)
  obtain ⟨r, r0, hr⟩ := Metric.eventually_nhds_iff.1 (A.and ((B 1).and (B (-1))))
  --> r : ℝ;  r0 : r > 0
  obtain ⟨m, w, m0, m1, w1, S⟩ := step (δ := min (r / 20) (1 / 1000)) t0 t1 (by positivity) (min_le_right _ _)
  --> m w : ℝ;  m0 : 0 < m;  m1 : m ≤ min (r / 20) (1 / 1000)
  --> w1 : |w - 1.8| ≤ 10 * min (r / 20) (1 / 1000)
  --> S : Eel (t * (1 + m * (w * m + 1))) + Eel (t * (1 + m * (w * m + -1))) ≤ 2 * Eel t + 299 * (m ^ 2 / t)
  have := min_le_left (r / 20) (1 / 1000)
  --> this : min (r / 20) (1 / 1000) ≤ r / 20
  obtain ⟨a, ⟨b1, b2⟩, c1, c2⟩ := hr (y := (m, w)) (by simp only [Prod.dist_eq, z, Real.dist_eq, sub_zero, abs_of_pos m0]; /-> ⊢ max m |w - 1.8| < r -/ exact max_lt (by linarith) (by linarith))
  --> a : (β * ta t * 2.6 - 187 / t) * (m, w).2 + ((m, w).2 * (m, w).1 + 1) ^ 2 * (187 / t * (χ ∘ fun y => y.1 * (y.2 * y.1 + 1)) (m, w) - β * ta t * (φ ∘ fun y => y.1 * (y.2 * y.1 + 1)) (m, w)) + ((β * ta t * 2.6 - 187 / t) * (m, w).2 + ((m, w).2 * (m, w).1 + -1) ^ 2 * (187 / t * (χ ∘ fun y => y.1 * (y.2 * y.1 + -1)) (m, w) - β * ta t * (φ ∘ fun y => y.1 * (y.2 * y.1 + -1)) (m, w))) < -299 / t
  --> b1 : Gt t - β * ta t ≤ Gt (t * (1 + (m, w).1 * ((m, w).2 * (m, w).1 + 1))) - β * ta (t * (1 + (m, w).1 * ((m, w).2 * (m, w).1 + 1)))
  --> b2 : -1 < (m, w).1 * ((m, w).2 * (m, w).1 + 1)
  --> c1 : Gt t - β * ta t ≤ Gt (t * (1 + (m, w).1 * ((m, w).2 * (m, w).1 + -1))) - β * ta (t * (1 + (m, w).1 * ((m, w).2 * (m, w).1 + -1)))
  --> c2 : -1 < (m, w).1 * ((m, w).2 * (m, w).1 + -1)
  have e {x : ℝ} (h : -1 < x) : Gt (t * (1 + x)) - β * ta (t * (1 + x)) = Eel (t * (1 + x)) + 187 / t * (1 + x) ^ (-1 : ℝ) - β * ta t * (1 + x) ^ (-2.6 : ℝ) := by
    rw [Gt, ta, mul_rpow ht.le (by linarith), rpow_neg_one, ← div_div, ta]; /-> ⊢ Eel (t * (1 + x)) + 187 / t / (1 + x) - β * (t ^ (-2.6) * (1 + x) ^ (-2.6)) = Eel (t * (1 + x)) + 187 / t * (1 + x)⁻¹ - β * t ^ (-2.6) * (1 + x) ^ (-2.6) -/ ring
  rw [e b2, eφ, eχ, Gt] at b1; rw [e c2, eφ, eχ, Gt] at c1
  --> b1 : Eel t + 187 / t - β * ta t ≤ Eel … + 187 / t * (1 + -1 * ((m, w).1 * ((m, w).2 * (m, w).1 + 1)) + ((m, w).1 * ((m, w).2 * (m, w).1 + 1)) ^ 2 * χ ((m, w).1 * ((m, w).2 * (m, w).1 + 1))) - β * ta t * (1 + -2.6 * ((m, w).1 * ((m, w).2 * (m, w).1 + 1)) + ((m, w).1 * ((m, w).2 * (m, w).1 + 1)) ^ 2 * φ ((m, w).1 * ((m, w).2 * (m, w).1 + 1)))
  --> c1 : Eel t + 187 / t - β * ta t ≤ Eel … + 187 / t * (1 + -1 * ((m, w).1 * ((m, w).2 * (m, w).1 + -1)) + ((m, w).1 * ((m, w).2 * (m, w).1 + -1)) ^ 2 * χ ((m, w).1 * ((m, w).2 * (m, w).1 + -1))) - β * ta t * (1 + -2.6 * ((m, w).1 * ((m, w).2 * (m, w).1 + -1)) + ((m, w).1 * ((m, w).2 * (m, w).1 + -1)) ^ 2 * φ ((m, w).1 * ((m, w).2 * (m, w).1 + -1)))
  simp only [Function.comp, div_eq_mul_inv] at a b1 c1 S
  --> a : (β * ta t * 2.6 - 187 * t⁻¹) * w + (w * m + 1) ^ 2 * (187 * t⁻¹ * χ (m * (w * m + 1)) - β * ta t * φ (m * (w * m + 1))) + ((β * ta t * 2.6 - 187 * t⁻¹) * w + (w * m + -1) ^ 2 * (187 * t⁻¹ * χ (m * (w * m + -1)) - β * ta t * φ (m * (w * m + -1)))) < -299 * t⁻¹
  --> b1 : Eel t + 187 * t⁻¹ - β * ta t ≤ Eel (t * (1 + m * (w * m + 1))) + 187 * t⁻¹ * (1 + -1 * (m * (w * m + 1)) + (m * (w * m + 1)) ^ 2 * χ (m * (w * m + 1))) - β * ta t * (1 + -2.6 * (m * (w * m + 1)) + (m * (w * m + 1)) ^ 2 * φ (m * (w * m + 1)))
  --> c1 : Eel t + 187 * t⁻¹ - β * ta t ≤ Eel (t * (1 + m * (w * m + -1))) + 187 * t⁻¹ * (1 + -1 * (m * (w * m + -1)) + (m * (w * m + -1)) ^ 2 * χ (m * (w * m + -1))) - β * ta t * (1 + -2.6 * (m * (w * m + -1)) + (m * (w * m + -1)) ^ 2 * φ (m * (w * m + -1)))
  --> S : Eel (t * (1 + m * (w * m + 1))) + Eel (t * (1 + m * (w * m + -1))) ≤ 2 * Eel t + 299 * (m ^ 2 * t⁻¹)
  linarith [mul_lt_mul_of_pos_left a (pow_pos m0 2)]
theorem chord {a b t α β : ℝ} (a0 : 4.5 ≤ a) (b1 : b ≤ 8.1) (ht : t ∈ Icc a b) (ha : α + β * ta a ≤ Gt a) (hb : α + β * ta b ≤ Gt b) : α + β * ta t ≤ Gt t := by
  obtain ⟨s, hs, m⟩ := isCompact_Icc.exists_isMinOn ⟨t, ht⟩ (f := fun t => Gt t - β * ta t) fun x hx =>
    have : 0 < x := by linarith [hx.1]
    ((c_GE this).sub ((c_ta this).const_mul β)).continuousWithinAt
  --> s : ℝ;  hs : s ∈ Icc a b;  m : IsMinOn (fun t => Gt t - β * ta t) (Icc a b) s
  have k : Gt s - β * ta s ≤ Gt t - β * ta t := m ht
  rcases hs.1.eq_or_lt with rfl | l; /-> hs : a ∈ Icc a b;  m : IsMinOn (fun t => Gt t - β * ta t) (Icc a b) a;  k : Gt a - β * ta a ≤ Gt t - β * ta t -/ linarith
  --> l : a < s
  rcases hs.2.eq_or_lt with rfl | r; /-> b1 : s ≤ 8.1;  ht : t ∈ Icc a s;  hb : α + β * ta s ≤ Gt s;  hs : s ∈ Icc a s;  m : IsMinOn (fun t => Gt t - β * ta t) (Icc a s) s -/ linarith
  --> r : s < b
  exact (no_min (by linarith) (by linarith) (m.isLocalMin (Icc_mem_nhds l r))).elim
theorem tangent {s : ℝ} (s0 : 4.5 < s) (s1 : s < 8.1) : ∃ β, ∀ t ∈ Icc (4.5 : ℝ) 8.1, Gt t ≤ (Gt s - β * ta s) + β * ta t := by
  obtain ⟨β, u, l⟩ := exists_between_of_forall_le (s := (fun a => (Gt a - Gt s) / (ta a - ta s)) '' Ico 4.5 s) (t := (fun b => (Gt s - Gt b) / (ta s - ta b)) '' Ioc s 8.1)
    ((nonempty_Ico.2 s0).image _) ((nonempty_Ioc.2 s1).image _) (by
      --> ⊢ ∀ x ∈ (fun a => (Gt a - Gt s) / (ta a - ta s)) '' Ico 4.5 s, ∀ y ∈ (fun b => (Gt s - Gt b) / (ta s - ta b)) '' Ioc s 8.1, x ≤ y
      rintro _ ⟨a, ha, rfl⟩ _ ⟨b, hb, rfl⟩
      --> a : ℝ;  ha : a ∈ Ico 4.5 s;  b : ℝ;  hb : b ∈ Ioc s 8.1
      --> ⊢ (fun a => (Gt a - Gt s) / (ta a - ta s)) a ≤ (fun b => (Gt s - Gt b) / (ta s - ta b)) b
      have p := sub_pos.2 (ta_lt (by linarith [ha.1]) ha.2); have q := sub_pos.2 (ta_lt (by linarith) hb.1)
      --> p : 0 < ta a - ta s;  q : 0 < ta s - ta b
      obtain ⟨β, e⟩ : ∃ β, β * (ta a - ta b) = Gt a - Gt b := ⟨_, div_mul_cancel₀ _ (by linarith)⟩
      have := chord (α := Gt a - β * ta a) (β := β) ha.1 hb.2 ⟨ha.2.le, hb.1.le⟩ (by linarith) (by linarith)
      --> this : Gt a - β * ta a + β * ta s ≤ Gt s
      exact le_trans (b := β) ((div_le_iff₀ p).2 (by linarith)) ((le_div_iff₀ q).2 (by linarith)))
  --> β : ℝ;  u : β ∈ upperBounds ((fun a => (Gt a - Gt s) / (ta a - ta s)) '' Ico 4.5 s)
  --> l : β ∈ lowerBounds ((fun b => (Gt s - Gt b) / (ta s - ta b)) '' Ioc s 8.1)
  refine ⟨β, fun t ht => ?_⟩
  --> t : ℝ;  ht : t ∈ Icc 4.5 8.1
  rcases lt_trichotomy t s with h | rfl | h
  --> h : t < s
  · linarith [(div_le_iff₀ (sub_pos.2 (ta_lt (by linarith [ht.1]) h))).1 (u ⟨t, ⟨ht.1, h⟩, rfl⟩)]
  --> s0 : 4.5 < t;  s1 : t < 8.1
  --> u : β ∈ upperBounds ((fun a => (Gt a - Gt t) / (ta a - ta t)) '' Ico 4.5 t)
  --> l : β ∈ lowerBounds ((fun b => (Gt t - Gt b) / (ta t - ta b)) '' Ioc t 8.1)
  --> ⊢ Gt t ≤ Gt t - β * ta t + β * ta t
  · linarith
  --> h : s < t
  · linarith [(le_div_iff₀ (sub_pos.2 (ta_lt (by linarith) h))).1 (l ⟨t, ⟨h, ht.2⟩, rfl⟩)]
theorem ii {f : ℝ → ℝ} {a b : ℝ} (h : ∀ {t}, 0 < t → ContinuousAt f t) (ha : 0 < a) (ab : a ≤ b) : IntervalIntegrable f volume a b :=
  ContinuousOn.intervalIntegrable_of_Icc ab fun _ hx => (h (ha.trans_le hx.1)).continuousWithinAt
theorem int_line {a b : ℝ} (ha : 0 < a) (ab : a ≤ b) (α β : ℝ) : ∫ t in a..b, α + β * ta t = α * (b - a) + β * ((a ^ (-1.6 : ℝ) - b ^ (-1.6 : ℝ)) / 1.6) := by
  rw [intervalIntegral.integral_add (by simp) ((ii c_ta ha ab).const_mul β), intervalIntegral.integral_const_mul]
  --> ⊢ (∫ (x : ℝ) in a..b, α) + β * ∫ (x : ℝ) in a..b, ta x = α * (b - a) + β * ((a ^ (-1.6) - b ^ (-1.6)) / 1.6)
  simp only [ta]; rw [integral_rpow (.inr ⟨by norm_num, notMem_uIcc_of_lt ha (ha.trans_le ab)⟩)]; norm_num; /-> ⊢ (b - a) * α + β * ((b ^ (-(8 / 5)) - a ^ (-(8 / 5))) / -(8 / 5)) = α * (b - a) + β * ((a ^ (-(8 / 5)) - b ^ (-(8 / 5))) / (8 / 5)) -/ ring
theorem cell_lo {a b A B : ℝ} (a0 : 4.5 ≤ a) (ab : a < b) (b1 : b ≤ 8.1) (ha : A ≤ Gt a) (hb : B ≤ Gt b) :
    A * (b - a) + (A - B) / (ta a - ta b) * ((a ^ (-1.6 : ℝ) - b ^ (-1.6 : ℝ)) / 1.6 - ta a * (b - a)) ≤ ∫ t in a..b, Gt t := by
  have p : 0 < a := by linarith
  have e := div_mul_cancel₀ (A - B) (sub_pos.2 (ta_lt p ab)).ne'
  --> e : (A - B) / (ta a - ta b) * (ta a - ta b) = A - B
  generalize (A - B) / (ta a - ta b) = β at *
  --> β : ℝ;  e : β * (ta a - ta b) = A - B
  --> ⊢ A * (b - a) + β * ((a ^ (-1.6) - b ^ (-1.6)) / 1.6 - ta a * (b - a)) ≤ ∫ (t : ℝ) in a..b, Gt t
  have := intervalIntegral.integral_mono_on ab.le (ii (f := fun t => (A - β * ta a) + β * ta t) (fun h => ((c_ta h).const_mul _).const_add _) p ab.le) (ii c_GE p ab.le) fun t ht => chord a0 b1 ht (by linarith) (by linarith)
  --> this : ∫ (u : ℝ) in a..b, A - β * ta a + β * ta u ≤ ∫ (u : ℝ) in a..b, Gt u
  rw [int_line p ab.le] at this; /-> this : (A - β * ta a) * (b - a) + β * ((a ^ (-1.6) - b ^ (-1.6)) / 1.6) ≤ ∫ (u : ℝ) in a..b, Gt u -/ linarith
theorem cell_hi {a b s : ℝ} (a0 : 4.5 ≤ a) (ab : a < b) (b1 : b ≤ 8.1) (s0 : 4.5 < s) (s1 : s < 8.1) (e : (a ^ (-1.6 : ℝ) - b ^ (-1.6 : ℝ)) / 1.6 = ta s * (b - a)) : ∫ t in a..b, Gt t ≤ Gt s * (b - a) := by
  have p : 0 < a := by linarith
  obtain ⟨β, h⟩ := tangent s0 s1
  --> β : ℝ;  h : ∀ t ∈ Icc 4.5 8.1, Gt t ≤ Gt s - β * ta s + β * ta t
  have := intervalIntegral.integral_mono_on ab.le (ii c_GE p ab.le) (ii (f := fun t => (Gt s - β * ta s) + β * ta t) (fun h => ((c_ta h).const_mul _).const_add _) p ab.le) fun t ht => h t ⟨a0.trans ht.1, ht.2.trans b1⟩
  --> this : ∫ (u : ℝ) in a..b, Gt u ≤ ∫ (u : ℝ) in a..b, Gt s - β * ta s + β * ta u
  rw [int_line p ab.le, e] at this; /-> this : ∫ (u : ℝ) in a..b, Gt u ≤ (Gt s - β * ta s) * (b - a) + β * (ta s * (b - a)) -/ linarith
def AN (t : ℝ) : ℝ := (4 / 2.506 + 6 / 3.793) * t - 175 * log t + 8 * log (t + 3.793) + 3 * log (t + 2.506) + 2 * log (t + 6.299)
theorem quant_eq : quantity = ((∫ t in (4.5 : ℝ)..8.1, Gt t) + (AN 8.1 - AN 4.5)) / (8.1 - 4.5) := by
  let f := fun t : ℝ => (4 / 2.506 + 6 / 3.793) * 1 - 175 * (1 / t) + 8 * (1 / (t + 3.793)) + 3 * (1 / (t + 2.506)) + 2 * (1 / (t + 6.299))
  have p {t : ℝ} (h : t ∈ uIcc 4.5 8.1) : 0 < t := by rw [uIcc_of_le (by norm_num)] at h; /-> h : t ∈ Icc 4.5 8.1 -/ linarith [h.1]
  have i : IntervalIntegrable f volume 4.5 8.1 := ii (fun h => by unfold f; fun_prop (disch := positivity)) (by norm_num) (by norm_num)
  rw [← intervalIntegral.integral_eq_sub_of_hasDerivAt (f := AN) (fun t h => ?_) i, ← intervalIntegral.integral_add (ii c_GE (by norm_num) (by norm_num)) i, quantity]
  --> ⊢ (∫ (t : ℝ) in 4.5..8.1, curve t) / (8.1 - 4.5) = (∫ (x : ℝ) in 4.5..8.1, Gt x + f x) / (8.1 - 4.5)
  · congr 1; refine intervalIntegral.integral_congr fun t h => ?_
    --> t : ℝ;  h : t ∈ uIcc 4.5 8.1  ⊢ curve t = Gt t + f t
    have := p h
    --> this : 0 < t
    have : nuclearRepulsion (nuc t) = f t + 187 / t := by
      simp only [nuc, nuclearRepulsion, List.map, List.sum_cons, List.sum_nil, zv_dist, f]
      --> ⊢ 4 * 1 / |0 - -2.506| + (4 * 3 / |0 - t| + (4 * 2 / |0 - (3.793 + t)| + 0)) + (1 * 3 / |-2.506 - t| + (1 * 2 / |-2.506 - (3.793 + t)| + 0) + (3 * 2 / |t - (3.793 + t)| + 0 + (0 + 0))) = (4 / 2.506 + 6 / 3.793) * 1 - 175 * (1 / t) + 8 * (1 / (t + 3.793)) + 3 * (1 / (t + 2.506)) + 2 * (1 / (t + 6.299)) + 187 / t
      rw [abs_of_pos (by norm_num)]; repeat rw [abs_of_neg (by linarith)]
      --> ⊢ 4 * 1 / (0 - -2.506) + (4 * 3 / -(0 - t) + (4 * 2 / -(0 - (3.793 + t)) + 0)) + (1 * 3 / -(-2.506 - t) + (1 * 2 / -(-2.506 - (3.793 + t)) + 0) + (3 * 2 / -(t - (3.793 + t)) + 0 + (0 + 0))) = …
      ring_nf
    simp only [curve, nuc_eq, Gt, Eel, this]; /-> ⊢ (molecule 9 5 (nuc t)).groundEnergy = (molecule 9 5 (nuc t)).groundEnergy - (f t + 187 / t) + 187 / t + f t -/ ring
  --> t : ℝ;  h : t ∈ uIcc 4.5 8.1  ⊢ HasDerivAt AN (f t) t
  · have t0 := p h; have d := hasDerivAt_id' t
    --> t0 : 0 < t;  d : HasDerivAt (fun x => x) 1 t
    exact ((((d.const_mul _).fun_sub ((d.log t0.ne').const_mul _)).fun_add (((d.add_const _).log (by positivity)).const_mul _)).fun_add (((d.add_const _).log (by positivity)).const_mul _)).fun_add (((d.add_const _).log (by positivity)).const_mul _)
end W
end
end

-- Module Dat
def Dat.Facts : Prop :=
  (((Numerics.«ms» (0 : ℕ)) = (0 : ℝ)) ∧ (((Numerics.«ms» ((Numerics.«nms») + (1 : ℕ))) = (0 : ℝ)) ∧ (∀ «i» : ℕ, «i» < ((Numerics.«nms») + (1 : ℕ)) → ((0 : ℝ) ≤ (Numerics.«ms» «i»))))) ∧
  ((∀ «a» : ℕ, «a» < (4 : ℕ) → (((0 : ℝ) < (Numerics.«th» «a»)) ∧ (((0 : ℝ) < … (the rest restates the numerics in Lean)
section
namespace Numerics
theorem Tu_k0_eq (g w s t j l x0 x1 : ℕ) : Tu_k0 g w s t j l x0 x1 = Tu_f g w s t j l := by
  unfold Tu_k0
  --> ⊢ (if Tu_d00 g w x0 x1 = s ∧ Tu_d01 g w x0 x1 = t ∧ Tu_d02 g w x0 x1 = j ∧ Tu_d03 g w x0 x1 = l ∧ Tu_c g w s t j l = 1 then Tu_t0 g w x0 x1 else Tu_f g w s t j l) = Tu_f g w s t j l
  refine ite_eq_right_iff.2 fun h => ?_
  --> h : Tu_d00 g w x0 x1 = s ∧ Tu_d01 g w x0 x1 = t ∧ Tu_d02 g w x0 x1 = j ∧ Tu_d03 g w x0 x1 = l ∧ Tu_c g w s t j l = 1
  --> ⊢ Tu_t0 g w x0 x1 = Tu_f g w s t j l
  simp only [Tu_t0, h, if_true]
theorem Tu_eq (g w s t j l : ℕ) : Tu g w s t j l = Tu_f g w s t j l := by
  simp only [Tu, Tu_k0_eq, ite_self]
theorem Tw_k0_eq (g w s t j l x0 x1 : ℕ) : Tw_k0 g w s t j l x0 x1 = Tw_f g w s t j l := by
  unfold Tw_k0
  --> ⊢ (if Tw_d00 g w x0 x1 = s ∧ Tw_d01 g w x0 x1 = t ∧ Tw_d02 g w x0 x1 = j ∧ Tw_d03 g w x0 x1 = l ∧ Tw_c g w s t j l = 1 then Tw_t0 g w x0 x1 else Tw_f g w s t j l) = Tw_f g w s t j l
  refine ite_eq_right_iff.2 fun h => ?_
  --> h : Tw_d00 g w x0 x1 = s ∧ Tw_d01 g w x0 x1 = t ∧ Tw_d02 g w x0 x1 = j ∧ Tw_d03 g w x0 x1 = l ∧ Tw_c g w s t j l = 1
  --> ⊢ Tw_t0 g w x0 x1 = Tw_f g w s t j l
  simp only [Tw_t0, h, if_true]
theorem Tw_eq (g w s t j l : ℕ) : Tw g w s t j l = Tw_f g w s t j l := by
  simp only [Tw, Tw_k0_eq, ite_self]
theorem rwm_k0_eq (g w y s t k n x0 x1 x2 x3 : ℕ) : rwm_k0 g w y s t k n x0 x1 x2 x3 = rwm_f g w y s t k n := by
  unfold rwm_k0
  --> ⊢ (if rwm_d00 g w x0 x1 x2 x3 = y ∧ rwm_d01 g w x0 x1 x2 x3 = s ∧ rwm_d02 g w x0 x1 x2 x3 = t ∧ rwm_d03 g w x0 x1 x2 x3 = k ∧ rwm_d04 g w x0 x1 x2 x3 = n ∧ rwm_c g w y s t k n = 1 then rwm_t0 g w x0 x1 x2 x3 else rwm_f g w y s t k n) = rwm_f g w y s t k n
  refine ite_eq_right_iff.2 fun h => ?_
  --> h : rwm_d00 g w x0 x1 x2 x3 = y ∧ rwm_d01 g w x0 x1 x2 x3 = s ∧ rwm_d02 g w x0 x1 x2 x3 = t ∧ rwm_d03 g w x0 x1 x2 x3 = k ∧ rwm_d04 g w x0 x1 x2 x3 = n ∧ rwm_c g w y s t k n = 1
  --> ⊢ rwm_t0 g w x0 x1 x2 x3 = rwm_f g w y s t k n
  simp only [rwm_t0, h, if_true]
theorem rwm_eq (g w y s t k n : ℕ) : rwm g w y s t k n = rwm_f g w y s t k n := by
  simp only [rwm, rwm_k0_eq, ite_self]
theorem mo_k0_eq (g w y s t k n x0 x1 x2 x3 : ℕ) : mo_k0 g w y s t k n x0 x1 x2 x3 = mo_f g w y s t k n := by
  unfold mo_k0
  --> ⊢ (if mo_d00 g w x0 x1 x2 x3 = y ∧ mo_d01 g w x0 x1 x2 x3 = s ∧ mo_d02 g w x0 x1 x2 x3 = t ∧ mo_d03 g w x0 x1 x2 x3 = k ∧ mo_d04 g w x0 x1 x2 x3 = n ∧ mo_c g w y s t k n = 1 then mo_t0 g w x0 x1 x2 x3 else mo_f g w y s t k n) = mo_f g w y s t k n
  refine ite_eq_right_iff.2 fun h => ?_
  --> h : mo_d00 g w x0 x1 x2 x3 = y ∧ mo_d01 g w x0 x1 x2 x3 = s ∧ mo_d02 g w x0 x1 x2 x3 = t ∧ mo_d03 g w x0 x1 x2 x3 = k ∧ mo_d04 g w x0 x1 x2 x3 = n ∧ mo_c g w y s t k n = 1
  --> ⊢ mo_t0 g w x0 x1 x2 x3 = mo_f g w y s t k n
  simp only [mo_t0, h, if_true]
theorem mo_eq (g w y s t k n : ℕ) : mo g w y s t k n = mo_f g w y s t k n := by
  simp only [mo, mo_k0_eq, ite_self]
theorem pI_k0_eq (g w y i j x0 x1 x2 : ℕ) : pI_k0 g w y i j x0 x1 x2 = pI_f g w y i j := by
  unfold pI_k0
  --> ⊢ (if pI_d00 g w x0 x1 x2 = y ∧ pI_d01 g w x0 x1 x2 = i ∧ pI_d02 g w x0 x1 x2 = j ∧ pI_c g w y i j = 1 then pI_t0 g w x0 x1 x2 else pI_f g w y i j) = pI_f g w y i j
  refine ite_eq_right_iff.2 fun h => ?_
  --> h : pI_d00 g w x0 x1 x2 = y ∧ pI_d01 g w x0 x1 x2 = i ∧ pI_d02 g w x0 x1 x2 = j ∧ pI_c g w y i j = 1
  --> ⊢ pI_t0 g w x0 x1 x2 = pI_f g w y i j
  simp only [pI_t0, h, if_true]
theorem pI_eq (g w y i j : ℕ) : pI g w y i j = pI_f g w y i j := by
  simp only [pI, pI_k0_eq, ite_self]
theorem hf_k0_eq (g w y q i x0 x1 x2 : ℕ) : hf_k0 g w y q i x0 x1 x2 = hf_f g w y q i := by
  unfold hf_k0
  --> ⊢ (if hf_d00 g w x0 x1 x2 = y ∧ hf_d01 g w x0 x1 x2 = q ∧ hf_d02 g w x0 x1 x2 = i ∧ hf_c g w y q i = 1 then hf_t0 g w x0 x1 x2 else hf_f g w y q i) = hf_f g w y q i
  refine ite_eq_right_iff.2 fun h => ?_
  --> h : hf_d00 g w x0 x1 x2 = y ∧ hf_d01 g w x0 x1 x2 = q ∧ hf_d02 g w x0 x1 x2 = i ∧ hf_c g w y q i = 1
  --> ⊢ hf_t0 g w x0 x1 x2 = hf_f g w y q i
  simp only [hf_t0, h, if_true]
theorem hf_eq (g w y q i : ℕ) : hf g w y q i = hf_f g w y q i := by
  simp only [hf, hf_k0_eq, ite_self]
theorem Ex_k0_eq (g s t i j k x0 x1 x2 x3 x4 : ℕ) : Ex_k0 g s t i j k x0 x1 x2 x3 x4 = Ex_f g s t i j k := by
  unfold Ex_k0
  --> ⊢ (if Ex_d00 g x0 x1 x2 x3 x4 = s ∧ Ex_d01 g x0 x1 x2 x3 x4 = t ∧ Ex_d02 g x0 x1 x2 x3 x4 = i ∧ Ex_d03 g x0 x1 x2 x3 x4 = j ∧ Ex_d04 g x0 x1 x2 x3 x4 = k ∧ Ex_c g s t i j k = 1 then Ex_t0 g x0 x1 x2 x3 x4 else Ex_f g s t i j k) = Ex_f g s t i j k
  refine ite_eq_right_iff.2 fun h => ?_
  --> h : Ex_d00 g x0 x1 x2 x3 x4 = s ∧ Ex_d01 g x0 x1 x2 x3 x4 = t ∧ Ex_d02 g x0 x1 x2 x3 x4 = i ∧ Ex_d03 g x0 x1 x2 x3 x4 = j ∧ Ex_d04 g x0 x1 x2 x3 x4 = k ∧ Ex_c g s t i j k = 1
  --> ⊢ Ex_t0 g x0 x1 x2 x3 x4 = Ex_f g s t i j k
  simp only [Ex_t0, h, if_true]
theorem Ex_eq (g s t i j k : ℕ) : Ex g s t i j k = Ex_f g s t i j k := by
  simp only [Ex, Ex_k0_eq, ite_self]
theorem Ez_k0_eq (g s t i j k x0 x1 x2 x3 x4 : ℕ) : Ez_k0 g s t i j k x0 x1 x2 x3 x4 = Ez_f g s t i j k := by
  unfold Ez_k0
  --> ⊢ (if Ez_d00 g x0 x1 x2 x3 x4 = s ∧ Ez_d01 g x0 x1 x2 x3 x4 = t ∧ Ez_d02 g x0 x1 x2 x3 x4 = i ∧ Ez_d03 g x0 x1 x2 x3 x4 = j ∧ Ez_d04 g x0 x1 x2 x3 x4 = k ∧ Ez_c g s t i j k = 1 then Ez_t0 g x0 x1 x2 x3 x4 else Ez_f g s t i j k) = Ez_f g s t i j k
  refine ite_eq_right_iff.2 fun h => ?_
  --> h : Ez_d00 g x0 x1 x2 x3 x4 = s ∧ Ez_d01 g x0 x1 x2 x3 x4 = t ∧ Ez_d02 g x0 x1 x2 x3 x4 = i ∧ Ez_d03 g x0 x1 x2 x3 x4 = j ∧ Ez_d04 g x0 x1 x2 x3 x4 = k ∧ Ez_c g s t i j k = 1
  --> ⊢ Ez_t0 g x0 x1 x2 x3 x4 = Ez_f g s t i j k
  simp only [Ez_t0, h, if_true]
theorem Ez_eq (g s t i j k : ℕ) : Ez g s t i j k = Ez_f g s t i j k := by
  simp only [Ez, Ez_k0_eq, ite_self]
theorem Fn_k0_eq (g s t u v n x0 x1 x2 : ℕ) : Fn_k0 g s t u v n x0 x1 x2 = Fn_f g s t u v n := by
  unfold Fn_k0
  --> ⊢ (if Fn_d00 g x0 x1 x2 = s ∧ Fn_d01 g x0 x1 x2 = t ∧ Fn_d02 g x0 x1 x2 = u ∧ Fn_d03 g x0 x1 x2 = v ∧ Fn_d04 g x0 x1 x2 = n ∧ Fn_c g s t u v n = 1 then Fn_t0 g x0 x1 x2 else Fn_f g s t u v n) = Fn_f g s t u v n
  refine ite_eq_right_iff.2 fun h => ?_
  --> h : Fn_d00 g x0 x1 x2 = s ∧ Fn_d01 g x0 x1 x2 = t ∧ Fn_d02 g x0 x1 x2 = u ∧ Fn_d03 g x0 x1 x2 = v ∧ Fn_d04 g x0 x1 x2 = n ∧ Fn_c g s t u v n = 1
  --> ⊢ Fn_t0 g x0 x1 x2 = Fn_f g s t u v n
  simp only [Fn_t0, h, if_true]
theorem Fn_eq (g s t u v n : ℕ) : Fn g s t u v n = Fn_f g s t u v n := by
  simp only [Fn, Fn_k0_eq, ite_self]
theorem e3_k0_eq (g i j k l x0 x1 : ℕ) : e3_k0 g i j k l x0 x1 = e3_f g i j k l := by
  unfold e3_k0
  --> ⊢ (if e3_d00 g x0 x1 = i ∧ e3_d01 g x0 x1 = j ∧ e3_d02 g x0 x1 = k ∧ e3_d03 g x0 x1 = l ∧ e3_c g i j k l = 1 then e3_t0 g x0 x1 else e3_f g i j k l) = e3_f g i j k l
  refine ite_eq_right_iff.2 fun h => ?_
  --> h : e3_d00 g x0 x1 = i ∧ e3_d01 g x0 x1 = j ∧ e3_d02 g x0 x1 = k ∧ e3_d03 g x0 x1 = l ∧ e3_c g i j k l = 1
  --> ⊢ e3_t0 g x0 x1 = e3_f g i j k l
  simp only [e3_t0, h, if_true]
theorem e3_k1_eq (g i j k l x0 x1 : ℕ) : e3_k1 g i j k l x0 x1 = e3_f g i j k l := by
  unfold e3_k1
  refine ite_eq_right_iff.2 fun h => ?_
  simp only [e3_t1, h, if_true]
theorem e3_k2_eq (g i j k l x0 x1 : ℕ) : e3_k2 g i j k l x0 x1 = e3_f g i j k l := by
  unfold e3_k2
  refine ite_eq_right_iff.2 fun h => ?_
  simp only [e3_t2, h, if_true]
theorem e3_k3_eq (g i j k l x0 x1 : ℕ) : e3_k3 g i j k l x0 x1 = e3_f g i j k l := by
  unfold e3_k3
  refine ite_eq_right_iff.2 fun h => ?_
  simp only [e3_t3, h, if_true]
theorem e3_eq (g i j k l : ℕ) : e3 g i j k l = e3_f g i j k l := by
  simp only [e3, e3_k0_eq, e3_k1_eq, e3_k2_eq, e3_k3_eq, ite_self]

-- Left out here: 9 repetitive declarations (e5_k0_eq, e5_k1_eq, e5_k2_eq, …, T1_k3_eq).
theorem T1_eq (g i j l q : ℕ) : T1 g i j l q = T1_f g i j l q := by
  simp only [T1, T1_k0_eq, T1_k1_eq, T1_k2_eq, T1_k3_eq, ite_self]
theorem T2_k0_eq (g i j p q x0 x1 : ℕ) : T2_k0 g i j p q x0 x1 = T2_f g i j p q := by
  unfold T2_k0
  refine ite_eq_right_iff.2 fun h => ?_
  simp only [T2_t0, h, if_true]
theorem T2_k1_eq (g i j p q x0 x1 : ℕ) : T2_k1 g i j p q x0 x1 = T2_f g i j p q := by
  unfold T2_k1
  refine ite_eq_right_iff.2 fun h => ?_
  simp only [T2_t1, h, if_true]
theorem T2_k2_eq (g i j p q x0 x1 : ℕ) : T2_k2 g i j p q x0 x1 = T2_f g i j p q := by
  unfold T2_k2
  refine ite_eq_right_iff.2 fun h => ?_
  simp only [T2_t2, h, if_true]
theorem T2_k3_eq (g i j p q x0 x1 : ℕ) : T2_k3 g i j p q x0 x1 = T2_f g i j p q := by
  unfold T2_k3
  refine ite_eq_right_iff.2 fun h => ?_
  simp only [T2_t3, h, if_true]
theorem T2_eq (g i j p q : ℕ) : T2 g i j p q = T2_f g i j p q := by
  simp only [T2, T2_k0_eq, T2_k1_eq, T2_k2_eq, T2_k3_eq, ite_self]
theorem T3_k0_eq (g p q i s x0 x1 : ℕ) : T3_k0 g p q i s x0 x1 = T3_f g p q i s := by
  unfold T3_k0
  refine ite_eq_right_iff.2 fun h => ?_
  simp only [T3_t0, h, if_true]
theorem T3_k1_eq (g p q i s x0 x1 : ℕ) : T3_k1 g p q i s x0 x1 = T3_f g p q i s := by
  unfold T3_k1
  refine ite_eq_right_iff.2 fun h => ?_
  simp only [T3_t1, h, if_true]
theorem T3_k2_eq (g p q i s x0 x1 : ℕ) : T3_k2 g p q i s x0 x1 = T3_f g p q i s := by
  unfold T3_k2
  refine ite_eq_right_iff.2 fun h => ?_
  simp only [T3_t2, h, if_true]
theorem T3_k3_eq (g p q i s x0 x1 : ℕ) : T3_k3 g p q i s x0 x1 = T3_f g p q i s := by
  unfold T3_k3
  refine ite_eq_right_iff.2 fun h => ?_
  simp only [T3_t3, h, if_true]
theorem T3_eq (g p q i s : ℕ) : T3 g p q i s = T3_f g p q i s := by
  simp only [T3, T3_k0_eq, T3_k1_eq, T3_k2_eq, T3_k3_eq, ite_self]
theorem T4_k0_eq (g p q r s x0 x1 : ℕ) : T4_k0 g p q r s x0 x1 = T4_f g p q r s := by
  unfold T4_k0
  refine ite_eq_right_iff.2 fun h => ?_
  simp only [T4_t0, h, if_true]
theorem T4_k1_eq (g p q r s x0 x1 : ℕ) : T4_k1 g p q r s x0 x1 = T4_f g p q r s := by
  unfold T4_k1
  refine ite_eq_right_iff.2 fun h => ?_
  simp only [T4_t1, h, if_true]
theorem T4_k2_eq (g p q r s x0 x1 : ℕ) : T4_k2 g p q r s x0 x1 = T4_f g p q r s := by
  unfold T4_k2
  refine ite_eq_right_iff.2 fun h => ?_
  simp only [T4_t2, h, if_true]
theorem T4_k3_eq (g p q r s x0 x1 : ℕ) : T4_k3 g p q r s x0 x1 = T4_f g p q r s := by
  unfold T4_k3
  refine ite_eq_right_iff.2 fun h => ?_
  simp only [T4_t3, h, if_true]
theorem T4_eq (g p q r s : ℕ) : T4 g p q r s = T4_f g p q r s := by
  simp only [T4, T4_k0_eq, T4_k1_eq, T4_k2_eq, T4_k3_eq, ite_self]
theorem hq_k0_eq (g i j x0 x1 x2 : ℕ) : hq_k0 g i j x0 x1 x2 = hq_f g i j := by
  unfold hq_k0
  --> ⊢ (if hq_d00 g x0 x1 x2 = i ∧ hq_d01 g x0 x1 x2 = j ∧ hq_c g i j = 1 then hq_t0 g x0 x1 x2 else hq_f g i j) = hq_f g i j
  refine ite_eq_right_iff.2 fun h => ?_
  --> h : hq_d00 g x0 x1 x2 = i ∧ hq_d01 g x0 x1 x2 = j ∧ hq_c g i j = 1  ⊢ hq_t0 g x0 x1 x2 = hq_f g i j
  simp only [hq_t0, h, if_true]
theorem hq_eq (g i j : ℕ) : hq g i j = hq_f g i j := by
  simp only [hq, hq_k0_eq, ite_self]
theorem hh_k0_eq (g p q x0 x1 : ℕ) : hh_k0 g p q x0 x1 = hh_f g p q := by
  unfold hh_k0
  --> ⊢ (if hh_d00 g x0 x1 = p ∧ hh_d01 g x0 x1 = q ∧ hh_c g p q = 1 then hh_t0 g x0 x1 else hh_f g p q) = hh_f g p q
  refine ite_eq_right_iff.2 fun h => ?_
  --> h : hh_d00 g x0 x1 = p ∧ hh_d01 g x0 x1 = q ∧ hh_c g p q = 1  ⊢ hh_t0 g x0 x1 = hh_f g p q
  simp only [hh_t0, h, if_true]
theorem hh_eq (g p q : ℕ) : hh g p q = hh_f g p q := by
  simp only [hh, hh_k0_eq, ite_self]
theorem K0_k0_eq (g p i j x0 x1 : ℕ) : K0_k0 g p i j x0 x1 = K0_f g p i j := by
  unfold K0_k0
  --> ⊢ (if K0_d00 g x0 x1 = p ∧ K0_d01 g x0 x1 = i ∧ K0_d02 g x0 x1 = j ∧ K0_c g p i j = 1 then K0_t0 g x0 x1 else K0_f g p i j) = K0_f g p i j
  refine ite_eq_right_iff.2 fun h => ?_
  --> h : K0_d00 g x0 x1 = p ∧ K0_d01 g x0 x1 = i ∧ K0_d02 g x0 x1 = j ∧ K0_c g p i j = 1
  --> ⊢ K0_t0 g x0 x1 = K0_f g p i j
  simp only [K0_t0, h, if_true]
theorem K0_eq (g p i j : ℕ) : K0 g p i j = K0_f g p i j := by
  simp only [K0, K0_k0_eq, ite_self]
theorem K1_k0_eq (g p i s x0 x1 : ℕ) : K1_k0 g p i s x0 x1 = K1_f g p i s := by
  unfold K1_k0
  --> ⊢ (if K1_d00 g x0 x1 = p ∧ K1_d01 g x0 x1 = i ∧ K1_d02 g x0 x1 = s ∧ K1_c g p i s = 1 then K1_t0 g x0 x1 else K1_f g p i s) = K1_f g p i s
  refine ite_eq_right_iff.2 fun h => ?_
  --> h : K1_d00 g x0 x1 = p ∧ K1_d01 g x0 x1 = i ∧ K1_d02 g x0 x1 = s ∧ K1_c g p i s = 1
  --> ⊢ K1_t0 g x0 x1 = K1_f g p i s
  simp only [K1_t0, h, if_true]
theorem K1_eq (g p i s : ℕ) : K1 g p i s = K1_f g p i s := by
  simp only [K1, K1_k0_eq, ite_self]
theorem ov_k0_eq (g i j x0 x1 : ℕ) : ov_k0 g i j x0 x1 = ov_f g i j := by
  unfold ov_k0
  --> ⊢ (if ov_d00 g x0 x1 = i ∧ ov_d01 g x0 x1 = j ∧ ov_c g i j = 1 then ov_t0 g x0 x1 else ov_f g i j) = ov_f g i j
  refine ite_eq_right_iff.2 fun h => ?_
  --> h : ov_d00 g x0 x1 = i ∧ ov_d01 g x0 x1 = j ∧ ov_c g i j = 1  ⊢ ov_t0 g x0 x1 = ov_f g i j
  simp only [ov_t0, h, if_true]
theorem ov_eq (g i j : ℕ) : ov g i j = ov_f g i j := by
  simp only [ov, ov_k0_eq, ite_self]
theorem Zg_k0_eq (g y p q r s x0 x1 x2 : ℕ) : Zg_k0 g y p q r s x0 x1 x2 = Zg_f g y p q r s := by
  unfold Zg_k0
  --> ⊢ (if Zg_d00 g x0 x1 x2 = y ∧ Zg_d01 g x0 x1 x2 = p ∧ Zg_d02 g x0 x1 x2 = q ∧ Zg_d03 g x0 x1 x2 = r ∧ Zg_d04 g x0 x1 x2 = s ∧ Zg_c g y p q r s = 1 then Zg_t0 g x0 x1 x2 else Zg_f g y p q r s) = Zg_f g y p q r s
  refine ite_eq_right_iff.2 fun h => ?_
  --> h : Zg_d00 g x0 x1 x2 = y ∧ Zg_d01 g x0 x1 x2 = p ∧ Zg_d02 g x0 x1 x2 = q ∧ Zg_d03 g x0 x1 x2 = r ∧ Zg_d04 g x0 x1 x2 = s ∧ Zg_c g y p q r s = 1
  --> ⊢ Zg_t0 g x0 x1 x2 = Zg_f g y p q r s
  simp only [Zg_t0, h, if_true]
theorem Zg_k1_eq (g y p q r s x0 x1 x2 : ℕ) : Zg_k1 g y p q r s x0 x1 x2 = Zg_f g y p q r s := by
  unfold Zg_k1
  refine ite_eq_right_iff.2 fun h => ?_
  simp only [Zg_t1, h, if_true]
theorem Zg_k2_eq (g y p q r s x0 x1 x2 : ℕ) : Zg_k2 g y p q r s x0 x1 x2 = Zg_f g y p q r s := by
  unfold Zg_k2
  refine ite_eq_right_iff.2 fun h => ?_
  simp only [Zg_t2, h, if_true]
theorem Zg_k3_eq (g y p q r s x0 x1 x2 : ℕ) : Zg_k3 g y p q r s x0 x1 x2 = Zg_f g y p q r s := by
  unfold Zg_k3
  refine ite_eq_right_iff.2 fun h => ?_
  simp only [Zg_t3, h, if_true]
theorem Zg_eq (g y p q r s : ℕ) : Zg g y p q r s = Zg_f g y p q r s := by
  simp only [Zg, Zg_k0_eq, Zg_k1_eq, Zg_k2_eq, Zg_k3_eq, ite_self]
theorem Bt_k0_eq (g b i j x0 x1 : ℕ) : Bt_k0 g b i j x0 x1 = Bt_f g b i j := by
  unfold Bt_k0
  --> ⊢ (if Bt_d00 g x0 x1 = b ∧ Bt_d01 g x0 x1 = i ∧ Bt_d02 g x0 x1 = j ∧ Bt_c g b i j = 1 then Bt_t0 g x0 x1 else Bt_f g b i j) = Bt_f g b i j
  refine ite_eq_right_iff.2 fun h => ?_
  --> h : Bt_d00 g x0 x1 = b ∧ Bt_d01 g x0 x1 = i ∧ Bt_d02 g x0 x1 = j ∧ Bt_c g b i j = 1
  --> ⊢ Bt_t0 g x0 x1 = Bt_f g b i j
  simp only [Bt_t0, h, if_true]
theorem Bt_k1_eq (g b i j x0 x1 : ℕ) : Bt_k1 g b i j x0 x1 = Bt_f g b i j := by
  unfold Bt_k1
  refine ite_eq_right_iff.2 fun h => ?_
  simp only [Bt_t1, h, if_true]
theorem Bt_k2_eq (g b i j x0 x1 : ℕ) : Bt_k2 g b i j x0 x1 = Bt_f g b i j := by
  unfold Bt_k2
  refine ite_eq_right_iff.2 fun h => ?_
  simp only [Bt_t2, h, if_true]
theorem Bt_k3_eq (g b i j x0 x1 : ℕ) : Bt_k3 g b i j x0 x1 = Bt_f g b i j := by
  unfold Bt_k3
  refine ite_eq_right_iff.2 fun h => ?_
  simp only [Bt_t3, h, if_true]
theorem Bt_k4_eq (g b i j x0 x1 : ℕ) : Bt_k4 g b i j x0 x1 = Bt_f g b i j := by
  unfold Bt_k4
  refine ite_eq_right_iff.2 fun h => ?_
  simp only [Bt_t4, h, if_true]
theorem Bt_k5_eq (g b i j x0 x1 : ℕ) : Bt_k5 g b i j x0 x1 = Bt_f g b i j := by
  unfold Bt_k5
  refine ite_eq_right_iff.2 fun h => ?_
  simp only [Bt_t5, h, if_true]
theorem Bt_k6_eq (g b i j x0 x1 : ℕ) : Bt_k6 g b i j x0 x1 = Bt_f g b i j := by
  unfold Bt_k6
  refine ite_eq_right_iff.2 fun h => ?_
  simp only [Bt_t6, h, if_true]
theorem Bt_k7_eq (g b i j x0 x1 : ℕ) : Bt_k7 g b i j x0 x1 = Bt_f g b i j := by
  unfold Bt_k7
  refine ite_eq_right_iff.2 fun h => ?_
  simp only [Bt_t7, h, if_true]
theorem Bt_eq (g b i j : ℕ) : Bt g b i j = Bt_f g b i j := by
  simp only [Bt, Bt_k0_eq, Bt_k1_eq, Bt_k2_eq, Bt_k3_eq, Bt_k4_eq, Bt_k5_eq, Bt_k6_eq, Bt_k7_eq, ite_self]
theorem Ut_k0_eq (g b i j x0 x1 : ℕ) : Ut_k0 g b i j x0 x1 = Ut_f g b i j := by
  unfold Ut_k0
  refine ite_eq_right_iff.2 fun h => ?_
  simp only [Ut_t0, h, if_true]
theorem Ut_k1_eq (g b i j x0 x1 : ℕ) : Ut_k1 g b i j x0 x1 = Ut_f g b i j := by
  unfold Ut_k1
  refine ite_eq_right_iff.2 fun h => ?_
  simp only [Ut_t1, h, if_true]
theorem Ut_k2_eq (g b i j x0 x1 : ℕ) : Ut_k2 g b i j x0 x1 = Ut_f g b i j := by
  unfold Ut_k2
  refine ite_eq_right_iff.2 fun h => ?_
  simp only [Ut_t2, h, if_true]
theorem Ut_k3_eq (g b i j x0 x1 : ℕ) : Ut_k3 g b i j x0 x1 = Ut_f g b i j := by
  unfold Ut_k3
  refine ite_eq_right_iff.2 fun h => ?_
  simp only [Ut_t3, h, if_true]
theorem Ut_k4_eq (g b i j x0 x1 : ℕ) : Ut_k4 g b i j x0 x1 = Ut_f g b i j := by
  unfold Ut_k4
  refine ite_eq_right_iff.2 fun h => ?_
  simp only [Ut_t4, h, if_true]
theorem Ut_k5_eq (g b i j x0 x1 : ℕ) : Ut_k5 g b i j x0 x1 = Ut_f g b i j := by
  unfold Ut_k5
  refine ite_eq_right_iff.2 fun h => ?_
  simp only [Ut_t5, h, if_true]
theorem Ut_k6_eq (g b i j x0 x1 : ℕ) : Ut_k6 g b i j x0 x1 = Ut_f g b i j := by
  unfold Ut_k6
  refine ite_eq_right_iff.2 fun h => ?_
  simp only [Ut_t6, h, if_true]
theorem Ut_k7_eq (g b i j x0 x1 : ℕ) : Ut_k7 g b i j x0 x1 = Ut_f g b i j := by
  unfold Ut_k7
  refine ite_eq_right_iff.2 fun h => ?_
  simp only [Ut_t7, h, if_true]
theorem Ut_eq (g b i j : ℕ) : Ut g b i j = Ut_f g b i j := by
  simp only [Ut, Ut_k0_eq, Ut_k1_eq, Ut_k2_eq, Ut_k3_eq, Ut_k4_eq, Ut_k5_eq, Ut_k6_eq, Ut_k7_eq, ite_self]
theorem f_ms (h : Dat.Facts) : type_of% (h.1) := h.1
theorem f_at (h : Dat.Facts) : type_of% (h.2.1) := h.2.1
theorem f_PA (h : Dat.Facts) : type_of% (h.2.2.1) := h.2.2.1
theorem f_PB (h : Dat.Facts) : type_of% (h.2.2.2.1) := h.2.2.2.1
theorem f_PW (h : Dat.Facts) : type_of% (h.2.2.2.2.1) := h.2.2.2.2.1
theorem f_rm (h : Dat.Facts) : type_of% (h.2.2.2.2.2.1) := h.2.2.2.2.2.1
theorem f_ric (h : Dat.Facts) : type_of% (h.2.2.2.2.2.2.1) := h.2.2.2.2.2.2.1
theorem f_cnt (h : Dat.Facts) : type_of% (h.2.2.2.2.2.2.2.1) := h.2.2.2.2.2.2.2.1

-- Left out here: 15 repetitive declarations (f_one, f_sz, f_ul, …, ax).
end Numerics
noncomputable section
namespace W
open QM Numerics Real
open Finset
@[simp] theorem ax0 (z) : ax z 0 = 0 := rfl
@[simp] theorem ax1 (z) : ax z 1 = 0 := rfl
@[simp] theorem ax2 (z) : ax z 2 = z := rfl
theorem nsq (x : Space) : ‖x‖ ^ 2 = x 0 ^ 2 + x 1 ^ 2 + x 2 ^ 2 := by
  simp [EuclideanSpace.norm_sq_eq, Fin.sum_univ_three]
theorem ea_pos (s) : 0 < ea s := by unfold ea; /-> ⊢ 0 < 4e-2 * 1.65 ^ sj s / 1.65 ^ 3 -/ positivity
def gt (g s a b c : ℕ) : Space → ℝ := gto (ea s) (ax (sz g s)) ![a, b, c]
def prim (g i : ℕ) : Space → ℝ := gt g (sh i) (lx i) (ly i) (lz i)
@[fun_prop] theorem trial_gt (g s a b c) : Trial (gt g s a b c) := trial_gto (ea_pos _)
@[fun_prop] theorem trial_prim (g i) : Trial (prim g i) := trial_gto (ea_pos _)
def cmb (g p : ℕ) (b : ℕ → Space → ℝ) (x : Space) : ℝ := ∑ k ∈ range (fl g p), cf g p k * b (fi g p k) x
def fn (g p : ℕ) : Space → ℝ := cmb g p (prim g)
theorem trial_cmb (g p) {b : ℕ → Space → ℝ} (h : ∀ i, Trial (b i)) : Trial (cmb g p b) := by
  unfold cmb; /-> ⊢ Trial fun x => ∑ k ∈ range (fl g p), cf g p k * b (fi g p k) x -/ fun_prop
@[fun_prop] theorem trial_fn (g p) : Trial (fn g p) := trial_cmb g p (trial_prim g)
@[fun_prop] theorem rapid_fn (g p) : Rapid (fn g p) := (trial_fn g p).rapid
theorem cf_cls (g p k) : cf g p k = 0 ∨ pc (fi g p k) = fk g p := by
  by_cases h : pc (fi g p k) = fk g p
  --> h : pc (fi g p k) = fk g p
  · exact .inr h
  --> h : ¬pc (fi g p k) = fk g p
  · left; unfold cf; rw [if_neg h]; try simp
theorem fk_lt (g p) : fk g p < 4 := by unfold fk; /-> ⊢ fkd g (if p < nT then p else p - nT) % 4 < 4 -/ omega
theorem dl_eq (i j) : dl i j = if i = j then 1 else 0 := by simp [dl]
theorem sg_eq (n) : sg n = (-1) ^ n := by simp [sg]
theorem int_cmb (g p q) {a b : ℕ → Space → ℝ} (ha : ∀ i, Trial (a i)) (hb : ∀ i, Trial (b i)) :
    ∫ x, cmb g p a x * cmb g q b x = ∑ k ∈ range (fl g p), cf g p k * ∑ l ∈ range (fl g q), cf g q l * ∫ x, a (fi g p k) x * b (fi g q l) x := by
  unfold cmb
  --> ⊢ ∫ (x : Space), (∑ k ∈ range (fl g p), cf g p k * a (fi g p k) x) * ∑ k ∈ range (fl g q), cf g q k * b (fi g q k) x = …
  rw [integral_sum_mul_sum _ _ _ _ (fun i _ j _ => by have := ha (fi g p i); have := hb (fi g q j); /-> i : ℕ;  x✝¹ : i ∈ range (fl g p);  j : ℕ;  x✝ : j ∈ range (fl g q);  this✝ : Trial (a (fi g p i));  this : Trial (b (fi g q j))  ⊢ Integrable (fun x => a (fi g p i) x * b (fi g q j) x) volume -/ fun_prop)]
  --> ⊢ ∑ i ∈ range (fl g p), ∑ j ∈ range (fl g q), (cf g p i * ∫ (x : Space), a (fi g p i) x * b (fi g q j) x) * cf g q j = …
  simp only [mul_sum]; congr! 2; /-> a✝¹ : x✝¹ ∈ range (fl g p);  a✝ : x✝ ∈ range (fl g q)  ⊢ (cf g p x✝¹ * ∫ (x : Space), a (fi g p x✝¹) x * b (fi g q x✝) x) * cf g q x✝ = cf g p x✝¹ * (cf g q x✝ * ∫ (x : Space), a (fi g p x✝¹) x * b (fi g q x✝) x) -/ ring
theorem ovl_eq (g i j) : ovl g i j = ∫ x, prim g i x * prim g j x := by
  unfold prim gt
  --> ⊢ ovl g i j = ∫ (x : Space), gto (ea (sh i)) (ax (sz g (sh i))) ![lx i, ly i, lz i] x * gto (ea (sh j)) (ax (sz g (sh j))) ![lx j, ly j, lz j] x
  rw [gto_overlap (add_pos (ea_pos _) (ea_pos _))]
  --> ⊢ ovl g i j = ∏ k, qm_overlap (ea (sh i)) ((ax (sz g (sh i))).ofLp k) (![lx i, ly i, lz i] k) (ea (sh j)) ((ax (sz g (sh j))).ofLp k) (![lx j, ly j, lz j] k)
  simp [ovl, o1, Fin.prod_univ_three]
def rfl3 (k : Fin 3) : Space ≃ₗᵢ[ℝ] Space :=
  LinearIsometryEquiv.piLpCongrRight 2 fun j => if j = k then LinearIsometryEquiv.neg ℝ else .refl ℝ ℝ
theorem rfl3_apply (k x j) : rfl3 k x j = if j = k then -x j else x j := by
  by_cases h : j = k <;> simp [rfl3, h]
theorem int_rfl3 (k) (f : Space → ℝ) : ∫ x, f (rfl3 k x) = ∫ x, f x :=
  (rfl3 k).measurePreserving.integral_comp (rfl3 k).toHomeomorph.measurableEmbedding f
def Par (c : ℕ) (f : Space → ℝ) : Prop :=
  (∀ x, f (rfl3 0 x) = (-1) ^ c * f x) ∧ ∀ x, f (rfl3 1 x) = (-1) ^ (c / 2) * f x
theorem npow {a b : ℕ} (h : a % 2 = b % 2) : (-1 : ℝ) ^ a = (-1) ^ b := by
  rw [neg_one_pow_eq_pow_mod_two, h, ← neg_one_pow_eq_pow_mod_two]
theorem gt_eq (g s a b c x) : gt g s a b c x = x 0 ^ a * x 1 ^ b * (x 2 - sz g s) ^ c * exp (-ea s * (x 0 ^ 2 + x 1 ^ 2 + (x 2 - sz g s) ^ 2)) := by
  simp [gt, gto, nsq, Fin.prod_univ_three]
theorem par_gt (g s c) {a b n : ℕ} (h : n % 2 = a % 2) (h' : n / 2 % 2 = b % 2) : Par n (gt g s a b c) := by
  constructor <;> intro x <;> simp only [gt_eq, rfl3_apply, npow h, npow h', Fin.reduceEq, if_true, if_false, neg_sq] <;> rw [neg_pow] <;> ring
theorem par_prim (g i) : Par (pc i) (prim g i) := par_gt _ _ _ (by unfold pc; omega) (by unfold pc; /-> ⊢ (lx i % 2 + 2 * (ly i % 2)) / 2 % 2 = ly i % 2 -/ omega)
theorem Par.sum {c n} {a : ℕ → ℝ} {f : ℕ → Space → ℝ} (h : ∀ k < n, a k = 0 ∨ Par c (f k)) : Par c fun x => ∑ k ∈ range n, a k * f k x := by
  constructor <;> intro x <;> simp only [mul_sum] <;> refine sum_congr rfl fun k hk => ?_ <;> rcases h k (mem_range.1 hk) with h | h
  --> x : Space;  k : ℕ;  hk : k ∈ range n;  h : a k = 0
  --> ⊢ a k * f k ((rfl3 0) x) = (-1) ^ c * (a k * f k x)
  · simp [h]
  --> x : Space;  k : ℕ;  hk : k ∈ range n;  h : Par c (f k)
  --> ⊢ a k * f k ((rfl3 0) x) = (-1) ^ c * (a k * f k x)
  · rw [h.1]; /-> ⊢ a k * ((-1) ^ c * f k x) = (-1) ^ c * (a k * f k x) -/ ring
  --> x : Space;  k : ℕ;  hk : k ∈ range n;  h : a k = 0
  --> ⊢ a k * f k ((rfl3 1) x) = (-1) ^ (c / 2) * (a k * f k x)
  · simp [h]
  --> x : Space;  k : ℕ;  hk : k ∈ range n;  h : Par c (f k)
  --> ⊢ a k * f k ((rfl3 1) x) = (-1) ^ (c / 2) * (a k * f k x)
  · rw [h.2]; /-> ⊢ a k * ((-1) ^ (c / 2) * f k x) = (-1) ^ (c / 2) * (a k * f k x) -/ ring
theorem par_cmb (g p) {b} (h : ∀ i, Par (pc i) (b i)) : Par (fk g p) (cmb g p b) :=
  Par.sum fun k _ => (cf_cls g p k).imp_right fun e => by rw [← e]; /-> ⊢ Par (pc (fi g p k)) (b (fi g p k)) -/ exact h _
theorem par_fn (g p) : Par (fk g p) (fn g p) := par_cmb g p (par_prim g)
theorem Par.mul {a b f g} (h : Par a f) (h' : Par b g) : Par (cx a b) fun x => f x * g x := by
  constructor <;> intro x <;> dsimp only
  · rw [h.1, h'.1, npow (show cx a b % 2 = (a + b) % 2 by unfold cx; omega)]; ring
  · rw [h.2, h'.2, npow (show cx a b / 2 % 2 = (a / 2 + b / 2) % 2 by unfold cx; omega)]; ring
theorem Par.orth {a b f g} (h : Par a f) (h' : Par b g) (ha : a < 4) (hb : b < 4) (e : a ≠ b) : ∫ x, f x * g x = 0 := by
  have h0 := int_rfl3 0 fun x => f x * g x
  --> h0 : ∫ (x : Space), f ((rfl3 0) x) * g ((rfl3 0) x) = ∫ (x : Space), f x * g x
  have h1 := int_rfl3 1 fun x => f x * g x
  --> h1 : ∫ (x : Space), f ((rfl3 1) x) * g ((rfl3 1) x) = ∫ (x : Space), f x * g x
  simp only [(h.mul h').1, integral_const_mul] at h0
  --> h0 : (-1) ^ cx a b * ∫ (a : Space), f a * g a = ∫ (a : Space), f a * g a
  simp only [(h.mul h').2, integral_const_mul] at h1
  --> h1 : (-1) ^ (cx a b / 2) * ∫ (a : Space), f a * g a = ∫ (a : Space), f a * g a
  interval_cases a <;> interval_cases b <;> first | exact absurd rfl e | (norm_num [cx] at h0 h1; linarith)
theorem Sf_eq (g p q) : Sf g p q = ∫ x, fn g p x * fn g q x := by
  unfold Sf; split_ifs with h
  --> h : fk g p = fk g q
  --> ⊢ ∑ k ∈ range (fl g p), cf g p k * ∑ l ∈ range (fl g q), cf g q l * ov g (fi g p k) (fi g q l) = ∫ (x : Space), fn g p x * fn g q x
  · simp only [fn, int_cmb g p q (trial_prim g) (trial_prim g), ov_eq, ov_f, ovl_eq]
  --> h : ¬fk g p = fk g q  ⊢ 0 = ∫ (x : Space), fn g p x * fn g q x
  · simp [(par_fn g p).orth (par_fn g q) (fk_lt _ _) (fk_lt _ _) h]
theorem sum_shift {M n : ℕ} (f : ℕ → ℝ) : ∑ i ∈ range (M + n), f i = ∑ i ∈ range M, f i + ∑ i ∈ range n, f (M + i) := sum_range_add f M n
theorem sum_blk (n m : ℕ) (f : ℕ → ℝ) : ∑ j ∈ range (m * n), f j = ∑ a ∈ range n, ∑ i ∈ range m, f (m * a + i) := by
  induction n with
  | zero => simp
  | succ n h => rw [Nat.mul_succ, sum_range_add, h, sum_range_succ]
end W
end
end

-- Module Pt
section
noncomputable section
namespace W
open QM Numerics Real Finset
def Cell (r R x : ℝ) : Prop := 0 ≤ r ∧ 0 < x ∧ r ≤ x ∧ (r < R → x ≤ R)
theorem cell_le {f P r R x} (h : Minorant 0 4 f P) (c : Cell r R x) : P r R 0 + ∑ k ∈ range 4, min 0 (P r R (k + 1)) ≤ f x := by
  obtain ⟨a, b, c, d⟩ := c
  --> a : 0 ≤ r;  b : 0 < x;  c : r ≤ x;  d : r < R → x ≤ R
  refine le_trans ?_ (h r R x le_rfl a b c d)
  --> ⊢ … ≤ ∑ k ∈ range (4 + 1), P r R k * (if r < R then (x ^ 2 - r ^ 2) / (R ^ 2 - r ^ 2) else 0) ^ k
  have : (if r < R then (x ^ 2 - r ^ 2) / (R ^ 2 - r ^ 2) else 0) ∈ Set.Icc (0:ℝ) 1 := by
    split_ifs with e
    --> e : r < R  ⊢ (x ^ 2 - r ^ 2) / (R ^ 2 - r ^ 2) ∈ Set.Icc 0 1
    · have := d e; /-> this : x ≤ R -/ exact ⟨div_nonneg (by nlinarith) (by nlinarith), div_le_one_of_le₀ (by nlinarith) (by nlinarith)⟩
    --> e : ¬r < R  ⊢ 0 ∈ Set.Icc 0 1
    · simp
  generalize (if r < R then (x ^ 2 - r ^ 2) / (R ^ 2 - r ^ 2) else 0) = y at this ⊢
  --> y : ℝ;  this : y ∈ Set.Icc 0 1
  --> ⊢ P r R 0 + ∑ k ∈ range 4, min 0 (P r R (k + 1)) ≤ ∑ k ∈ range (4 + 1), P r R k * y ^ k
  rw [sum_range_succ' _ 4, pow_zero, mul_one, add_comm]; gcongr with k
  --> k : ℕ;  a✝ : k ∈ range 4  ⊢ min 0 (P r R (k + 1)) ≤ P r R (k + 1) * y ^ (k + 1)
  nlinarith [pow_nonneg this.1 (k + 1), pow_le_one₀ this.1 this.2 (n := k + 1), min_le_left 0 (P r R (k + 1)), min_le_right 0 (P r R (k + 1))]
theorem mbg (c : ℝ) {a : ℝ} (ha : 0 ≤ a) : Minorant 0 4 (fun x => c * exp (-a * x ^ 2)) (bg c a) := by
  by_cases h : a = 0
  --> h : a = 0
  · intro r R x _ _ _ _ _; /-> r R x : ℝ;  a✝⁴ : 0 ≤ 0;  a✝³ : 0 ≤ r;  a✝² : 0 < x;  a✝¹ : r ≤ x;  a✝ : r < R → x ≤ R  ⊢ ∑ k ∈ range (4 + 1), bg c a r R k * (if r < R then (x ^ 2 - r ^ 2) / (R ^ 2 - r ^ 2) else 0) ^ k ≤ (fun x => c * rexp (-a * x ^ 2)) x -/ simp [bg, h]
  --> h : ¬a = 0
  · convert minorant_gaussian c ha using 1; ext; /-> x✝ : ℕ  ⊢ bg c a x✝² x✝¹ x✝ = qm_below_gaussian c a 4 x✝² x✝¹ x✝ -/ simp [bg, h]
theorem va0 (j) : 0 ≤ va j := abs_nonneg _
theorem Ua0 (j) : 0 ≤ Ua j := abs_nonneg _
def VA (a : ℕ) (r : ℝ) : ℝ := ∑ i ∈ range 19, ac (19 * a + i) * exp (-va (19 * a + i) * r ^ 2)
def VT (a : ℕ) (r : ℝ) : ℝ := ∑ i ∈ range 4, ac (76 + (4 * a + i)) * exp (-va (76 + (4 * a + i)) * r ^ 2)
def VM (a : ℕ) (r : ℝ) : ℝ := ∑ i ∈ range 19, mc (19 * a + i) * exp (-va (19 * a + i) * r ^ 2)
def VE (a : ℕ) (r : ℝ) : ℝ := -Zn a / r + ∑ i ∈ range 2, qq (2 * a + i) * softCoulomb (1 / √(12.5 + vv (2 * a + i))) r
def UU (r : ℝ) : ℝ := ∑ i ∈ range 15, Uc i * exp (-Ua i * r ^ 2)
def ww (r : ℝ) : ℝ := 1 / r - softCoulomb 0.2 r + 0.002
theorem mVA (a) : Minorant 0 4 (VA a) (PV a) := Minorant.sum fun _ _ => mbg _ (va0 _)
variable (hF : Dat.Facts)
include hF
theorem cover {x : ℝ} (hx : 0 < x) : ∃ i < nms + 1, Cell (ms i) (ms (i + 1)) x := by
  obtain ⟨a, b, c⟩ := f_ms hF
  --> a : ms 0 = 0;  b : ms (nms + 1) = 0;  c : ∀ i < nms + 1, 0 ≤ ms i
  by_contra! h
  --> h : ∀ i < nms + 1, ¬Cell (ms i) (ms (i + 1)) x  ⊢ False
  have (i) (hi : i < nms + 1) : ms i ≤ x := by
    induction i with
    --> hi : 0 < nms + 1  ⊢ ms 0 ≤ x
    | zero => linarith
    --> ih : i < nms + 1 → ms i ≤ x;  hi : i + 1 < nms + 1  ⊢ ms (i + 1) ≤ x
    | succ i ih => by_contra! e; /-> e : x < ms (i + 1)  ⊢ False -/ exact h i (by omega) ⟨c i (by omega), hx, ih (by omega), fun _ => e.le⟩
  exact h nms (by omega) ⟨c _ (by omega), hx, this _ (by omega), fun e => by linarith [c nms (by omega)]⟩
theorem ptA {a} (ha : a < 4) {x : ℝ} (hx : 0 < x) : 0.999968 * (VM a x + VT a x - cc a) ≤ VE a x + 0.000001 * (1 / x ^ 2) := by
  obtain ⟨i, hi, c⟩ := cover hF hx
  --> i : ℕ;  hi : i < nms + 1;  c : Cell (ms i) (ms (i + 1)) x
  have m : Minorant 0 4 _ (PA a) := (((minorant_poles _ _ (by norm_num)).add (.sum fun _ _ => minorant_soft _ _)).add (.sum fun _ _ => mbg _ (va0 _))).add (.sum fun _ _ => mbg _ (va0 _))
  --> m : Minorant 0 4 (fun x => 1e-6 / x ^ 2 + -Zn a / x + ∑ j ∈ range 2, qq (2 * a + j) * softCoulomb (1 / √(12.5 + vv (2 * a + j))) x + ∑ j ∈ range 19, -0.999968 * mc (19 * a + j) * rexp (-va (19 * a + j) * x ^ 2) + ∑ j ∈ range 4, -0.999968 * ac (76 + (4 * a + j)) * rexp (-va (76 + (4 * a + j)) * x ^ 2)) (PA a)
  have := (f_PA hF a ha i hi).trans (cell_le m c)
  --> this : -0.999968 * cc a ≤ 1e-6 / x ^ 2 + -Zn a / x + ∑ j ∈ range 2, qq (2 * a + j) * softCoulomb (1 / √(12.5 + vv (2 * a + j))) x + ∑ j ∈ range 19, -0.999968 * mc (19 * a + j) * rexp (-va (19 * a + j) * x ^ 2) + ∑ j ∈ range 4, -0.999968 * ac (76 + (4 * a + j)) * rexp (-va (76 + (4 * a + j)) * x ^ 2)
  simp only [mul_assoc, ← mul_sum] at this
  --> this : -0.999968 * cc a ≤ … + -0.999968 * ∑ i ∈ range 19, mc (19 * a + i) * rexp (-va (19 * a + i) * x ^ 2) + -0.999968 * ∑ i ∈ range 4, ac (76 + (4 * a + i)) * rexp (-va (76 + (4 * a + i)) * x ^ 2)
  simp only [VM, VT, VE, mul_one_div]; /-> ⊢ 0.999968 * (∑ i ∈ range 19, mc (19 * a + i) * rexp (-va (19 * a + i) * x ^ 2) + ∑ i ∈ range 4, ac (76 + (4 * a + i)) * rexp (-va (76 + (4 * a + i)) * x ^ 2) - cc a) ≤ -Zn a / x + ∑ i ∈ range 2, qq (2 * a + i) * softCoulomb (1 / √(12.5 + vv (2 * a + i))) x + 1e-6 / x ^ 2 -/ linarith
theorem ptB {a} (ha : a < 4) {x : ℝ} (hx : 0 < x) : 0 ≤ hs a * (1 / x ^ 2) + 2 * VT a x + th a * 0.000001 := by
  obtain ⟨i, hi, c⟩ := cover hF hx
  --> i : ℕ;  hi : i < nms + 1;  c : Cell (ms i) (ms (i + 1)) x
  have m : Minorant 0 4 _ (PB a) := (minorant_poles _ _ (.inl ((f_at hF).1 a ha).2.1)).add (.sum fun _ _ => mbg _ (va0 _))
  --> m : Minorant 0 4 (fun x => hs a / x ^ 2 + 0 / x + ∑ j ∈ range 4, 2 * ac (76 + (4 * a + j)) * rexp (-va (76 + (4 * a + j)) * x ^ 2)) (PB a)
  have := (f_PB hF a ha i hi).trans (cell_le m c)
  --> this : -(th a * 1e-6) ≤ hs a / x ^ 2 + 0 / x + ∑ j ∈ range 4, 2 * ac (76 + (4 * a + j)) * rexp (-va (76 + (4 * a + j)) * x ^ 2)
  simp only [mul_assoc, ← mul_sum, zero_div] at this
  --> this : -(th a * 1e-6) ≤ hs a / x ^ 2 + 0 + 2 * ∑ i ∈ range 4, ac (76 + (4 * a + i)) * rexp (-va (76 + (4 * a + i)) * x ^ 2)
  simp only [VT, mul_one_div]; /-> ⊢ 0 ≤ hs a / x ^ 2 + 2 * ∑ i ∈ range 4, ac (76 + (4 * a + i)) * rexp (-va (76 + (4 * a + i)) * x ^ 2) + th a * 1e-6 -/ linarith
theorem ptU {x : ℝ} (hx : 0 < x) : 0 < UU x ∧ 1 / UU x ≤ ww x := by
  obtain ⟨i, hi, c⟩ := cover hF hx
  --> i : ℕ;  hi : i < nms + 1;  c : Cell (ms i) (ms (i + 1)) x
  have m (c) : Minorant 0 4 (fun x => c * UU x) (PU c) := by
    simp only [UU, mul_sum, ← mul_assoc]; /-> ⊢ Minorant 0 4 (fun x => ∑ x_1 ∈ range 15, c * Uc x_1 * rexp (-Ua x_1 * x ^ 2)) (PU c) -/ exact Minorant.sum fun _ _ => mbg _ (Ua0 _)
  obtain ⟨p, h⟩ := f_PW hF i hi
  --> p : 0 < Ul i
  --> h : (Ul i + Uh i) / (Ul i * Uh i) - 2e-3 ≤ PW (1 / (Ul i * Uh i)) (ms i) (ms (i + 1)) 0 + ∑ k ∈ range 4, min 0 (PW (1 / (Ul i * Uh i)) (ms i) (ms (i + 1)) (k + 1))
  have m2 (c) : Minorant 0 4 _ (PW c) := ((minorant_poles 0 1 (by norm_num)).add (minorant_soft _ _)).add (m c)
  --> m2 : ∀ (c : ℝ), Minorant 0 4 (fun x => 0 / x ^ 2 + 1 / x + -1 * softCoulomb 0.2 x + c * UU x) (PW c)
  replace h := h.trans (cell_le (m2 _) c)
  --> h : (Ul i + Uh i) / (Ul i * Uh i) - 2e-3 ≤ 0 / x ^ 2 + 1 / x + -1 * softCoulomb 0.2 x + 1 / (Ul i * Uh i) * UU x
  have a : Ul i ≤ 1 * UU x := by have := cell_le (m 1) c; /-> this : PU 1 (ms i) (ms (i + 1)) 0 + ∑ k ∈ range 4, min 0 (PU 1 (ms i) (ms (i + 1)) (k + 1)) ≤ 1 * UU x -/ exact this
  have b : UU x ≤ Uh i := by have := cell_le (m (-1)) c; unfold Uh; /-> this : PU (-1) (ms i) (ms (i + 1)) 0 + ∑ k ∈ range 4, min 0 (PU (-1) (ms i) (ms (i + 1)) (k + 1)) ≤ -1 * UU x  ⊢ UU x ≤ -(PU (-1) (ms i) (ms (i + 1)) 0 + ∑ k ∈ range 4, min 0 (PU (-1) (ms i) (ms (i + 1)) (k + 1))) -/ linarith
  have u : 0 < UU x := by linarith
  have q := u.trans_le b
  --> q : 0 < Uh i
  have : 1 / UU x ≤ (Ul i + Uh i) / (Ul i * Uh i) - 1 / (Ul i * Uh i) * UU x := by field_simp; /-> ⊢ Ul i * Uh i ≤ UU x * (Ul i + Uh i - UU x) -/ nlinarith
  simp only [zero_div] at h
  --> h : (Ul i + Uh i) / (Ul i * Uh i) - 2e-3 ≤ 0 + 1 / x + -1 * softCoulomb 0.2 x + 1 / (Ul i * Uh i) * UU x
  exact ⟨u, by unfold ww; /-> ⊢ 1 / UU x ≤ 1 / x - softCoulomb 0.2 x + 2e-3 -/ linarith⟩
end W
end
end

-- Module TwoInt
section
noncomputable section
namespace W
open QM Numerics Real Finset
def Kg (g : ℕ) (r : ℝ) : ℝ := if g < 8 then UU r else 1 / r
theorem w_Kg (g) : Weight fun x : Space => Kg g ‖x‖ := by
  unfold Kg UU; split_ifs
  --> h✝ : g < 8  ⊢ Weight fun x => ∑ i ∈ range 15, Uc i * rexp (-Ua i * ‖x‖ ^ 2)
  · have this (i : ℕ) : Tempered fun x : Space => exp (-Ua i * ‖x‖ ^ 2) := Tempered.id.gaussian (Ua0 i)
    exact (Tempered.sum _ fun i _ => (Tempered.const _).mul (this i)).slow.weight
  --> h✝ : ¬g < 8  ⊢ Weight fun x => 1 / ‖x‖
  · simpa using (by fun_prop : Weight fun x : Space => 1 / ‖x - 0‖)
def JJ (g : ℕ) (a b c d : Space → ℝ) : ℝ := ∫ x, ∫ y, a x * b x * (c y * d y) * Kg g ‖x - y‖
theorem JJ_l (g a b c d) : JJ g a b c d = JJ g b a c d := by simp only [JJ, mul_comm (a _)]
theorem JJ_r (g a b c d) : JJ g a b c d = JJ g a b d c := by simp only [JJ, mul_comm (c _)]
theorem JJ_s (g) {a b c d} (ha : Trial a) (hb : Trial b) (hc : Trial c) (hd : Trial d) : JJ g a b c d = JJ g c d a b := by
  unfold JJ; rw [integral_integral_swap]
  --> ⊢ ∫ (y : Space) (x : Space), a x * b x * (c y * d y) * Kg g ‖x - y‖ = ∫ (x : Space) (y : Space), c x * d x * (a y * b y) * Kg g ‖x - y‖
  · congr! 4 with x y; rw [norm_sub_rev]; /-> x y : Space  ⊢ a y * b y * (c x * d x) * Kg g ‖x - y‖ = c x * d x * (a y * b y) * Kg g ‖x - y‖ -/ ring
  --> ⊢ Integrable (Function.uncurry fun x y => a x * b x * (c y * d y) * Kg g ‖x - y‖) (volume.prod volume)
  · exact (HermiteGaussian.integrable_pair (w_Kg g) (ρ := fun x => a x * b x) (σ := fun x => c x * d x) (by fun_prop) (by fun_prop)).congr (.of_forall fun _ => mul_comm _ _)
theorem JJ_4 (g q) {a b c} (ha : Trial a) (hb : Trial b) (hc : Trial c) : ∑ k ∈ range (fl g q), cf g q k * JJ g a b c (prim g (fi g q k)) = JJ g a b c (fn g q) := by
  have := interaction_sum_sum (w_Kg g) (range 1) (range (fl g q)) (fun _ => 1) (cf g q) (ρ := fun _ x => a x * b x) (σ := fun k x => c x * prim g (fi g q k) x) (fun _ _ => by fun_prop) (fun _ _ => by fun_prop)
  --> this : ∫ (x : Space) (y : Space), ((∑ i ∈ range 1, 1 * (a x * b x)) * ∑ j ∈ range (fl g q), cf g q j * (c y * prim g (fi g q j) y)) * Kg g ‖x - y‖ = ∑ i ∈ range 1, 1 * ∑ j ∈ range (fl g q), cf g q j * ∫ (x : Space) (y : Space), a x * b x * (c y * prim g (fi g q j) y) * Kg g ‖x - y‖
  simp only [sum_range_one, one_mul, mul_left_comm (cf g q _) (c _), ← mul_sum] at this
  --> this : ∫ (x : Space) (y : Space), a x * b x * (c y * ∑ i ∈ range (fl g q), cf g q i * prim g (fi g q i) y) * Kg g ‖x - y‖ = …
  exact this.symm
theorem JJ_3 (g q) {a b c} (ha : Trial a) (hb : Trial b) (hc : Trial c) : ∑ k ∈ range (fl g q), cf g q k * JJ g a b (prim g (fi g q k)) c = JJ g a b (fn g q) c := by
  simp only [JJ_r g a b _ c, JJ_4 g q ha hb hc]
theorem JJ_2 (g q) {a b c} (ha : Trial a) (hb : Trial b) (hc : Trial c) : ∑ k ∈ range (fl g q), cf g q k * JJ g c (prim g (fi g q k)) a b = JJ g c (fn g q) a b := by
  simp only [JJ_s g hc (trial_prim _ _) ha hb, JJ_s g hc (trial_fn _ _) ha hb, JJ_4 g q ha hb hc]
theorem JJ_1 (g q) {a b c} (ha : Trial a) (hb : Trial b) (hc : Trial c) : ∑ k ∈ range (fl g q), cf g q k * JJ g (prim g (fi g q k)) c a b = JJ g (fn g q) c a b := by
  simp only [JJ_l g _ c, JJ_2 g q ha hb hc]
open HermiteGaussian
theorem coef_eq (t n : ℕ) (x : ℝ) : qm_gauss_coefficient t n x = hc t n * x ^ (2 * n - t) := …  -- left out, as it's proved elsewhere
theorem sum_c0 (t) (F : ℕ → ℝ) : ∑ i ∈ range (t + 1), qm_gauss_coefficient t i 0 * F i = h0 t * F (t / 2) := by
  refine sum_eq_single_of_mem (t / 2) (mem_range.2 (by omega)) fun i _ h => ?_
  by_cases e : 2 * i < t
  · simp [coefficient_eq_zero (.inr e)]
  · rw [coef_eq, zero_pow (by omega)]; simp
theorem Rz_eq (g s t u v n m) : Rz g s t u v n m = ∑ k ∈ range (m + 1), qm_gauss_coefficient m k (Pc g s t - Pc g u v) * Fn g s t u v (n + k) := by
  unfold Rz; split_ifs with h
  --> h : m = 0
  --> ⊢ Fn g s t u v n = ∑ k ∈ range (m + 1), qm_gauss_coefficient m k (Pc g s t - Pc g u v) * Fn g s t u v (n + k)
  · subst h; rw [sum_range_one, qm_gauss_coefficient]; /-> ⊢ Fn g s t u v n = (if 0 < 0 ∨ 2 * 0 < 0 then 0 else if 0 = 0 then 1 else (Pc g s t - Pc g u v) * qm_gauss_coefficient (0 - 1) (0 - 1) (Pc g s t - Pc g u v) + ↑(0 - 1) * qm_gauss_coefficient (0 - 2) (0 - 1) (Pc g s t - Pc g u v)) * Fn g s t u v (n + 0) -/ simp
  --> h : ¬m = 0
  --> ⊢ ∑ k ∈ range (m / 2 + 1), hc m (m - k) * (Pc g s t - Pc g u v) ^ (m - 2 * k) * Fn g s t u v (n + (m - k)) = …
  rw [← sum_flip (n := m)]
  --> ⊢ … = ∑ r ∈ range (m + 1), qm_gauss_coefficient m (m - r) (Pc g s t - Pc g u v) * Fn g s t u v (n + (m - r))
  refine sum_subset_zero_on_sdiff (range_mono (by omega)) (fun k hk => ?_) fun k hk => ?_
  --> k : ℕ;  hk : k ∈ range (m + 1) \ range (m / 2 + 1)
  --> ⊢ qm_gauss_coefficient m (m - k) (Pc g s t - Pc g u v) * Fn g s t u v (n + (m - k)) = 0
  · simp at hk; /-> hk : k ≤ m ∧ m / 2 < k -/ rw [coefficient_eq_zero (by omega), zero_mul]
  --> k : ℕ;  hk : k ∈ range (m / 2 + 1)
  --> ⊢ … = qm_gauss_coefficient m (m - k) (Pc g s t - Pc g u v) * Fn g s t u v (n + (m - k))
  · simp at hk; rw [coef_eq]; congr 3; /-> hk : k ≤ m / 2  ⊢ m - 2 * k = 2 * (m - k) - m -/ omega
theorem hg_sum (p l) (X : Space) : hermiteGauss p l X = ∑ i ∈ range (l 0 + 1), qm_gauss_coefficient (l 0) i (X 0) * ∑ j ∈ range (l 1 + 1), qm_gauss_coefficient (l 1) j (X 1) *
    ∑ k ∈ range (l 2 + 1), qm_gauss_coefficient (l 2) k (X 2) * ((-2 * p) ^ (i + j + k) * exp (-p * (X 0 ^ 2 + X 1 ^ 2 + X 2 ^ 2))) := by
  have : hermiteGauss p l X = D (l 0) p (X 0) * (D (l 1) p (X 1) * D (l 2) p (X 2)) := by
    simp only [hermiteGauss, D, nsq, Fin.prod_univ_three, mul_add, exp_add]; /-> ⊢ qm_gauss_derivative (l 0) p (X.ofLp 0) * qm_gauss_derivative (l 1) p (X.ofLp 1) * qm_gauss_derivative (l 2) p (X.ofLp 2) * (rexp (-p * X.ofLp 0 ^ 2) * rexp (-p * X.ofLp 1 ^ 2) * rexp (-p * X.ofLp 2 ^ 2)) = qm_gauss_derivative (l 0) p (X.ofLp 0) * rexp (-p * X.ofLp 0 ^ 2) * (qm_gauss_derivative (l 1) p (X.ofLp 1) * rexp (-p * X.ofLp 1 ^ 2) * (qm_gauss_derivative (l 2) p (X.ofLp 2) * rexp (-p * X.ofLp 2 ^ 2))) -/ ring
  rw [this]; simp only [D_eq_sum (Nat.lt_add_one _), sum_mul]; simp only [mul_sum]
  congr! 3; simp only [mul_add, exp_add, pow_add]; /-> x✝² : ℕ;  a✝² : x✝² ∈ range (l 0 + 1);  x✝¹ : ℕ;  a✝¹ : x✝¹ ∈ range (l 1 + 1);  x✝ : ℕ;  a✝ : x✝ ∈ range (l 2 + 1)  ⊢ (long) -/ ring
theorem hh_eq2 (g s t u v a b c a' b' c') : ∫ x, ∫ y, hermiteGauss (ea s + ea t) ![a, b, c] (ax (Pc g s t) - x) * hermiteGauss (ea u + ea v) ![a', b', c'] (ax (Pc g u v) - y) * Kg g ‖x - y‖ =
    sg a' * h0 (a + a') * (sg b' * h0 (b + b')) * (sg c' * Rz g s t u v ((a + a') / 2 + (b + b') / 2) (c + c')) := by
  have hp := add_pos (ea_pos s) (ea_pos t); have hq := add_pos (ea_pos u) (ea_pos v)
  --> hp : 0 < ea s + ea t;  hq : 0 < ea u + ea v
  rw [hermiteGauss_interaction hp hq (w_Kg g)]
  --> ⊢ (-1) ^ (![a', b', c'] 0 + ![a', b', c'] 1 + ![a', b', c'] 2) * √(π / (ea s + ea t + (ea u + ea v))) ^ 3 * ∫ (x : Space), Kg g ‖x - ax (Pc g u v)‖ * hermiteGauss ((ea s + ea t) * (ea u + ea v) / (ea s + ea t + (ea u + ea v))) (![a, b, c] + ![a', b', c']) (ax (Pc g s t) - x) = …
  have ha := div_pos (mul_pos hp hq) (add_pos hp hq)
  --> ha : 0 < (ea s + ea t) * (ea u + ea v) / (ea s + ea t + (ea u + ea v))
  simp only [Rz_eq, Fn_eq, Fn_f, Kg, sg_eq]
  generalize (ea s + ea t) * (ea u + ea v) / (ea s + ea t + (ea u + ea v)) = α at *
  --> α : ℝ;  ha : 0 < α  ⊢ (long)
  generalize √(π / _) = S
  --> S : ℝ  ⊢ (long)
  split_ifs
  --> h✝ : g < 8
  --> ⊢ … * S ^ 3 * ∫ (x : Space), UU ‖x - ax (Pc g u v)‖ * hermiteGauss α (![a, b, c] + ![a', b', c']) (ax (Pc g s t) - x) = (-1) ^ a' * h0 (a + a') * ((-1) ^ b' * h0 (b + b')) * ((-1) ^ c' * ∑ x ∈ range (c + c' + 1), qm_gauss_coefficient (c + c') x (Pc g s t - Pc g u v) * (S ^ 3 * ∑ j ∈ range 15, Gk g α (Pc g s t - Pc g u v) ((a + a') / 2 + (b + b') / 2 + x) j))
  · simp only [UU, sum_mul, mul_assoc (Uc _)]
    --> ⊢ … * ∫ (x : Space), ∑ x_1 ∈ range 15, Uc x_1 * (rexp (-Ua x_1 * ‖x - ax (Pc g u v)‖ ^ 2) * …) = …
    rw [integral_finsetSum _ fun i _ => by have := Ua0 i; /-> i : ℕ;  x✝ : i ∈ range 15;  this : 0 ≤ Ua i  ⊢ Integrable (fun x => Uc i * (rexp (-Ua i * ‖x - ax (Pc g u v)‖ ^ 2) * …)) volume -/ fun_prop (disch := assumption)]
    --> ⊢ … * ∑ i ∈ range 15, ∫ (a_1 : Space), Uc i * (rexp (-Ua i * ‖a_1 - ax (Pc g u v)‖ ^ 2) * hermiteGauss α (![a, b, c] + ![a', b', c']) (ax (Pc g s t) - a_1)) = …
    simp only [integral_const_mul, hermiteGauss_gaussian ha (Ua0 _), ]
    --> ⊢ … * ∑ x ∈ range 15, Uc x * (√(π / (α + Ua x)) ^ 3 * hermiteGauss (α * Ua x / (α + Ua x)) (![a, b, c] + ![a', b', c']) (ax (Pc g s t) - ax (Pc g u v))) = …
    simp only [hg_sum, PiLp.sub_apply, ax0, ax1, ax2, sub_self, sum_c0, Pi.add_apply, Matrix.cons_val, zero_pow two_ne_zero, zero_add]
    --> ⊢ (-1) ^ (a' + b' + c') * S ^ 3 * ∑ x ∈ range 15, Uc x * (√(π / (α + Ua x)) ^ 3 * (h0 (a + a') * (h0 (b + b') * ∑ k ∈ range (c + c' + 1), qm_gauss_coefficient (c + c') k (Pc g s t - Pc g u v) * ((-2 * (α * Ua x / (α + Ua x))) ^ ((a + a') / 2 + (b + b') / 2 + k) * rexp (-(α * Ua x / (α + Ua x)) * (Pc g s t - Pc g u v) ^ 2))))) = …
    simp only [Gk, mul_sum]; rw [sum_comm]; congr! 2 with k _ i _
    --> k : ℕ;  a✝¹ : k ∈ range (c + c' + 1);  i : ℕ;  a✝ : i ∈ range 15  ⊢ (long)
    rw [pow_succ (√_) 2, sq_sqrt (by have := Ua0 i; /-> this : 0 ≤ Ua i  ⊢ 0 ≤ π / (α + Ua i) -/ positivity)]
    simp only [pow_add (-1 : ℝ)]; ac_rfl
  --> h✝ : ¬g < 8
  --> ⊢ … * S ^ 3 * ∫ (x : Space), 1 / ‖x - ax (Pc g u v)‖ * hermiteGauss α (![a, b, c] + ![a', b', c']) (ax (Pc g s t) - x) = (-1) ^ a' * h0 (a + a') * ((-1) ^ b' * h0 (b + b')) * ((-1) ^ c' * ∑ x ∈ range (c + c' + 1), qm_gauss_coefficient (c + c') x (Pc g s t - Pc g u v) * (S ^ 3 * (2 * π / α * ((-2 * α) ^ ((a + a') / 2 + (b + b') / 2 + x) * boys ((a + a') / 2 + (b + b') / 2 + x) (α * (Pc g s t - Pc g u v) ^ 2)))))
  · simp only [hermiteGauss_coulomb ha, hermiteCoulomb_eq_sum, PiLp.sub_apply, ax0, ax1, ax2, sub_self, sum_c0, Pi.add_apply, Matrix.cons_val, zero_pow two_ne_zero, zero_add]
    --> ⊢ (-1) ^ (a' + b' + c') * S ^ 3 * (2 * π / α * (h0 (a + a') * (h0 (b + b') * ∑ k ∈ range (c + c' + 1), qm_gauss_coefficient (c + c') k (Pc g s t - Pc g u v) * ((-2 * α) ^ ((a + a') / 2 + (b + b') / 2 + k) * boys ((a + a') / 2 + (b + b') / 2 + k) (α * (Pc g s t - Pc g u v) ^ 2))))) = …
    simp only [mul_sum, pow_add (-1 : ℝ)]; congr! 1; /-> a✝ : x✝ ∈ range (c + c' + 1)  ⊢ (long) -/ ring
theorem exp_odd (i j t : ℕ) (h : ℝ) (e : (i + j + t) % 2 ≠ 0) : qm_expansion i j t h 0 0 = 0 := by
  rw [qm_expansion]; split_ifs
  --> h✝ : i + j < t  ⊢ 0 = 0
  · rfl
  --> h✝² : ¬i + j < t;  h✝¹ : i > 0;  h✝ : t = 0
  --> ⊢ 0 + 0 * qm_expansion (i - 1) j t h 0 0 + ↑(t + 1) * qm_expansion (i - 1) j (t + 1) h 0 0 = 0
  · simp [exp_odd (i - 1) j (t + 1) h (by omega)]
  --> h✝² : ¬i + j < t;  h✝¹ : i > 0;  h✝ : ¬t = 0
  --> ⊢ h * qm_expansion (i - 1) j (t - 1) h 0 0 + 0 * qm_expansion (i - 1) j t h 0 0 + ↑(t + 1) * qm_expansion (i - 1) j (t + 1) h 0 0 = 0
  · simp [exp_odd (i - 1) j (t + 1) h (by omega), exp_odd (i - 1) j (t - 1) h (by omega)]
  --> h✝³ : ¬i + j < t;  h✝² : ¬i > 0;  h✝¹ : j > 0;  h✝ : t = 0
  --> ⊢ 0 + 0 * qm_expansion i (j - 1) t h 0 0 + ↑(t + 1) * qm_expansion i (j - 1) (t + 1) h 0 0 = 0
  · simp [exp_odd i (j - 1) (t + 1) h (by omega)]
  --> h✝³ : ¬i + j < t;  h✝² : ¬i > 0;  h✝¹ : j > 0;  h✝ : ¬t = 0
  --> ⊢ h * qm_expansion i (j - 1) (t - 1) h 0 0 + 0 * qm_expansion i (j - 1) t h 0 0 + ↑(t + 1) * qm_expansion i (j - 1) (t + 1) h 0 0 = 0
  · simp [exp_odd i (j - 1) (t + 1) h (by omega), exp_odd i (j - 1) (t - 1) h (by omega)]
  --> h✝² : ¬i + j < t;  h✝¹ : ¬i > 0;  h✝ : ¬j > 0  ⊢ 1 = 0
  · omega
termination_by i + j
theorem tsum_eq (g s t u v i j k l n) (F : ℕ → ℝ) : (if i + j + k + l = 0 then F n else ∑ a ∈ range (i + j + 1), if (i + j + a) % 2 = 0 then Ex g s t i j a * ∑ b ∈ range (k + l + 1),
    if (k + l + b) % 2 = 0 then Ex g u v k l b * sg b * (h0 (a + b) * F (n + (a + b) / 2)) else 0 else 0) =
    ∑ a ∈ range (i + j + 1), Ex g s t i j a * ∑ b ∈ range (k + l + 1), Ex g u v k l b * sg b * (h0 (a + b) * F (n + (a + b) / 2)) := by
  have z (s t i j a) (h : (i + j + a) % 2 ≠ 0) : Ex g s t i j a = 0 := by simp [Ex_eq, Ex_f, qm_product, exp_odd _ _ _ _ h]
  split_ifs with h
  --> h : i + j + k + l = 0
  --> ⊢ F n = ∑ a ∈ range (i + j + 1), Ex g s t i j a * ∑ b ∈ range (k + l + 1), Ex g u v k l b * sg b * (h0 (a + b) * F (n + (a + b) / 2))
  · obtain ⟨rfl, rfl, rfl, rfl⟩ : i = 0 ∧ j = 0 ∧ k = 0 ∧ l = 0 := by omega
    --> ⊢ F n = ∑ a ∈ range (0 + 0 + 1), Ex g s t 0 0 a * ∑ b ∈ range (0 + 0 + 1), Ex g u v 0 0 b * sg b * (h0 (a + b) * F (n + (a + b) / 2))
    have a (h) : qm_expansion 0 0 0 h 0 0 = 1 := by rw [qm_expansion]; /-> ⊢ (if 0 + 0 < 0 then 0 else if 0 > 0 then (if 0 = 0 then 0 else h * qm_expansion (0 - 1) 0 (0 - 1) h 0 0) + 0 * qm_expansion (0 - 1) 0 0 h 0 0 + ↑(0 + 1) * qm_expansion (0 - 1) 0 (0 + 1) h 0 0 else if 0 > 0 then (if 0 = 0 then 0 else h * qm_expansion 0 (0 - 1) (0 - 1) h 0 0) + 0 * qm_expansion 0 (0 - 1) 0 h 0 0 + ↑(0 + 1) * qm_expansion 0 (0 - 1) (0 + 1) h 0 0 else 1) = 1 -/ simp
    have b : h0 0 = 1 := by rw [h0, qm_gauss_coefficient]; /-> ⊢ (if 0 < 0 / 2 ∨ 2 * (0 / 2) < 0 then 0 else if 0 / 2 = 0 then 1 else 0 * qm_gauss_coefficient (0 - 1) (0 / 2 - 1) 0 + ↑(0 - 1) * qm_gauss_coefficient (0 - 2) (0 / 2 - 1) 0) = 1 -/ simp
    simp [Ex_eq, Ex_f, qm_product, a, b, sg_eq]
  --> h : ¬i + j + k + l = 0  ⊢ (∑ a ∈ range (i + j + 1), …) = …
  refine sum_congr rfl fun a _ => ?_
  --> a : ℕ;  x✝ : a ∈ range (i + j + 1)  ⊢ (if (i + j + a) % 2 = 0 then … else 0) = …
  split_ifs with h
  --> h : (i + j + a) % 2 = 0  ⊢ (Ex g s t i j a * …) = …
  · congr! 2; /-> a✝ : x✝ ∈ range (k + l + 1)  ⊢ (if (k + l + x✝) % 2 = 0 then Ex g u v k l x✝ * sg x✝ * (h0 (a + x✝) * F (n + (a + x✝) / 2)) else 0) = Ex g u v k l x✝ * sg x✝ * (h0 (a + x✝) * F (n + (a + x✝) / 2)) -/ exact ite_eq_left_iff.2 fun h => by simp [z _ _ _ _ _ h]
  --> h : ¬(i + j + a) % 2 = 0
  --> ⊢ 0 = Ex g s t i j a * ∑ b ∈ range (k + l + 1), Ex g u v k l b * sg b * (h0 (a + b) * F (n + (a + b) / 2))
  · simp [z _ _ _ _ _ h]
theorem pcen (a A b B) : productCentre a (ax A) b (ax B) = ax ((a * A + b * B) / (a + b)) := by
  ext k; /-> k : Fin 3  ⊢ (productCentre a (ax A) b (ax B)).ofLp k = (ax ((a * A + b * B) / (a + b))).ofLp k -/ fin_cases k <;> simp [productCentre, ax]
theorem Rx_eq (g i j k l) : Rx g i j k l 0 = JJ g (prim g i) (prim g j) (prim g k) (prim g l) := by
  rw [Rx, tsum_eq (F := Ry g i j k l)]
  --> ⊢ ∑ a ∈ range (lx i + lx j + 1), Ex g (sh i) (sh j) (lx i) (lx j) a * ∑ b ∈ range (lx k + lx l + 1), Ex g (sh k) (sh l) (lx k) (lx l) b * sg b * (h0 (a + b) * Ry g i j k l (0 + (a + b) / 2)) = …
  simp only [Ry, tsum_eq (F := Rw g i j k l)]
  --> ⊢ ∑ x ∈ range (lx i + lx j + 1), Ex g (sh i) (sh j) (lx i) (lx j) x * ∑ x_1 ∈ range (lx k + lx l + 1), Ex g (sh k) (sh l) (lx k) (lx l) x_1 * sg x_1 * (h0 (x + x_1) * ∑ a ∈ range (ly i + ly j + 1), Ex g (sh i) (sh j) (ly i) (ly j) a * ∑ b ∈ range (ly k + ly l + 1), Ex g (sh k) (sh l) (ly k) (ly l) b * sg b * (h0 (a + b) * Rw g i j k l (0 + (x + x_1) / 2 + (a + b) / 2))) = …
  unfold JJ prim gt
  --> ⊢ … = ∫ (x : Space) (y : Space), gto (ea (sh i)) (ax (sz g (sh i))) ![lx i, ly i, lz i] x * gto (ea (sh j)) (ax (sz g (sh j))) ![lx j, ly j, lz j] x * (gto (ea (sh k)) (ax (sz g (sh k))) ![lx k, ly k, lz k] y * gto (ea (sh l)) (ax (sz g (sh l))) ![lx l, ly l, lz l] y) * Kg g ‖x - y‖
  rw [gto_interaction (add_pos (ea_pos _) (ea_pos _)) (add_pos (ea_pos _) (ea_pos _)) (w_Kg g)]
  have e := hh_eq2 g; simp only [Pc] at e
  --> e : ∀ (s t u v a b c a' b' c' : ℕ), ∫ (x : Space) (y : Space), hermiteGauss (ea s + ea t) ![a, b, c] (ax ((ea s * sz g s + ea t * sz g t) / (ea s + ea t)) - x) * hermiteGauss (ea u + ea v) ![a', b', c'] (ax ((ea u * sz g u + ea v * sz g v) / (ea u + ea v)) - y) * Kg g ‖x - y‖ = sg a' * h0 (a + a') * (sg b' * h0 (b + b')) * (sg c' * Rz g s t u v ((a + a') / 2 + (b + b') / 2) (c + c'))
  --> ⊢ (long)
  simp only [hermiteSum, pcen, e, Matrix.cons_val, ax0, ax1, ax2, Rw, Ex_eq, Ez_eq, Ex_f, Ez_f, mul_sum, zero_add]
  refine sum_congr rfl fun _ _ => ?_
  --> x✝ : x✝¹ ∈ range (lx i + lx j + 1)  ⊢ (long)
  rw [sum_comm]; refine sum_congr rfl fun _ _ => ?_
  --> x✝² : x✝³ ∈ range (lx i + lx j + 1);  x✝ : x✝¹ ∈ range (ly i + ly j + 1)  ⊢ (long)
  conv_rhs => rw [sum_comm]
  refine sum_congr rfl fun _ _ => ?_
  --> x✝⁴ : x✝⁵ ∈ range (lx i + lx j + 1);  x✝² : x✝³ ∈ range (ly i + ly j + 1)
  --> x✝ : x✝¹ ∈ range (lx k + lx l + 1)  ⊢ (long)
  rw [sum_comm]; congr! 3; /-> x✝⁷ : x✝⁸ ∈ range (lx i + lx j + 1);  x✝⁵ : x✝⁶ ∈ range (ly i + ly j + 1);  x✝³ : x✝⁴ ∈ range (lx k + lx l + 1);  a✝² : x✝² ∈ range (lz i + lz j + 1);  a✝¹ : x✝¹ ∈ range (ly k + ly l + 1);  a✝ : x✝ ∈ range (lz k + lz l + 1)  ⊢ (long) -/ ring
theorem JJ_ml (g i j c d) : JJ g (prim g (max i j)) (prim g (min i j)) c d = JJ g (prim g i) (prim g j) c d := by
  rcases le_total i j with h | h <;> simp [h]; /-> h : i ≤ j  ⊢ JJ g (prim g j) (prim g i) c d = JJ g (prim g i) (prim g j) c d -/ apply JJ_l
theorem JJ_mr (g i j c d) : JJ g c d (prim g (max i j)) (prim g (min i j)) = JJ g c d (prim g i) (prim g j) := by
  rcases le_total i j with h | h <;> simp [h]; /-> h : i ≤ j  ⊢ JJ g c d (prim g j) (prim g i) = JJ g c d (prim g i) (prim g j) -/ apply JJ_r
theorem JJ_pp (g i j k l) : JJ g (prim g k) (prim g l) (prim g i) (prim g j) = JJ g (prim g i) (prim g j) (prim g k) (prim g l) := by apply JJ_s <;> fun_prop
theorem e2_eq (g i j k l) : e2 g i j k l = JJ g (prim g i) (prim g j) (prim g k) (prim g l) := by
  simp only [e2, e1, Rx_eq, JJ_ml, JJ_mr, JJ_pp g i j k l, ite_self]
theorem hz {c : Prop} [Decidable c] {a b r : ℝ} (h : c → a = r) (k : b = r) : (if c then a else b) = r := by split_ifs with e; exacts [h e, k]
theorem hzz {n : ℕ} {P : ℕ → Prop} [DecidablePred P] (h : ∑ k ∈ range n, (if P k then 0 else 1) = 0) {k} (hk : k ∈ range n) : P k := by
  simpa using sum_eq_zero_iff.1 h k hk
theorem T1_s (g i j l q) : T1 g i j l q = ∑ k ∈ range (fl g q), cf g q k * e5 g i j (max l (fi g q k)) (min l (fi g q k)) := by
  rw [T1_eq, T1_f]
  refine hz (fun h => sum_congr rfl fun k hk => ?_) ?_
  --> h : cx (pc i) (pc j) = 3 ∧ b0 g 3 l q = 0 ∧ kd g 0 3 (ke g 0 i j) 0 = i ∧ kd g 0 3 (ke g 0 i j) 1 = j
  --> k : ℕ;  hk : k ∈ range (fl g q)
  --> ⊢ Cq g q k * e5_t3 g (ke g 0 i j) (j0 g l q k) = cf g q k * e5 g i j (max l (fi g q k)) (min l (fi g q k))
  · have e := h.2.1; unfold b0 at e; replace e := hzz e hk
    --> e : kd g 0 3 (j0 g l q k) 0 = max l (iq g q k) ∧ kd g 0 3 (j0 g l q k) 1 = min l (iq g q k)
    simp only [e5_t3, e5_c, if_true, e5_d30, e5_d31, e5_d32, e5_d33, e.1, e.2, h.2.2.1, h.2.2.2, e5_eq, Cq, iq]
  refine hz (fun h => sum_congr rfl fun k hk => ?_) ?_
  --> h : cx (pc i) (pc j) = 2 ∧ b0 g 2 l q = 0 ∧ kd g 0 2 (ke g 0 i j) 0 = i ∧ kd g 0 2 (ke g 0 i j) 1 = j
  --> k : ℕ;  hk : k ∈ range (fl g q)
  --> ⊢ Cq g q k * e5_t2 g (ke g 0 i j) (j0 g l q k) = cf g q k * e5 g i j (max l (fi g q k)) (min l (fi g q k))
  · have e := h.2.1; unfold b0 at e; replace e := hzz e hk
    --> e : kd g 0 2 (j0 g l q k) 0 = max l (iq g q k) ∧ kd g 0 2 (j0 g l q k) 1 = min l (iq g q k)
    simp only [e5_t2, e5_c, if_true, e5_d20, e5_d21, e5_d22, e5_d23, e.1, e.2, h.2.2.1, h.2.2.2, e5_eq, Cq, iq]
  refine hz (fun h => sum_congr rfl fun k hk => ?_) ?_
  --> h : cx (pc i) (pc j) = 1 ∧ b0 g 1 l q = 0 ∧ kd g 0 1 (ke g 0 i j) 0 = i ∧ kd g 0 1 (ke g 0 i j) 1 = j
  --> k : ℕ;  hk : k ∈ range (fl g q)
  --> ⊢ Cq g q k * e5_t1 g (ke g 0 i j) (j0 g l q k) = cf g q k * e5 g i j (max l (fi g q k)) (min l (fi g q k))
  · have e := h.2.1; unfold b0 at e; replace e := hzz e hk
    --> e : kd g 0 1 (j0 g l q k) 0 = max l (iq g q k) ∧ kd g 0 1 (j0 g l q k) 1 = min l (iq g q k)
    simp only [e5_t1, e5_c, if_true, e5_d10, e5_d11, e5_d12, e5_d13, e.1, e.2, h.2.2.1, h.2.2.2, e5_eq, Cq, iq]
  --> ⊢ (if cx (pc i) (pc j) = 0 ∧ b0 g 0 l q = 0 ∧ kd g 0 0 (ke g 0 i j) 0 = i ∧ kd g 0 0 (ke g 0 i j) 1 = j then ∑ k ∈ range (fl g q), Cq g q k * e5_t0 g (ke g 0 i j) (j0 g l q k) else …) = ∑ k ∈ range (fl g q), cf g q k * e5 g i j (max l (fi g q k)) (min l (fi g q k))
  refine hz (fun h => sum_congr rfl fun k hk => ?_) ?_
  --> h : cx (pc i) (pc j) = 0 ∧ b0 g 0 l q = 0 ∧ kd g 0 0 (ke g 0 i j) 0 = i ∧ kd g 0 0 (ke g 0 i j) 1 = j
  --> k : ℕ;  hk : k ∈ range (fl g q)
  --> ⊢ Cq g q k * e5_t0 g (ke g 0 i j) (j0 g l q k) = cf g q k * e5 g i j (max l (fi g q k)) (min l (fi g q k))
  · have e := h.2.1; unfold b0 at e; replace e := hzz e hk
    --> e : kd g 0 0 (j0 g l q k) 0 = max l (iq g q k) ∧ kd g 0 0 (j0 g l q k) 1 = min l (iq g q k)
    simp only [e5_t0, e5_c, if_true, e5_d00, e5_d01, e5_d02, e5_d03, e.1, e.2, h.2.2.1, h.2.2.2, e5_eq, Cq, iq]
  --> ⊢ ∑ k ∈ range (fl g q), cf g q k * e5 g i j (max l (fi g q k)) (min l (fi g q k)) = ∑ k ∈ range (fl g q), cf g q k * e5 g i j (max l (fi g q k)) (min l (fi g q k))
  rfl
theorem T2_s (g i j p q) : T2 g i j p q = ∑ k ∈ range (fl g p), cf g p k * T1 g i j (fi g p k) q := by
  rw [T2_eq, T2_f]
  refine hz (fun h => sum_congr rfl fun k hk => ?_) ?_
  --> h : cx (pc i) (pc j) = 3 ∧ b1 g 3 q p = 0 ∧ kd g 0 3 (ke g 0 i j) 0 = i ∧ kd g 0 3 (ke g 0 i j) 1 = j
  --> k : ℕ;  hk : k ∈ range (fl g p)
  --> ⊢ Cq g p k * T1_t3 g (ke g 0 i j) (j1 g q p k) = cf g p k * T1 g i j (fi g p k) q
  · have e := h.2.1; unfold b1 at e; replace e := hzz e hk
    --> e : kd g 1 3 (j1 g q p k) 0 = iq g p k ∧ kd g 1 3 (j1 g q p k) 1 = q
    simp only [T1_t3, T1_c, if_true, T1_d30, T1_d31, T1_d32, T1_d33, e.1, e.2, h.2.2.1, h.2.2.2, T1_eq, Cq, iq]
  refine hz (fun h => sum_congr rfl fun k hk => ?_) ?_
  --> h : cx (pc i) (pc j) = 2 ∧ b1 g 2 q p = 0 ∧ kd g 0 2 (ke g 0 i j) 0 = i ∧ kd g 0 2 (ke g 0 i j) 1 = j
  --> k : ℕ;  hk : k ∈ range (fl g p)
  --> ⊢ Cq g p k * T1_t2 g (ke g 0 i j) (j1 g q p k) = cf g p k * T1 g i j (fi g p k) q
  · have e := h.2.1; unfold b1 at e; replace e := hzz e hk
    --> e : kd g 1 2 (j1 g q p k) 0 = iq g p k ∧ kd g 1 2 (j1 g q p k) 1 = q
    simp only [T1_t2, T1_c, if_true, T1_d20, T1_d21, T1_d22, T1_d23, e.1, e.2, h.2.2.1, h.2.2.2, T1_eq, Cq, iq]
  --> ⊢ (if cx (pc i) (pc j) = 1 ∧ b1 g 1 q p = 0 ∧ kd g 0 1 (ke g 0 i j) 0 = i ∧ kd g 0 1 (ke g 0 i j) 1 = j then ∑ k ∈ range (fl g p), Cq g p k * T1_t1 g (ke g 0 i j) (j1 g q p k) else if cx (pc i) (pc j) = 0 ∧ b1 g 0 q p = 0 ∧ kd g 0 0 (ke g 0 i j) 0 = i ∧ kd g 0 0 (ke g 0 i j) 1 = j then ∑ k ∈ range (fl g p), Cq g p k * T1_t0 g (ke g 0 i j) (j1 g q p k) else …) = ∑ k ∈ range (fl g p), cf g p k * T1 g i j (fi g p k) q
  refine hz (fun h => sum_congr rfl fun k hk => ?_) ?_
  --> h : cx (pc i) (pc j) = 1 ∧ b1 g 1 q p = 0 ∧ kd g 0 1 (ke g 0 i j) 0 = i ∧ kd g 0 1 (ke g 0 i j) 1 = j
  --> k : ℕ;  hk : k ∈ range (fl g p)
  --> ⊢ Cq g p k * T1_t1 g (ke g 0 i j) (j1 g q p k) = cf g p k * T1 g i j (fi g p k) q
  · have e := h.2.1; unfold b1 at e; replace e := hzz e hk
    --> e : kd g 1 1 (j1 g q p k) 0 = iq g p k ∧ kd g 1 1 (j1 g q p k) 1 = q
    simp only [T1_t1, T1_c, if_true, T1_d10, T1_d11, T1_d12, T1_d13, e.1, e.2, h.2.2.1, h.2.2.2, T1_eq, Cq, iq]
  --> ⊢ (if … then … else …) = …
  refine hz (fun h => sum_congr rfl fun k hk => ?_) ?_
  --> h : cx (pc i) (pc j) = 0 ∧ b1 g 0 q p = 0 ∧ kd g 0 0 (ke g 0 i j) 0 = i ∧ kd g 0 0 (ke g 0 i j) 1 = j
  --> k : ℕ;  hk : k ∈ range (fl g p)
  --> ⊢ Cq g p k * T1_t0 g (ke g 0 i j) (j1 g q p k) = cf g p k * T1 g i j (fi g p k) q
  · have e := h.2.1; unfold b1 at e; replace e := hzz e hk
    --> e : kd g 1 0 (j1 g q p k) 0 = iq g p k ∧ kd g 1 0 (j1 g q p k) 1 = q
    simp only [T1_t0, T1_c, if_true, T1_d00, T1_d01, T1_d02, T1_d03, e.1, e.2, h.2.2.1, h.2.2.2, T1_eq, Cq, iq]
  --> ⊢ ∑ k ∈ range (fl g p), cf g p k * T1 g i j (fi g p k) q = ∑ k ∈ range (fl g p), cf g p k * T1 g i j (fi g p k) q
  rfl
theorem T3_s (g p q i s) : T3 g p q i s = ∑ k ∈ range (fl g s), cf g s k * T2 g (max i (fi g s k)) (min i (fi g s k)) p q := by
  rw [T3_eq, T3_f]
  refine hz (fun h => sum_congr rfl fun k hk => ?_) ?_
  --> h : cx (fk g p) (fk g q) = 3 ∧ b0 g 3 i s = 0 ∧ kd g 2 3 (ke g 2 p q) 0 = p ∧ kd g 2 3 (ke g 2 p q) 1 = q
  --> k : ℕ;  hk : k ∈ range (fl g s)
  --> ⊢ Cq g s k * T2_t3 g (j0 g i s k) (ke g 2 p q) = cf g s k * T2 g (max i (fi g s k)) (min i (fi g s k)) p q
  · have e := h.2.1; unfold b0 at e; replace e := hzz e hk
    --> e : kd g 0 3 (j0 g i s k) 0 = max i (iq g s k) ∧ kd g 0 3 (j0 g i s k) 1 = min i (iq g s k)
    simp only [T2_t3, T2_c, if_true, T2_d30, T2_d31, T2_d32, T2_d33, e.1, e.2, h.2.2.1, h.2.2.2, T2_eq, Cq, iq]
  refine hz (fun h => sum_congr rfl fun k hk => ?_) ?_
  --> h : cx (fk g p) (fk g q) = 2 ∧ b0 g 2 i s = 0 ∧ kd g 2 2 (ke g 2 p q) 0 = p ∧ kd g 2 2 (ke g 2 p q) 1 = q
  --> k : ℕ;  hk : k ∈ range (fl g s)
  --> ⊢ Cq g s k * T2_t2 g (j0 g i s k) (ke g 2 p q) = cf g s k * T2 g (max i (fi g s k)) (min i (fi g s k)) p q
  · have e := h.2.1; unfold b0 at e; replace e := hzz e hk
    --> e : kd g 0 2 (j0 g i s k) 0 = max i (iq g s k) ∧ kd g 0 2 (j0 g i s k) 1 = min i (iq g s k)
    simp only [T2_t2, T2_c, if_true, T2_d20, T2_d21, T2_d22, T2_d23, e.1, e.2, h.2.2.1, h.2.2.2, T2_eq, Cq, iq]
  refine hz (fun h => sum_congr rfl fun k hk => ?_) ?_
  --> h : cx (fk g p) (fk g q) = 1 ∧ b0 g 1 i s = 0 ∧ kd g 2 1 (ke g 2 p q) 0 = p ∧ kd g 2 1 (ke g 2 p q) 1 = q
  --> k : ℕ;  hk : k ∈ range (fl g s)
  --> ⊢ Cq g s k * T2_t1 g (j0 g i s k) (ke g 2 p q) = cf g s k * T2 g (max i (fi g s k)) (min i (fi g s k)) p q
  · have e := h.2.1; unfold b0 at e; replace e := hzz e hk
    --> e : kd g 0 1 (j0 g i s k) 0 = max i (iq g s k) ∧ kd g 0 1 (j0 g i s k) 1 = min i (iq g s k)
    simp only [T2_t1, T2_c, if_true, T2_d10, T2_d11, T2_d12, T2_d13, e.1, e.2, h.2.2.1, h.2.2.2, T2_eq, Cq, iq]
  --> ⊢ (if cx (fk g p) (fk g q) = 0 ∧ b0 g 0 i s = 0 ∧ kd g 2 0 (ke g 2 p q) 0 = p ∧ kd g 2 0 (ke g 2 p q) 1 = q then ∑ k ∈ range (fl g s), Cq g s k * T2_t0 g (j0 g i s k) (ke g 2 p q) else …) = ∑ k ∈ range (fl g s), cf g s k * T2 g (max i (fi g s k)) (min i (fi g s k)) p q
  refine hz (fun h => sum_congr rfl fun k hk => ?_) ?_
  --> h : cx (fk g p) (fk g q) = 0 ∧ b0 g 0 i s = 0 ∧ kd g 2 0 (ke g 2 p q) 0 = p ∧ kd g 2 0 (ke g 2 p q) 1 = q
  --> k : ℕ;  hk : k ∈ range (fl g s)
  --> ⊢ Cq g s k * T2_t0 g (j0 g i s k) (ke g 2 p q) = cf g s k * T2 g (max i (fi g s k)) (min i (fi g s k)) p q
  · have e := h.2.1; unfold b0 at e; replace e := hzz e hk
    --> e : kd g 0 0 (j0 g i s k) 0 = max i (iq g s k) ∧ kd g 0 0 (j0 g i s k) 1 = min i (iq g s k)
    simp only [T2_t0, T2_c, if_true, T2_d00, T2_d01, T2_d02, T2_d03, e.1, e.2, h.2.2.1, h.2.2.2, T2_eq, Cq, iq]
  --> ⊢ ∑ k ∈ range (fl g s), cf g s k * T2 g (max i (fi g s k)) (min i (fi g s k)) p q = ∑ k ∈ range (fl g s), cf g s k * T2 g (max i (fi g s k)) (min i (fi g s k)) p q
  rfl
theorem T4_s (g p q r s) : T4 g p q r s = ∑ k ∈ range (fl g r), cf g r k * T3 g p q (fi g r k) s := by
  rw [T4_eq, T4_f]
  refine hz (fun h => sum_congr rfl fun k hk => ?_) ?_
  --> h : cx (fk g p) (fk g q) = 3 ∧ b1 g 3 s r = 0 ∧ kd g 2 3 (ke g 2 p q) 0 = p ∧ kd g 2 3 (ke g 2 p q) 1 = q
  --> k : ℕ;  hk : k ∈ range (fl g r)
  --> ⊢ Cq g r k * T3_t3 g (ke g 2 p q) (j1 g s r k) = cf g r k * T3 g p q (fi g r k) s
  · have e := h.2.1; unfold b1 at e; replace e := hzz e hk
    --> e : kd g 1 3 (j1 g s r k) 0 = iq g r k ∧ kd g 1 3 (j1 g s r k) 1 = s
    simp only [T3_t3, T3_c, if_true, T3_d30, T3_d31, T3_d32, T3_d33, e.1, e.2, h.2.2.1, h.2.2.2, T3_eq, Cq, iq]
  refine hz (fun h => sum_congr rfl fun k hk => ?_) ?_
  --> h : cx (fk g p) (fk g q) = 2 ∧ b1 g 2 s r = 0 ∧ kd g 2 2 (ke g 2 p q) 0 = p ∧ kd g 2 2 (ke g 2 p q) 1 = q
  --> k : ℕ;  hk : k ∈ range (fl g r)
  --> ⊢ Cq g r k * T3_t2 g (ke g 2 p q) (j1 g s r k) = cf g r k * T3 g p q (fi g r k) s
  · have e := h.2.1; unfold b1 at e; replace e := hzz e hk
    --> e : kd g 1 2 (j1 g s r k) 0 = iq g r k ∧ kd g 1 2 (j1 g s r k) 1 = s
    simp only [T3_t2, T3_c, if_true, T3_d20, T3_d21, T3_d22, T3_d23, e.1, e.2, h.2.2.1, h.2.2.2, T3_eq, Cq, iq]
  refine hz (fun h => sum_congr rfl fun k hk => ?_) ?_
  --> h : cx (fk g p) (fk g q) = 1 ∧ b1 g 1 s r = 0 ∧ kd g 2 1 (ke g 2 p q) 0 = p ∧ kd g 2 1 (ke g 2 p q) 1 = q
  --> k : ℕ;  hk : k ∈ range (fl g r)
  --> ⊢ Cq g r k * T3_t1 g (ke g 2 p q) (j1 g s r k) = cf g r k * T3 g p q (fi g r k) s
  · have e := h.2.1; unfold b1 at e; replace e := hzz e hk
    --> e : kd g 1 1 (j1 g s r k) 0 = iq g r k ∧ kd g 1 1 (j1 g s r k) 1 = s
    simp only [T3_t1, T3_c, if_true, T3_d10, T3_d11, T3_d12, T3_d13, e.1, e.2, h.2.2.1, h.2.2.2, T3_eq, Cq, iq]
  --> ⊢ (if cx (fk g p) (fk g q) = 0 ∧ b1 g 0 s r = 0 ∧ kd g 2 0 (ke g 2 p q) 0 = p ∧ kd g 2 0 (ke g 2 p q) 1 = q then ∑ k ∈ range (fl g r), Cq g r k * T3_t0 g (ke g 2 p q) (j1 g s r k) else …) = ∑ k ∈ range (fl g r), cf g r k * T3 g p q (fi g r k) s
  refine hz (fun h => sum_congr rfl fun k hk => ?_) ?_
  --> h : cx (fk g p) (fk g q) = 0 ∧ b1 g 0 s r = 0 ∧ kd g 2 0 (ke g 2 p q) 0 = p ∧ kd g 2 0 (ke g 2 p q) 1 = q
  --> k : ℕ;  hk : k ∈ range (fl g r)
  --> ⊢ Cq g r k * T3_t0 g (ke g 2 p q) (j1 g s r k) = cf g r k * T3 g p q (fi g r k) s
  · have e := h.2.1; unfold b1 at e; replace e := hzz e hk
    --> e : kd g 1 0 (j1 g s r k) 0 = iq g r k ∧ kd g 1 0 (j1 g s r k) 1 = s
    simp only [T3_t0, T3_c, if_true, T3_d00, T3_d01, T3_d02, T3_d03, e.1, e.2, h.2.2.1, h.2.2.2, T3_eq, Cq, iq]
  --> ⊢ ∑ k ∈ range (fl g r), cf g r k * T3 g p q (fi g r k) s = ∑ k ∈ range (fl g r), cf g r k * T3 g p q (fi g r k) s
  rfl
def J4 (g p q r s : ℕ) := JJ g (fn g p) (fn g q) (fn g r) (fn g s)
theorem MO_eq (g p q r s) : MO g p q r s = J4 g p q r s := by
  have a (i j k l) : e4 g i j k l = JJ g (prim g i) (prim g j) (prim g k) (prim g l) := by
    simp only [e4, e3_eq, e3_f, e2_eq, JJ_pp g i j k l, ite_self]
  have b (p q r s) : T4 g p q r s = J4 g p q r s := by
    simp only [T4_s, T3_s, T2_s, T1_s, e5_eq, e5_f, a, JJ_mr, JJ_ml, JJ_1, JJ_2, JJ_3, JJ_4, trial_prim, trial_fn]
    --> ⊢ JJ g (fn g r) (fn g s) (fn g p) (fn g q) = J4 g p q r s
    apply JJ_s <;> fun_prop
  simp only [MO, T5, b, J4]; split_ifs
  --> h✝¹ : fk g p * 99 + p ≤ fk g q * 99 + q;  h✝ : fk g r * 99 + r ≤ fk g s * 99 + s
  --> ⊢ JJ g (fn g p) (fn g q) (fn g r) (fn g s) = JJ g (fn g p) (fn g q) (fn g r) (fn g s)
  exacts [rfl, JJ_r .., JJ_l .., (JJ_r ..).trans (JJ_l ..)]
theorem Vg_eq (g p q r s) : Vg g p q r s = J4 g p q r s := by
  unfold Vg; split_ifs with h
  --> h : p = r ∧ nM g ≤ p  ⊢ K2 g p q s = J4 g p q r s
  · have this (i j : ℕ) : JJ g (fn g p) (prim g (max i j)) (fn g p) (prim g (min i j)) = JJ g (fn g p) (prim g i) (fn g p) (prim g j) := by
      rcases le_total i j with h | h <;> simp [h]; /-> h : i ≤ j  ⊢ JJ g (fn g p) (prim g j) (fn g p) (prim g i) = JJ g (fn g p) (prim g i) (fn g p) (prim g j) -/ apply JJ_s <;> fun_prop
    simp only [K2, K1_eq, K1_f, K0_eq, K0_f, e2_eq, this, JJ_1, JJ_2, JJ_3, JJ_4, trial_prim, trial_fn, J4, ← h.1]
  --> h : ¬(p = r ∧ nM g ≤ p)  ⊢ MO g p q r s = J4 g p q r s
  · exact MO_eq ..
theorem J4_zero {g p q r s} (h : oo g p r ≠ oo g q s) : J4 g p q r s = 0 := by
  have a := (par_fn g p).mul (par_fn g q); have b := (par_fn g r).mul (par_fn g s)
  --> a : Par (cx (fk g p) (fk g q)) fun x => fn g p x * fn g q x
  --> b : Par (cx (fk g r) (fk g s)) fun x => fn g r x * fn g s x
  have e (k) : ∫ x, ∫ y, fn g p (rfl3 k x) * fn g q (rfl3 k x) * (fn g r (rfl3 k y) * fn g s (rfl3 k y)) * Kg g ‖x - y‖ = J4 g p q r s := by
    rw [J4, JJ]; symm; rw [← int_rfl3 k]; congr 1; ext x; rw [← int_rfl3 k]; /-> x : Space  ⊢ ∫ (x_1 : Space), … * (fn g r ((rfl3 k) x_1) * fn g s ((rfl3 k) x_1)) * Kg g ‖(rfl3 k) x - (rfl3 k) x_1‖ = ∫ (y : Space), fn g p ((rfl3 k) x) * fn g q ((rfl3 k) x) * … * Kg g ‖x - y‖ -/ simp only [← map_sub, LinearIsometryEquiv.norm_map]
  have m (α β : ℝ) : ∫ x, ∫ y, α * (fn g p x * fn g q x) * (β * (fn g r y * fn g s y)) * Kg g ‖x - y‖ = α * β * J4 g p q r s := by
    simp only [J4, JJ, ← integral_const_mul]; congr! 4; /-> x✝¹ x✝ : Space  ⊢ α * (fn g p x✝¹ * fn g q x✝¹) * (β * (fn g r x✝ * fn g s x✝)) * Kg g ‖x✝¹ - x✝‖ = α * β * (fn g p x✝¹ * fn g q x✝¹ * (fn g r x✝ * fn g s x✝) * Kg g ‖x✝¹ - x✝‖) -/ ring
  have h0 := e 0; have h1 := e 1
  --> h0 : ∫ (x : Space) (y : Space), fn g p ((rfl3 0) x) * fn g q ((rfl3 0) x) * (fn g r ((rfl3 0) y) * fn g s ((rfl3 0) y)) * Kg g ‖x - y‖ = J4 g p q r s
  --> h1 : ∫ (x : Space) (y : Space), fn g p ((rfl3 1) x) * fn g q ((rfl3 1) x) * (fn g r ((rfl3 1) y) * fn g s ((rfl3 1) y)) * Kg g ‖x - y‖ = J4 g p q r s
  simp only [a.1, a.2, b.1, b.2, m, ← pow_add] at h0 h1
  --> h0 : (-1) ^ (cx (fk g p) (fk g q) + cx (fk g r) (fk g s)) * J4 g p q r s = J4 g p q r s
  --> h1 : (-1) ^ (cx (fk g p) (fk g q) / 2 + cx (fk g r) (fk g s) / 2) * J4 g p q r s = J4 g p q r s
  have : ∀ p < 4, ∀ q < 4, ∀ r < 4, ∀ s < 4, cx p r ≠ cx q s → (cx p q + cx r s) % 2 = 1 % 2 ∨ (cx p q / 2 + cx r s / 2) % 2 = 1 % 2 := by intro p hp; interval_cases p <;> intro q hq <;> interval_cases q <;> decide
  rcases this _ (fk_lt g p) _ (fk_lt g q) _ (fk_lt g r) _ (fk_lt g s) h with k | k
  --> k : (cx (fk g p) (fk g q) + cx (fk g r) (fk g s)) % 2 = 1 % 2
  · rw [npow k] at h0; /-> h0 : (-1) ^ 1 * J4 g p q r s = J4 g p q r s -/ linarith
  --> k : (cx (fk g p) (fk g q) / 2 + cx (fk g r) (fk g s) / 2) % 2 = 1 % 2
  · rw [npow k] at h1; /-> h1 : (-1) ^ 1 * J4 g p q r s = J4 g p q r s -/ linarith
end W
end
end

-- Module Sos
section
noncomputable section
namespace W
open QM Numerics Real Finset
def S4 (M : ℕ) (f : ℕ → ℕ → ℕ → ℕ → ℝ) : ℝ := ∑ p ∈ range M, ∑ q ∈ range M, ∑ r ∈ range M, ∑ s ∈ range M, f p q r s
def S2 (M : ℕ) (f : ℕ → ℕ → ℝ) : ℝ := ∑ p ∈ range M, ∑ q ∈ range M, f p q
section
variable {M : ℕ} (f h : ℕ → ℕ → ℕ → ℕ → ℝ)
theorem s12 : S4 M f = S4 M fun p q r s => f q p r s := sum_comm
theorem s23 : S4 M f = S4 M fun p q r s => f p r q s := sum_congr rfl fun _ _ => sum_comm
theorem s34 : S4 M f = S4 M fun p q r s => f p q s r := sum_congr rfl fun _ _ => sum_congr rfl fun _ _ => sum_comm
theorem S4_add : S4 M (fun p q r s => f p q r s + h p q r s) = S4 M f + S4 M h := by simp only [S4, sum_add_distrib]
theorem S4_sub : S4 M (fun p q r s => f p q r s - h p q r s) = S4 M f - S4 M h := by simp only [S4, sum_sub_distrib]
theorem S4_mul (c : ℝ) : S4 M (fun p q r s => c * f p q r s) = c * S4 M f := by simp only [S4, mul_sum]
theorem sum_dl {q} (hq : q ∈ range M) (f : ℕ → ℝ) : ∑ s ∈ range M, dl q s * f s = f q := by simp [dl_eq, mem_range.1 hq]
theorem S4_dl : S4 M (fun p q r s => dl q s * f p q r s) = S2 M fun p r => ∑ q ∈ range M, f p q r q := by
  rw [s23]; unfold S4 S2; congr! 3 with p _ r _ q hq; exact sum_dl hq _
theorem S2_dl (f : ℕ → ℕ → ℝ) : S2 M (fun p q => dl p q * f p q) = ∑ p ∈ range M, f p p := sum_congr rfl fun _ h => sum_dl h _
end
theorem oo_lt (g p q) : oo g p q < 4 := by unfold oo cx; /-> ⊢ (fk g p + fk g q) % 2 + 2 * ((fk g p / 2 + fk g q / 2) % 2) < 4 -/ omega
def AA (g y p q j : ℕ) : ℝ := zs g p q * ((zd (za g y p q + j) : ℝ) - 1048576)
theorem Zg_sum (g y p q r s) : Zg g y p q r s = if oo g p q = oo g r s then ∑ j ∈ range (zr g y (oo g p q)), AA g y r s j * AA g y p q j else 0 := by
  rw [Zg_eq]; refine if_congr Iff.rfl ?_ rfl
  --> ⊢ zs g p q * zs g r s * (↑(∑ j ∈ range (zr g y (oo g p q)), (zd (za g y p q + j) * zd (za g y r s + j) + 1099511627776)) - 1048576 * ↑(∑ j ∈ range (zr g y (oo g p q)), (zd (za g y p q + j) + zd (za g y r s + j)))) = …
  simp only [Nat.cast_sum, Nat.cast_add, Nat.cast_mul, Nat.cast_ofNat, mul_sum, ← sum_sub_distrib, AA]
  --> ⊢ ∑ i ∈ range (zr g y (oo g p q)), zs g p q * zs g r s * (↑(zd (za g y p q + i)) * ↑(zd (za g y r s + i)) + 1099511627776 - 1048576 * (↑(zd (za g y p q + i)) + ↑(zd (za g y r s + i)))) = ∑ j ∈ range (zr g y (oo g p q)), zs g r s * (↑(zd (za g y r s + j)) - 1048576) * (zs g p q * (↑(zd (za g y p q + j)) - 1048576))
  exact sum_congr rfl fun _ _ => by ring
attribute [local irreducible] AA
theorem Zg_pos (g y M) (v : ℕ → ℕ → Fock) (w : Fock) : 0 ≤ S4 M (fun p q r s => Zg g y p q r s * inner ℝ (v p q) (v r s)) +
    2 * S2 M (fun p q => (∑ j ∈ range (zr g y (oo g p q)), zb g (oo g p q) j * AA g y p q j) * inner ℝ (v p q) w) + (∑ k ∈ range 4, ∑ j ∈ range (zr g y k), zb g k j ^ 2) * inner ℝ w w := by
  let A := fun (i : (_ : ℕ) × ℕ) p q => if oo g p q = i.1 then AA g y p q i.2 else 0
  let I := (range 4).sigma fun k => range (zr g y k)
  have e (p q) (f : (_ : ℕ) × ℕ → ℝ) : ∑ i ∈ I, f i * A i p q = ∑ j ∈ range (zr g y (oo g p q)), f ⟨oo g p q, j⟩ * AA g y p q j := by
    simp [I, A, sum_sigma, oo_lt]
  have z (p q r s) : Zg g y p q r s = ∑ i ∈ I, A i r s * A i p q := by
    rw [e]; /-> ⊢ Zg g y p q r s = ∑ j ∈ range (zr g y (oo g p q)), A ⟨oo g p q, j⟩ r s * AA g y p q j -/ simp only [Zg_sum, A, eq_comm (a := oo g r s), ite_mul, zero_mul, sum_ite_irrel, sum_const_zero]
  simp only [z, ← e _ _ fun i => zb g i.1 i.2]
  --> ⊢ 0 ≤ ((S4 M fun p q r s => (∑ i ∈ I, A i r s * A i p q) * inner ℝ (v p q) (v r s)) + 2 * S2 M fun p q => (∑ i ∈ I, zb g i.fst i.snd * A i p q) * inner ℝ (v p q) w) + …
  rw [sum_sigma' (range 4)]; change 0 ≤ _ + (∑ i ∈ I, _) * _
  --> ⊢ 0 ≤ … + (∑ i ∈ I, zb g i.fst i.snd ^ 2) * inner ℝ w w
  simp only [S4, S2, sum_mul, sum_comm (t := I) (s := range M)]
  --> ⊢ 0 ≤ ∑ y ∈ I, ∑ x ∈ range M, ∑ x_1 ∈ range M, ∑ x_2 ∈ range M, ∑ x_3 ∈ range M, A y x_2 x_3 * A y x x_1 * inner ℝ (v x x_1) (v x_2 x_3) + 2 * ∑ y ∈ I, ∑ x ∈ range M, ∑ x_1 ∈ range M, zb g y.fst y.snd * A y x x_1 * inner ℝ (v x x_1) w + ∑ i ∈ I, zb g i.fst i.snd ^ 2 * inner ℝ w w
  rw [mul_sum, ← sum_add_distrib, ← sum_add_distrib]
  --> ⊢ 0 ≤ ∑ x ∈ I, (∑ x_1 ∈ range M, ∑ x_2 ∈ range M, ∑ x_3 ∈ range M, ∑ x_4 ∈ range M, A x x_3 x_4 * A x x_1 x_2 * inner ℝ (v x_1 x_2) (v x_3 x_4) + 2 * ∑ x_1 ∈ range M, ∑ x_2 ∈ range M, zb g x.fst x.snd * A x x_1 x_2 * inner ℝ (v x_1 x_2) w + zb g x.fst x.snd ^ 2 * inner ℝ w w)
  refine sum_nonneg fun i _ => ?_
  --> i : (_ : ℕ) × ℕ;  x✝ : i ∈ I
  --> ⊢ 0 ≤ ∑ x ∈ range M, ∑ x_1 ∈ range M, ∑ x_2 ∈ range M, ∑ x_3 ∈ range M, A i x_2 x_3 * A i x x_1 * inner ℝ (v x x_1) (v x_2 x_3) + 2 * ∑ x ∈ range M, ∑ x_1 ∈ range M, zb g i.fst i.snd * A i x x_1 * inner ℝ (v x x_1) w + zb g i.fst i.snd ^ 2 * inner ℝ w w
  have := real_inner_self_nonneg (x := ∑ p ∈ range M, ∑ q ∈ range M, A i p q • v p q + zb g i.1 i.2 • w)
  --> this : 0 ≤ inner ℝ (∑ p ∈ range M, ∑ q ∈ range M, A i p q • v p q + zb g i.fst i.snd • w) (∑ p ∈ range M, ∑ q ∈ range M, A i p q • v p q + zb g i.fst i.snd • w)
  rw [real_inner_add_add_self] at this
  --> this : 0 ≤ inner ℝ (∑ p ∈ range M, ∑ q ∈ range M, A i p q • v p q) (∑ p ∈ range M, ∑ q ∈ range M, A i p q • v p q) + 2 * inner ℝ (∑ p ∈ range M, ∑ q ∈ range M, A i p q • v p q) (zb g i.fst i.snd • w) + inner ℝ (zb g i.fst i.snd • w) (zb g i.fst i.snd • w)
  simp only [sum_inner] at this
  --> this : 0 ≤ ∑ x ∈ range M, ∑ i_1 ∈ range M, inner ℝ (A i x i_1 • v x i_1) … + 2 * ∑ x ∈ range M, ∑ i_1 ∈ range M, inner ℝ (A i x i_1 • v x i_1) (zb g i.fst i.snd • w) + …
  simp only [inner_sum, real_inner_smul_left, real_inner_smul_right] at this
  --> this : 0 ≤ ∑ x ∈ range M, ∑ x_1 ∈ range M, ∑ x_2 ∈ range M, ∑ x_3 ∈ range M, A i x_2 x_3 * (A i x x_1 * inner ℝ (v x x_1) (v x_2 x_3)) + 2 * ∑ x ∈ range M, ∑ x_1 ∈ range M, zb g i.fst i.snd * (A i x x_1 * inner ℝ (v x x_1) w) + zb g i.fst i.snd * (zb g i.fst i.snd * inner ℝ w w)
  refine this.trans (le_of_eq ?_); /-> ⊢ ∑ x ∈ range M, ∑ x_1 ∈ range M, ∑ x_2 ∈ range M, ∑ x_3 ∈ range M, A i x_2 x_3 * (A i x x_1 * inner ℝ (v x x_1) (v x_2 x_3)) + 2 * ∑ x ∈ range M, ∑ x_1 ∈ range M, zb g i.fst i.snd * (A i x x_1 * inner ℝ (v x x_1) w) + zb g i.fst i.snd * (zb g i.fst i.snd * inner ℝ w w) = … -/ simp only [mul_assoc, sq, mul_left_comm (A i _ _) (zb _ _ _), mul_sum, add_left_inj]
  all_goals (repeat refine sum_congr rfl fun _ _ => ?_); ring
theorem Zg_pos0 (g y M) (v : ℕ → ℕ → Fock) : 0 ≤ S4 M fun p q r s => Zg g y p q r s * inner ℝ (v p q) (v r s) := by
  simpa [S2] using Zg_pos g y M v 0
section
variable (m : SpinOrbitals (· % 2) (spinCount 9 5))
def md (p s : ℕ) := 2 * p + s
def g1 (p r : ℕ) : ℝ := ∑ a ∈ range 2, m.γ (md p a) (md r a)
def g2 (p q r s : ℕ) : ℝ := ∑ a ∈ range 2, ∑ b ∈ range 2, m.Γ (md p a) (md q b) (md r a) (md s b)
theorem d00 (p q a) : SpinOrbitals.δ (md p a) (md q a) = dl p q := by simp [SpinOrbitals.δ, md, dl_eq]
theorem d01 (p q) : SpinOrbitals.δ (md p 0) (md q 1) = 0 ∧ SpinOrbitals.δ (md p 1) (md q 0) = 0 := by
  constructor <;> exact if_neg (by unfold md; omega)
theorem sum2 (f : ℕ → ℝ) : ∑ a ∈ range 2, f a = f 0 + f 1 := by simp [sum_range_succ]
def ev (a b p q : ℕ) : Fock := m.c (md q b) (m.a (md p a) m.Ψ)
theorem outs (M n) (v : ℕ → Fock) (N : ℝ) (h : ∀ j, m.total 0 (v j) + m.total 1 (v j) = N • v j) :
    psd n fun i j => N * inner ℝ (v i) (v j) - ∑ r ∈ range M, ∑ b ∈ range 2, inner ℝ (m.a (md r b) (v i)) (m.a (md r b) (v j)) := by
  have k (b) (hb : b < 2) := m.psd_outside (s := b) (I := (range M).image (md · b)) (by simp [md]; omega) n v
  --> k : ∀ b < 2, psd n fun i j => inner ℝ (v i) ((m.total b) (v j)) - ∑ r ∈ image (fun x => md x b) (range M), inner ℝ ((m.a r) (v i)) ((m.a r) (v j))
  refine psd_congr (psd_add (k 0 (by omega)) (k 1 (by omega))) fun i _ j _ => ?_
  --> i : ℕ;  x✝¹ : i < n;  j : ℕ;  x✝ : j < n
  --> ⊢ inner ℝ (v i) ((m.total 0) (v j)) - ∑ r ∈ image (fun x => md x 0) (range M), inner ℝ ((m.a r) (v i)) ((m.a r) (v j)) + (inner ℝ (v i) ((m.total 1) (v j)) - ∑ r ∈ image (fun x => md x 1) (range M), inner ℝ ((m.a r) (v i)) ((m.a r) (v j))) = …
  rw [sum_image (by intro a _ b _; simp [md]), sum_image (by intro a _ b _; simp [md]), ← real_inner_smul_right, ← h, inner_add_right]
  --> ⊢ inner ℝ (v i) ((m.total 0) (v j)) - ∑ x ∈ range M, inner ℝ ((m.a (md x 0)) (v i)) ((m.a (md x 0)) (v j)) + (inner ℝ (v i) ((m.total 1) (v j)) - ∑ x ∈ range M, inner ℝ ((m.a (md x 1)) (v i)) ((m.a (md x 1)) (v j))) = inner ℝ (v i) ((m.total 0) (v j)) + inner ℝ (v i) ((m.total 1) (v j)) - …
  simp only [sum2, sum_add_distrib]; /-> ⊢ … = … - (∑ x ∈ range M, inner ℝ ((m.a (md x 0)) (v i)) ((m.a (md x 0)) (v j)) + ∑ x ∈ range M, inner ℝ ((m.a (md x 1)) (v i)) ((m.a (md x 1)) (v j))) -/ ring
theorem dsum (p : ℕ) : SpinOrbitals.δ (p % 2) 0 = 1 - SpinOrbitals.δ (p % 2) 1 := by
  rcases Nat.mod_two_eq_zero_or_one p with h | h <;> simp [h, SpinOrbitals.δ]
theorem condC (M) : psd M fun p r => 8 * g1 m p r - ∑ q ∈ range M, g2 m p q r q := by
  have k (a) := outs m M M (fun p => m.a (md p a) m.Ψ) 8 fun j => by
    --> a j : ℕ
    --> ⊢ (m.total 0) ((m.a (md j a)) m.Ψ) + (m.total 1) ((m.a (md j a)) m.Ψ) = 8 • (m.a (md j a)) m.Ψ
    simp only [m.total_a, m.total_Ψ, map_smul, dsum]; norm_num [spinCount]; /-> ⊢ 5 • (m.a (md j a)) m.Ψ - (1 - SpinOrbitals.δ (md j a % 2) 1) • (m.a (md j a)) m.Ψ + (4 • (m.a (md j a)) m.Ψ - SpinOrbitals.δ (md j a % 2) 1 • (m.a (md j a)) m.Ψ) = 8 • (m.a (md j a)) m.Ψ -/ module
  --> k : ∀ (a : ℕ), psd M fun i j => 8 * inner ℝ ((m.a (md i a)) m.Ψ) ((m.a (md j a)) m.Ψ) - ∑ r ∈ range M, ∑ b ∈ range 2, inner ℝ ((m.a (md r b)) ((m.a (md i a)) m.Ψ)) ((m.a (md r b)) ((m.a (md j a)) m.Ψ))
  refine psd_congr (psd_add (k 0) (k 1)) fun i _ j _ => ?_
  --> i : ℕ;  x✝¹ : i < M;  j : ℕ;  x✝ : j < M
  --> ⊢ 8 * inner ℝ ((m.a (md i 0)) m.Ψ) ((m.a (md j 0)) m.Ψ) - ∑ r ∈ range M, ∑ b ∈ range 2, inner ℝ ((m.a (md r b)) ((m.a (md i 0)) m.Ψ)) ((m.a (md r b)) ((m.a (md j 0)) m.Ψ)) + (8 * inner ℝ ((m.a (md i 1)) m.Ψ) ((m.a (md j 1)) m.Ψ) - ∑ r ∈ range M, ∑ b ∈ range 2, inner ℝ ((m.a (md r b)) ((m.a (md i 1)) m.Ψ)) ((m.a (md r b)) ((m.a (md j 1)) m.Ψ))) = 8 * g1 m i j - ∑ q ∈ range M, g2 m i q j q
  simp only [g1, g2, SpinOrbitals.γ, SpinOrbitals.Γ, sum2, sum_add_distrib]; ring
theorem condN (M) : ∑ q ∈ range M, g1 m q q ≤ 9 := by
  have := outs m M 1 (fun _ => m.Ψ) 9 (fun j => by simp only [m.total_Ψ]; norm_num [spinCount]; module) 1
  simp only [sum_range_one, m.normal, Pi.one_apply] at this
  --> this : 0 ≤ 1 * (9 * 1 - ∑ r ∈ range M, ∑ b ∈ range 2, inner ℝ ((m.a (md r b)) m.Ψ) ((m.a (md r b)) m.Ψ)) * 1
  simp only [g1, SpinOrbitals.γ]; /-> ⊢ ∑ q ∈ range M, ∑ a ∈ range 2, inner ℝ ((m.a (md q a)) m.Ψ) ((m.a (md q a)) m.Ψ) ≤ 9 -/ linarith
theorem dlc (p q) : dl p q = dl q p := by simp [dl_eq, eq_comm]
theorem condh (M) : psd M fun p r => 2 * dl p r - g1 m p r := by
  have k (a) := Fock.psd_inner M fun p => m.c (md p a) m.Ψ
  --> k : ∀ (a : ℕ), psd M fun i j => inner ℝ ((m.c (md i a)) m.Ψ) ((m.c (md j a)) m.Ψ)
  refine psd_congr (psd_transpose (psd_add (k 0) (k 1))) fun i _ j _ => ?_
  --> i : ℕ;  x✝¹ : i < M;  j : ℕ;  x✝ : j < M
  --> ⊢ inner ℝ ((m.c (md j 0)) m.Ψ) ((m.c (md i 0)) m.Ψ) + inner ℝ ((m.c (md j 1)) m.Ψ) ((m.c (md i 1)) m.Ψ) = 2 * dl i j - g1 m i j
  simp only [m.inner_c, d00, m.normal, g1, sum2, SpinOrbitals.γ, dlc j i]; /-> ⊢ dl i j * 1 - inner ℝ ((m.a (md i 0)) m.Ψ) ((m.a (md j 0)) m.Ψ) + (dl i j * 1 - inner ℝ ((m.a (md i 1)) m.Ψ) ((m.a (md j 1)) m.Ψ)) = 2 * dl i j - (inner ℝ ((m.a (md i 0)) m.Ψ) ((m.a (md j 0)) m.Ψ) + inner ℝ ((m.a (md i 1)) m.Ψ) ((m.a (md j 1)) m.Ψ)) -/ ring
theorem condH (M) : psd M fun p r => dl p r * (18 - 2 * ∑ q ∈ range M, g1 m q q) - (8 * g1 m p r - ∑ q ∈ range M, g2 m p q r q) := by
  have k (a) := outs m M M (fun p => m.c (md p a) m.Ψ) 10 fun j => by
    --> a j : ℕ
    --> ⊢ (m.total 0) ((m.c (md j a)) m.Ψ) + (m.total 1) ((m.c (md j a)) m.Ψ) = 10 • (m.c (md j a)) m.Ψ
    simp only [m.total_c, m.total_Ψ, map_smul, dsum]; norm_num [spinCount]; /-> ⊢ 5 • (m.c (md j a)) m.Ψ + (1 - SpinOrbitals.δ (md j a % 2) 1) • (m.c (md j a)) m.Ψ + (4 • (m.c (md j a)) m.Ψ + SpinOrbitals.δ (md j a % 2) 1 • (m.c (md j a)) m.Ψ) = 10 • (m.c (md j a)) m.Ψ -/ module
  --> k : ∀ (a : ℕ), psd M fun i j => 10 * inner ℝ ((m.c (md i a)) m.Ψ) ((m.c (md j a)) m.Ψ) - ∑ r ∈ range M, ∑ b ∈ range 2, inner ℝ ((m.a (md r b)) ((m.c (md i a)) m.Ψ)) ((m.a (md r b)) ((m.c (md j a)) m.Ψ))
  refine psd_congr (psd_transpose (psd_add (k 0) (k 1))) fun i hi j hj => ?_
  --> i : ℕ;  hi : i < M;  j : ℕ;  hj : j < M  ⊢ (long)
  have e (r p q) : inner ℝ (m.a r (m.c p m.Ψ)) (m.a r (m.c q m.Ψ)) = SpinOrbitals.δ p r * (SpinOrbitals.δ q r - m.γ q r) - SpinOrbitals.δ q r * m.γ r p + SpinOrbitals.δ p q * m.γ r r - m.Γ q r p r := by
    have : inner ℝ m.Ψ (m.c q (m.a r m.Ψ)) = m.γ q r := by rw [real_inner_comm, m.adjoint, real_inner_comm]; /-> ⊢ inner ℝ ((m.a q) m.Ψ) ((m.a r) m.Ψ) = m.γ q r -/ rfl
    simp only [m.ac, inner_sub_left, inner_sub_right, real_inner_smul_left, real_inner_smul_right, m.G, m.normal, this]
    --> ⊢ SpinOrbitals.δ r q * (SpinOrbitals.δ r p * 1) - SpinOrbitals.δ r q * inner ℝ ((m.c p) ((m.a r) m.Ψ)) m.Ψ - (SpinOrbitals.δ r p * m.γ q r - (SpinOrbitals.δ p q * m.γ r r - m.Γ r q r p)) = …
    rw [m.adjoint, m.Γ_swap_left r q, m.Γ_swap_right q r r, SpinOrbitals.δ_comm r p, SpinOrbitals.δ_comm r q]; simp only [SpinOrbitals.γ]; ring
  simp only [e, m.inner_c, sum2, d00, d01, zero_mul, sub_zero, zero_add, m.normal, sum_add_distrib, sum_sub_distrib, sum_dl (mem_range.2 hi), sum_dl (mem_range.2 hj), g1, g2, ← mul_sum]
  simp only [SpinOrbitals.γ, dlc j i]; ring
theorem sos (hF : Dat.Facts) {g} (hg : g < 4) : 0 ≤ S4 (nM g) (fun p q r s => TB g p q r s * g2 m p q r s) + S2 (nM g) (fun p r => hP g p r * g1 m p r) + CB g := by
  have eS (p q r s) : inner ℝ (ev m 0 0 p q + ev m 1 1 p q) (ev m 0 0 r s + ev m 1 1 r s) = dl q s * g1 m p r + g2 m p s q r := by
    simp only [ev, inner_add_left, inner_add_right, m.G, d00, d01, g1, g2, sum2, m.Γ_swap_right _ _ (md r _) (md q _)]; ring
  have eL (p q) : inner ℝ (ev m 0 0 p q + ev m 1 1 p q) m.Ψ = g1 m p q := by simp only [ev, inner_add_left, m.adjoint, g1, sum2, SpinOrbitals.γ]
  have S := Zg_pos g 0 (nM g) (fun p q => ev m 0 0 p q + ev m 1 1 p q) m.Ψ
  --> S : 0 ≤ ((S4 (nM g) fun p q r s => Zg g 0 p q r s * inner ℝ (ev m 0 0 p q + ev m 1 1 p q) (ev m 0 0 r s + ev m 1 1 r s)) + 2 * S2 (nM g) fun p q => (∑ j ∈ range (zr g 0 (oo g p q)), zb g (oo g p q) j * AA g 0 p q j) * inner ℝ (ev m 0 0 p q + ev m 1 1 p q) m.Ψ) + (∑ k ∈ range 4, ∑ j ∈ range (zr g 0 k), zb g k j ^ 2) * inner ℝ m.Ψ m.Ψ
  have T : 0 ≤ S4 (nM g) fun p q r s => 3 * (dl q s * (Zg g 1 p q r s * g1 m p r)) - 2 * (Zg g 1 p q r s * g2 m p s r q) - Zg g 1 p q r s * g2 m p s q r := by
    have := add_nonneg (mul_nonneg zero_le_two (add_nonneg (Zg_pos0 g 1 (nM g) (ev m 0 1)) (Zg_pos0 g 1 (nM g) (ev m 1 0)))) (Zg_pos0 g 1 (nM g) fun p q => ev m 0 0 p q - ev m 1 1 p q)
    --> this : 0 ≤ 2 * ((S4 (nM g) fun p q r s => Zg g 1 p q r s * inner ℝ (ev m 0 1 p q) (ev m 0 1 r s)) + S4 (nM g) fun p q r s => Zg g 1 p q r s * inner ℝ (ev m 1 0 p q) (ev m 1 0 r s)) + S4 (nM g) fun p q r s => Zg g 1 p q r s * inner ℝ (ev m 0 0 p q - ev m 1 1 p q) (ev m 0 0 r s - ev m 1 1 r s)
    rw [← S4_add, ← S4_mul, ← S4_add] at this
    --> this : 0 ≤ S4 (nM g) fun p q r s => 2 * (… + …) + …
    refine this.trans (le_of_eq ?_); congr 1; ext p q r s
    --> p q r s : ℕ
    --> ⊢ 2 * (Zg g 1 p q r s * inner ℝ (ev m 0 1 p q) (ev m 0 1 r s) + Zg g 1 p q r s * inner ℝ (ev m 1 0 p q) (ev m 1 0 r s)) + Zg g 1 p q r s * inner ℝ (ev m 0 0 p q - ev m 1 1 p q) (ev m 0 0 r s - ev m 1 1 r s) = …
    simp only [ev, inner_sub_left, inner_sub_right, m.G, d00, d01, g1, g2, sum2, m.Γ_swap_right _ _ (md r _) (md q _)]; ring
  simp only [eS, eL, m.normal, mul_add, mul_left_comm _ (dl _ _), S4_add, S4_dl] at S
  --> S : 0 ≤ (((S2 (nM g) fun p r => ∑ q ∈ range (nM g), Zg g 0 p q r q * g1 m p r) + S4 (nM g) fun p q r s => Zg g 0 p q r s * g2 m p s q r) + 2 * S2 (nM g) fun p q => … * g1 m p q) + … * 1
  simp only [S4_sub, S4_mul, S4_dl] at T
  --> T : 0 ≤ ((3 * S2 (nM g) fun p r => ∑ q ∈ range (nM g), Zg g 1 p q r q * g1 m p r) - 2 * S4 (nM g) fun p q r s => Zg g 1 p q r s * g2 m p s r q) - S4 (nM g) fun p q r s => Zg g 1 p q r s * g2 m p s q r
  have r1 (y) : S4 (nM g) (fun p q r s => Zg g y p q r s * g2 m p s q r) = S4 (nM g) fun p q r s => Zg g y p r s q * g2 m p q r s := by rw [s34, s23]
  have r2 : S4 (nM g) (fun p q r s => Zg g 1 p q r s * g2 m p s r q) = S4 (nM g) fun p q r s => Zg g 1 p s r q * g2 m p q r s := by rw [s34, s23, s34]
  rw [r1] at S T; rw [r2] at T
  --> S : 0 ≤ ((… + S4 (nM g) fun p q r s => Zg g 0 p r s q * g2 m p q r s) + …) + …
  --> T : 0 ≤ (… - 2 * S4 (nM g) fun p q r s => Zg g 1 p s r q * g2 m p q r s) - S4 (nM g) fun p q r s => Zg g 1 p r s q * g2 m p q r s
  obtain ⟨n0, zq⟩ := f_Zq hF g hg
  --> n0 : 0 ≤ zN g;  zq : ∀ y < 3, psd (nM g) fun i j => Zq g y i j
  have tr {A} (h : psd (nM g) A) (y) (hy : y < 3) := psd_trace h (zq y hy) fun i _ j _ => by simp only [Zq, max_comm i, min_comm i, eq_comm]
  --> tr : ∀ {A : ℕ → ℕ → ℝ}, psd (nM g) A → ∀ y < 3, 0 ≤ ∑ i ∈ range (nM g), ∑ j ∈ range (nM g), A i j * Zq g y i j
  have c1 := tr (condC m _) 0 (by omega); have c2 := tr (condH m _) 1 (by omega); have c3 := tr (condh m _) 2 (by omega)
  --> c1 : 0 ≤ ∑ i ∈ range (nM g), ∑ j ∈ range (nM g), (8 * g1 m i j - ∑ q ∈ range (nM g), g2 m i q j q) * Zq g 0 i j
  --> c2 : 0 ≤ ∑ i ∈ range (nM g), ∑ j ∈ range (nM g), (dl i j * (18 - 2 * ∑ q ∈ range (nM g), g1 m q q) - (8 * g1 m i j - ∑ q ∈ range (nM g), g2 m i q j q)) * Zq g 1 i j
  --> c3 : 0 ≤ ∑ i ∈ range (nM g), ∑ j ∈ range (nM g), (2 * dl i j - g1 m i j) * Zq g 2 i j
  have c4 := mul_le_mul_of_nonneg_left (condN m (nM g)) n0
  --> c4 : zN g * ∑ q ∈ range (nM g), g1 m q q ≤ zN g * 9
  have c5 := psd_trace (f_OB hF g hg) (B := g1 m) (psd_congr (psd_add (Fock.psd_inner _ fun p => m.a (md p 0) m.Ψ) (Fock.psd_inner _ fun p => m.a (md p 1) m.Ψ)) fun i _ j _ => by simp only [g1, sum2, SpinOrbitals.γ]) fun i _ j _ => by simp only [g1, m.γ_comm (md i _)]
  --> c5 : 0 ≤ ∑ i ∈ range (nM g), ∑ j ∈ range (nM g), (hP g i j - OB g i j) * g1 m i j
  have tb (p q r s) : TB g p q r s * g2 m p q r s = Zg g 0 p r s q * g2 m p q r s - Zg g 1 p s r q * g2 m p q r s - 2⁻¹ * (Zg g 1 p r s q * g2 m p q r s) - dl q s * (g2 m p q r s * (Zq g 0 p r - Zq g 1 p r)) := by
    rw [TB, dl_eq]; /-> ⊢ (Zg g 0 p r s q - Zg g 1 p s r q - Zg g 1 p r s q / 2 - if q = s then Zq g 0 p r - Zq g 1 p r else 0) * g2 m p q r s = … - (if q = s then 1 else 0) * … -/ split_ifs <;> ring
  simp only [tb, S4_sub, S4_mul, S4_dl]
  --> ⊢ 0 ≤ (((((S4 (nM g) fun p q r s => Zg g 0 p r s q * g2 m p q r s) - S4 (nM g) fun p q r s => Zg g 1 p s r q * g2 m p q r s) - 2⁻¹ * S4 (nM g) fun p q r s => Zg g 1 p r s q * g2 m p q r s) - S2 (nM g) fun p r => ∑ q ∈ range (nM g), g2 m p q r q * (Zq g 0 p r - Zq g 1 p r)) + …) + CB g
  have d (f) := S2_dl (M := nM g) f
  --> d : ∀ (f : ℕ → ℕ → ℝ), (S2 (nM g) fun p q => dl p q * f p q) = ∑ p ∈ range (nM g), f p p
  simp only [S2, AA, ← sum_mul] at S T d ⊢
  --> S : 0 ≤ (∑ x ∈ range (nM g), ∑ x_1 ∈ range (nM g), (∑ i ∈ range (nM g), Zg g 0 x i x_1 i) * g1 m x x_1 + …) + 2 * ∑ x ∈ range (nM g), ∑ x_1 ∈ range (nM g), (∑ x_2 ∈ range (zr g 0 (oo g x x_1)), zb g (oo g x x_1) x_2 * (zs g x x_1 * (↑(zd (za g 0 x x_1 + x_2)) - 1048576))) * g1 m x x_1 + …
  --> T : 0 ≤ (3 * ∑ x ∈ range (nM g), ∑ x_1 ∈ range (nM g), (∑ i ∈ range (nM g), Zg g 1 x i x_1 i) * g1 m x x_1 - …) - …
  --> d : ∀ (f : ℕ → ℕ → ℝ), ∑ x ∈ range (nM g), ∑ x_1 ∈ range (nM g), dl x x_1 * f x x_1 = ∑ p ∈ range (nM g), f p p
  --> ⊢ 0 ≤ … - ∑ x ∈ range (nM g), ∑ x_1 ∈ range (nM g), (∑ i ∈ range (nM g), g2 m x i x_1 i) * (Zq g 0 x x_1 - Zq g 1 x x_1) + ∑ x ∈ range (nM g), ∑ x_1 ∈ range (nM g), hP g x x_1 * g1 m x x_1 + CB g
  simp only [sub_mul _ _ (Zq _ _ _ _), sum_sub_distrib, mul_assoc, ← mul_sum, d] at c1 c2 c3
  --> c1 : 0 ≤ 8 * ∑ i ∈ range (nM g), ∑ i_1 ∈ range (nM g), g1 m i i_1 * Zq g 0 i i_1 - ∑ x ∈ range (nM g), ∑ x_1 ∈ range (nM g), (∑ q ∈ range (nM g), g2 m x q x_1 q) * Zq g 0 x x_1
  --> c2 : 0 ≤ 18 * ∑ i ∈ range (nM g), Zq g 1 i i - 2 * ((∑ q ∈ range (nM g), g1 m q q) * ∑ i ∈ range (nM g), Zq g 1 i i) - (8 * ∑ i ∈ range (nM g), ∑ i_1 ∈ range (nM g), g1 m i i_1 * Zq g 1 i i_1 - ∑ x ∈ range (nM g), ∑ x_1 ∈ range (nM g), (∑ q ∈ range (nM g), g2 m x q x_1 q) * Zq g 1 x x_1)
  --> c3 : 0 ≤ 2 * ∑ p ∈ range (nM g), Zq g 2 p p - ∑ x ∈ range (nM g), ∑ x_1 ∈ range (nM g), g1 m x x_1 * Zq g 2 x x_1
  simp only [OB, sub_mul _ _ (g1 _ _ _), add_mul _ _ (g1 _ _ _), sum_sub_distrib, sum_add_distrib, mul_assoc, ← mul_sum, d] at c5
  simp only [mul_comm (g1 _ _ _)] at c1 c2 c3
  --> c1 : 0 ≤ 8 * ∑ x ∈ range (nM g), ∑ x_1 ∈ range (nM g), Zq g 0 x x_1 * g1 m x x_1 - …
  --> c2 : 0 ≤ … - (8 * ∑ x ∈ range (nM g), ∑ x_1 ∈ range (nM g), Zq g 1 x x_1 * g1 m x x_1 - …)
  --> c3 : 0 ≤ 2 * ∑ p ∈ range (nM g), Zq g 2 p p - ∑ x ∈ range (nM g), ∑ x_1 ∈ range (nM g), Zq g 2 x x_1 * g1 m x x_1
  simp only [mul_sub, sum_sub_distrib, CB]
  --> ⊢ 0 ≤ … - (∑ x ∈ range (nM g), ∑ x_1 ∈ range (nM g), … * Zq g 0 x x_1 - ∑ x ∈ range (nM g), ∑ x_1 ∈ range (nM g), (∑ i ∈ range (nM g), g2 m x i x_1 i) * Zq g 1 x x_1) + … + (∑ k ∈ range 4, ∑ j ∈ range (zr g 0 k), zb g k j ^ 2 + 18 * zt g 1 + 2 * zt g 2 + 9 * zN g)
  simp only [zt, Nat.cast_ofNat] at c5 ⊢
  --> ⊢ 0 ≤ … + (… + 18 * ∑ p ∈ range (nM g), Zq g 1 p p + 2 * ∑ p ∈ range (nM g), Zq g 2 p p + 9 * zN g)
  linarith
end
def G1 (g : ℕ) (ψ : Config 9 → ℝ) (p r : ℕ) : ℝ := ∑ a ∈ range 2, spinRdm₁ 5 ψ a (fn g p) (fn g r)
def G2 (g : ℕ) (ψ : Config 9 → ℝ) (p q r s : ℕ) : ℝ := ∑ a ∈ range 2, ∑ b ∈ range 2, spinRdm₂ 5 ψ a b (fn g p) (fn g q) (fn g r) (fn g s)
variable (hF : Dat.Facts) {g : ℕ} (hg : g < 4) {ψ : Config 9 → ℝ} (hψ : Rapid ψ) (hp : Pauli 5 ψ)
include hψ hp
open Fock in
theorem G2_swap (p q r s) : G2 g ψ q p s r = G2 g ψ p q r s := by
  simp only [G2, ← inner_destroy₂ _ _ hp hψ (rapid_fn _ _) (rapid_fn _ _) (rapid_fn _ _) (rapid_fn _ _)]
  --> ⊢ ∑ x ∈ range 2, ∑ x_1 ∈ range 2, inner ℝ ((destroy x_1 (fn g p)) ((destroy x (fn g q)) (embed 5 ψ))) ((destroy x_1 (fn g r)) ((destroy x (fn g s)) (embed 5 ψ))) = ∑ x ∈ range 2, ∑ x_1 ∈ range 2, inner ℝ ((destroy x_1 (fn g q)) ((destroy x (fn g p)) (embed 5 ψ))) ((destroy x_1 (fn g s)) ((destroy x (fn g r)) (embed 5 ψ)))
  rw [sum_comm]; congr! 2
  --> a✝¹ : x✝¹ ∈ range 2;  a✝ : x✝ ∈ range 2
  --> ⊢ inner ℝ ((destroy x✝¹ (fn g p)) ((destroy x✝ (fn g q)) (embed 5 ψ))) ((destroy x✝¹ (fn g r)) ((destroy x✝ (fn g s)) (embed 5 ψ))) = inner ℝ ((destroy x✝ (fn g q)) ((destroy x✝¹ (fn g p)) (embed 5 ψ))) ((destroy x✝ (fn g s)) ((destroy x✝¹ (fn g r)) (embed 5 ψ)))
  rw [destroy_destroy (f := fn g p), destroy_destroy (f := fn g r) (g := fn g s), inner_neg_neg]
include hF hg
theorem sos' (h1 : ∫ x, ψ x ^ 2 = 1) : 0 ≤ S4 (nM g) (fun p q r s => TB g p q r s * G2 g ψ p q r s) + S2 (nM g) (fun p r => hP g p r * G1 g ψ p r) + CB g := by
  obtain ⟨m, a, b⟩ := exists_spinOrbitals (n := 2 * nM g) (· % 2) (f := fun p => fn g (p / 2)) (by norm_num) hp hψ h1 (fun _ _ => rapid_fn _ _) (by
    --> ⊢ psd (2 * nM g) fun p q => SpinOrbitals.δ p q - SpinOrbitals.δ (p % 2) (q % 2) * ∫ (y : Space), fn g (p / 2) y * fn g (q / 2) y
    refine psd_congr (psd_of_blocks (m := 2) (size := fun _ => nM g) (fun _ _ => f_S hF g hg) (· % 2) (· / 2) fun i hi => by omega) fun i _ j _ => ?_
    --> i : ℕ;  x✝¹ : i < 2 * nM g;  j : ℕ;  x✝ : j < 2 * nM g
    --> ⊢ (if i % 2 = j % 2 then dl (i / 2) (j / 2) - Sf g (i / 2) (j / 2) else 0) = SpinOrbitals.δ i j - SpinOrbitals.δ (i % 2) (j % 2) * ∫ (y : Space), fn g (i / 2) y * fn g (j / 2) y
    simp only [Sf_eq, dl_eq, SpinOrbitals.δ]; /-> ⊢ (if i % 2 = j % 2 then (if i / 2 = j / 2 then 1 else 0) - ∫ (x : Space), fn g (i / 2) x * fn g (j / 2) x else 0) = (if i = j then 1 else 0) - (if i % 2 = j % 2 then 1 else 0) * ∫ (x : Space), fn g (i / 2) x * fn g (j / 2) x -/ split_ifs <;> first | omega | ring)
  --> m : SpinOrbitals (fun x => x % 2) (spinCount 9 5)
  --> a : ∀ p < 2 * nM g, ∀ q < 2 * nM g, p % 2 = q % 2 → m.γ p q = spinRdm₁ 5 ψ (p % 2) (fn g (p / 2)) (fn g (q / 2))
  --> b : ∀ p < 2 * nM g, ∀ q < 2 * nM g, ∀ r < 2 * nM g, ∀ s < 2 * nM g, p % 2 = r % 2 → q % 2 = s % 2 → m.Γ p q r s = spinRdm₂ 5 ψ (p % 2) (q % 2) (fn g (p / 2)) (fn g (q / 2)) (fn g (r / 2)) (fn g (s / 2))
  have k {p a} (hp : p ∈ range (nM g)) (ha : a ∈ range 2) : md p a < 2 * nM g ∧ md p a % 2 = a ∧ md p a / 2 = p := by simp only [mem_range, md] at *; /-> hp : p < nM g;  ha : a < 2  ⊢ 2 * p + a < 2 * nM g ∧ (2 * p + a) % 2 = a ∧ (2 * p + a) / 2 = p -/ omega
  refine (sos m hF hg).trans (le_of_eq ?_)
  --> ⊢ ((S4 (nM g) fun p q r s => TB g p q r s * g2 m p q r s) + S2 (nM g) fun p r => hP g p r * g1 m p r) + CB g = …
  simp only [S4, S2, g1, g2, G1, G2]; refine congrArg (· + CB g) (congrArg₂ _ ?_ ?_)
  --> ⊢ ∑ p ∈ range (nM g), ∑ q ∈ range (nM g), ∑ r ∈ range (nM g), ∑ s ∈ range (nM g), TB g p q r s * ∑ a ∈ range 2, ∑ b ∈ range 2, m.Γ (md p a) (md q b) (md r a) (md s b) = ∑ p ∈ range (nM g), ∑ q ∈ range (nM g), ∑ r ∈ range (nM g), ∑ s ∈ range (nM g), TB g p q r s * ∑ a ∈ range 2, ∑ b ∈ range 2, spinRdm₂ 5 ψ a b (fn g p) (fn g q) (fn g r) (fn g s)
  · congr! 7 with p hp q hq r hr s hs x hx y hy
    --> p : ℕ;  hp : p ∈ range (nM g);  q : ℕ;  hq : q ∈ range (nM g);  r : ℕ;  hr : r ∈ range (nM g);  s : ℕ
    --> hs : s ∈ range (nM g);  x : ℕ;  hx : x ∈ range 2;  y : ℕ;  hy : y ∈ range 2
    --> ⊢ m.Γ (md p x) (md q y) (md r x) (md s y) = spinRdm₂ 5 ψ x y (fn g p) (fn g q) (fn g r) (fn g s)
    rw [b] <;> simp only [k hp hx, k hq hy, k hr hx, k hs hy]
  --> ⊢ ∑ p ∈ range (nM g), ∑ q ∈ range (nM g), hP g p q * ∑ a ∈ range 2, m.γ (md p a) (md q a) = ∑ p ∈ range (nM g), ∑ q ∈ range (nM g), hP g p q * ∑ a ∈ range 2, spinRdm₁ 5 ψ a (fn g p) (fn g q)
  · congr! 4 with p hp r hr x hx
    --> p : ℕ;  hp : p ∈ range (nM g);  r : ℕ;  hr : r ∈ range (nM g);  x : ℕ;  hx : x ∈ range 2
    --> ⊢ m.γ (md p x) (md r x) = spinRdm₁ 5 ψ x (fn g p) (fn g r)
    rw [a] <;> simp only [k hp hx, k hr hx]
open Fock in
theorem outer : S2 nX (fun k l => kp g k l * G2 g ψ (nM g + k) (nM g + k) (nM g + l) (nM g + l)) ≤ S2 nX fun k l => ep g k l * G1 g ψ (nM g + k) (nM g + l) := by
  obtain ⟨pN, pE⟩ := f_ep hF g hg
  --> pN : psd nX fun i j => Nm g i j
  --> pE : psd (nX + nX) fun i j => if i < nX then if j < nX then ep g i j else -dl i (j - nX) else if j < nX then -dl (i - nX) j else Nm g (i - nX) (j - nX)
  obtain ⟨lg, ld⟩ := f_lm hF
  --> lg : ∀ k < nX, gr k < nX
  --> ld : ∀ g < 4, ∀ c < nX, (∑ k ∈ range nX, ∑ l ∈ range nX, if gr k = c then Nm g k l * lm g k * lm g l * Sf g (nM g + k) (nM g + l) else 0) ≤ 1
  have key (t : ℕ) (y : ℕ → Fock) : S2 nX (fun k l => kp g k l * inner ℝ (destroy t (fn g (nM g + k)) (y k)) (destroy t (fn g (nM g + l)) (y l))) ≤ S2 nX fun k l => ep g k l * inner ℝ (y k) (y l) := by
    let b := fun k => destroy t (fn g (nM g + k)) (y k)
    let Φ := fun c => ∑ l ∈ range nX, (if c = gr l then lm g l else 0) • b l
    let z := fun k => lm g k • create t (fn g (nM g + k)) (Φ (gr k))
    have hΦ (c v) : inner ℝ v (Φ c) = ∑ l ∈ range nX, (if c = gr l then lm g l else 0) * inner ℝ v (b l) := by simp only [Φ, inner_sum, real_inner_smul_right]
    clear_value Φ
    have zy (k) : inner ℝ (z k) (y k) = lm g k * inner ℝ (Φ (gr k)) (b k) := by simp only [z, real_inner_smul_left, inner_create, b]
    have e1 : S2 nX (fun k l => kp g k l * inner ℝ (b k) (b l)) = ∑ k ∈ range nX, inner ℝ (z k) (y k) := by
      refine sum_congr rfl fun k _ => ?_
      --> k : ℕ;  x✝ : k ∈ range nX
      --> ⊢ ∑ q ∈ range nX, (fun k l => kp g k l * inner ℝ (b k) (b l)) k q = inner ℝ (z k) (y k)
      rw [zy, real_inner_comm, hΦ, mul_sum]; congr! 1; unfold kp; dsimp only; /-> a✝ : x✝ ∈ range nX  ⊢ (if gr k = gr x✝ then lm g k * lm g x✝ else 0) * inner ℝ (b k) (b x✝) = lm g k * ((if gr k = gr x✝ then lm g x✝ else 0) * inner ℝ (b k) (b x✝)) -/ split_ifs <;> ring
    have e2 : ∑ c ∈ range nX, inner ℝ (Φ c) (Φ c) = ∑ k ∈ range nX, inner ℝ (z k) (y k) := by
      simp only [hΦ, zy]; rw [sum_comm]; refine sum_congr rfl fun k hk => ?_
      --> k : ℕ;  hk : k ∈ range nX
      --> ⊢ ∑ x ∈ range nX, (if x = gr k then lm g k else 0) * inner ℝ (Φ x) (b k) = lm g k * inner ℝ (Φ (gr k)) (b k)
      simp [lg k (mem_range.1 hk)]
    have a := sum_inner_nonneg pE fun i => if i < nX then y i else z (i - nX)
    --> a : 0 ≤ ∑ i ∈ range (nX + nX), ∑ j ∈ range (nX + nX), (if i < nX then if j < nX then ep g i j else -dl i (j - nX) else if j < nX then -dl (i - nX) j else Nm g (i - nX) (j - nX)) * inner ℝ (if i < nX then y i else z (i - nX)) (if j < nX then y j else z (j - nX))
    have n := sum_inner_nonneg pN fun k => lm g k • destroy t (fn g (nM g + k)) (Φ (gr k))
    --> n : 0 ≤ ∑ i ∈ range nX, ∑ j ∈ range nX, Nm g i j * inner ℝ (lm g i • (destroy t (fn g (nM g + i))) (Φ (gr i))) (lm g j • (destroy t (fn g (nM g + j))) (Φ (gr j)))
    have d := sum_le_sum (s := range nX) fun c hc => mul_le_mul_of_nonneg_right (ld g hg c (mem_range.1 hc)) (real_inner_self_nonneg (x := Φ c))
    --> d : ∑ i ∈ range nX, (∑ k ∈ range nX, ∑ l ∈ range nX, if gr k = i then Nm g k l * lm g k * lm g l * Sf g (nM g + k) (nM g + l) else 0) * inner ℝ (Φ i) (Φ i) ≤ ∑ i ∈ range nX, 1 * inner ℝ (Φ i) (Φ i)
    have a' : 0 ≤ S2 nX (fun k l => ep g k l * inner ℝ (y k) (y l)) - S2 nX (fun k l => dl k l * inner ℝ (z l) (y k)) - S2 nX (fun k l => dl k l * inner ℝ (z k) (y l)) + S2 nX fun k l => Nm g k l * inner ℝ (z k) (z l) := by
      refine a.trans (le_of_eq ?_)
      --> ⊢ ∑ i ∈ range (nX + nX), ∑ j ∈ range (nX + nX), (if i < nX then if j < nX then ep g i j else -dl i (j - nX) else if j < nX then -dl (i - nX) j else Nm g (i - nX) (j - nX)) * inner ℝ (if i < nX then y i else z (i - nX)) (if j < nX then y j else z (j - nX)) = …
      simp only [sum_range_add, S2, ← sum_add_distrib, ← sum_sub_distrib]; congr! 2 with k hk l hl
      --> k : ℕ;  hk : k ∈ range nX;  l : ℕ;  hl : l ∈ range nX  ⊢ (long)
      simp [mem_range.1 hk, mem_range.1 hl, real_inner_comm (z l) (y k)]; /-> ⊢ ep g k l * inner ℝ (y k) (y l) + -(dl k l * inner ℝ (z l) (y k)) + (-(dl k l * inner ℝ (z k) (y l)) + Nm g k l * inner ℝ (z k) (z l)) = ep g k l * inner ℝ (y k) (y l) - dl k l * inner ℝ (z l) (y k) - dl k l * inner ℝ (z k) (y l) + Nm g k l * inner ℝ (z k) (z l) -/ ring
    simp only [S2_dl] at a'
    --> a' : 0 ≤ … - ∑ p ∈ range nX, inner ℝ (z p) (y p) - ∑ p ∈ range nX, inner ℝ (z p) (y p) + …
    have : S2 nX (fun k l => Nm g k l * inner ℝ (z k) (z l)) ≤ ∑ c ∈ range nX, 1 * inner ℝ (Φ c) (Φ c) := by
      refine (le_add_of_nonneg_right n).trans (le_trans (le_of_eq ?_) d)
      --> ⊢ … + ∑ i ∈ range nX, ∑ j ∈ range nX, Nm g i j * inner ℝ (lm g i • (destroy t (fn g (nM g + i))) (Φ (gr i))) (lm g j • (destroy t (fn g (nM g + j))) (Φ (gr j))) = ∑ i ∈ range nX, (∑ k ∈ range nX, ∑ l ∈ range nX, if gr k = i then Nm g k l * lm g k * lm g l * Sf g (nM g + k) (nM g + l) else 0) * inner ℝ (Φ i) (Φ i)
      simp only [S2, sum_mul, ← sum_add_distrib]; symm; rw [sum_comm]; refine sum_congr rfl fun k hk => ?_
      --> k : ℕ;  hk : k ∈ range nX
      --> ⊢ ∑ x ∈ range nX, ∑ i ∈ range nX, (if gr k = x then Nm g k i * lm g k * lm g i * Sf g (nM g + k) (nM g + i) else 0) * inner ℝ (Φ x) (Φ x) = ∑ x ∈ range nX, (Nm g k x * inner ℝ (z k) (z x) + Nm g k x * inner ℝ (lm g k • (destroy t (fn g (nM g + k))) (Φ (gr k))) (lm g x • (destroy t (fn g (nM g + x))) (Φ (gr x))))
      rw [sum_comm]; refine sum_congr rfl fun l hl => ?_
      --> l : ℕ;  hl : l ∈ range nX
      --> ⊢ ∑ x ∈ range nX, (if gr k = x then Nm g k l * lm g k * lm g l * Sf g (nM g + k) (nM g + l) else 0) * inner ℝ (Φ x) (Φ x) = Nm g k l * inner ℝ (z k) (z l) + Nm g k l * inner ℝ … (lm g l • (destroy t (fn g (nM g + l))) (Φ (gr l)))
      simp only [ite_mul, zero_mul, sum_ite_eq, mem_range, lg k (mem_range.1 hk), if_true]
      --> ⊢ … * inner ℝ (Φ (gr k)) (Φ (gr k)) = …
      by_cases e : gr k = gr l
      --> e : gr k = gr l
      · simp only [z, real_inner_smul_left, real_inner_smul_right, inner_create, destroy_create _ _ _ (rapid_fn _ _) (rapid_fn _ _), inner_sub_right, if_true, Sf_eq, e]
        rw [real_inner_comm (create _ _ _), inner_create]; ring
      --> e : ¬gr k = gr l
      · simp [Nm, e]
    simp only [one_mul] at this
    --> this : (S2 nX fun k l => Nm g k l * inner ℝ (z k) (z l)) ≤ ∑ x ∈ range nX, inner ℝ (Φ x) (Φ x)
    exact e1.trans_le (by linarith)
  have z (a f v) : destroy a f (destroy a f v) = 0 := by
    have := destroy_destroy (f := f) (g := f) a a v
    --> this : (destroy a f) ((destroy a f) v) = -(destroy a f) ((destroy a f) v)
    exact (smul_eq_zero_iff_right (two_ne_zero' ℝ)).1 (by rw [two_smul]; /-> ⊢ (destroy a f) ((destroy a f) v) + (destroy a f) ((destroy a f) v) = 0 -/ exact eq_neg_iff_add_eq_zero.1 this)
  have := add_le_add (key 1 fun k => destroy 0 (fn g (nM g + k)) (embed 5 ψ)) (key 0 fun k => destroy 1 (fn g (nM g + k)) (embed 5 ψ))
  simp only [G1, G2, ← inner_destroy₂ _ _ hp hψ (rapid_fn _ _) (rapid_fn _ _) (rapid_fn _ _) (rapid_fn _ _), ← inner_destroy₁ _ hp hψ (rapid_fn _ _) (rapid_fn _ _),
    sum2, z, inner_zero_left, mul_zero, zero_add, add_zero, mul_add, S2, sum_add_distrib] at this ⊢
  linarith
end W
end
end

-- Module Baz
section
noncomputable section
namespace W
open QM Numerics Real Finset
theorem qtr (n A x) : quad n (fun i j => A j i) x = quad n A x := by unfold quad; rw [sum_comm]; congr! 2; ring
theorem inv_le {n : ℕ} {U B D : ℕ → ℕ → ℝ} (sU : ∀ i j, U i j = U j i) (sB : ∀ i j, B i j = B j i)
    (pd : ∀ c, 0.00000001 * ∑ i ∈ range n, c i ^ 2 ≤ quad n U c)
    (hD : ∀ i j, D i j = U i j - ∑ k ∈ range n, U k i * ∑ l ∈ range n, B k l * U l j)
    (h : psd n fun i j => if j < i then 2 * D i j else if i = j then D i j else 0) (x : ℕ → ℝ) :
    ∃ c : ℕ → ℝ, quad n B x ≤ 2 * ∑ i ∈ range n, c i * x i - quad n U c := by
  have ex (v : Fin n → ℝ) : ∃ c : ℕ → ℝ, ∀ i : Fin n, c i = v i := ⟨fun i => if h : i < n then v ⟨i, h⟩ else 0, by simp⟩
  obtain ⟨v, hv⟩ := LinearMap.surjective_of_injective (f := (Matrix.of fun i j : Fin n => U i j).mulVecLin) ((injective_iff_map_eq_zero _).2 fun v hv => by
    --> v : Fin n → ℝ;  hv : (Matrix.of fun i j => U ↑i ↑j).mulVecLin v = 0  ⊢ v = 0
    obtain ⟨c, hc⟩ := ex v
    --> c : ℕ → ℝ;  hc : ∀ (i : Fin n), c ↑i = v i
    have z (i : Fin n) : ∑ j : Fin n, U i j * v j = 0 := congrFun hv i
    have := pd c
    --> this : 1e-8 * ∑ i ∈ range n, c i ^ 2 ≤ quad n U c
    simp only [quad, sum_range, hc, mul_assoc, ← mul_sum, z, mul_zero, sum_const_zero] at this
    --> this : 1e-8 * ∑ x, v x ^ 2 ≤ 0
    ext i; have k := single_le_sum (fun i _ => sq_nonneg (v i)) (mem_univ i)
    --> i : Fin n;  k : v i ^ 2 ≤ ∑ x, v x ^ 2  ⊢ v i = 0 i
    exact (sq_nonpos_iff _).1 (by linarith)) fun i => x i
  --> v : Fin n → ℝ;  hv : (Matrix.of fun i j => U ↑i ↑j).mulVecLin v = fun i => x ↑i
  obtain ⟨c, hc⟩ := ex v
  --> c : ℕ → ℝ;  hc : ∀ (i : Fin n), c ↑i = v i
  have e (i) (hi : i ∈ range n) : x i = ∑ j ∈ range n, c j * U i j := by
    simp only [sum_range, hc, mul_comm (v _)]; /-> ⊢ x i = ∑ x, U i ↑x * v x -/ exact (congrFun hv ⟨i, mem_range.1 hi⟩).symm
  have sD (i j) : D i j = D j i := by
    simp only [hD, mul_sum, sU i j]; rw [sum_comm]; congr! 3 with k _ l _; rw [sB]; /-> k : ℕ;  a✝¹ : k ∈ range n;  l : ℕ;  a✝ : l ∈ range n  ⊢ U l i * (B k l * U k j) = U k j * (B k l * U l i) -/ ring
  have p : 0 ≤ quad n D c := psd_congr (psd_mul (t := 2⁻¹) (by norm_num) (psd_add h (psd_transpose h))) (fun i _ j _ => by
    --> i : ℕ;  x✝¹ : i < n;  j : ℕ;  x✝ : j < n
    --> ⊢ 2⁻¹ * ((if j < i then 2 * D i j else if i = j then D i j else 0) + if i < j then 2 * D j i else if j = i then D j i else 0) = D i j
    rw [sD j i]; split_ifs <;> first | omega | ring) c
  have a : ∑ i ∈ range n, c i * x i = quad n U c := sum_congr rfl fun i hi => by rw [e i hi, mul_sum]; congr! 1; /-> i : ℕ;  hi : i ∈ range n;  a✝ : x✝ ∈ range n  ⊢ c i * (c x✝ * U i x✝) = c i * U i x✝ * c x✝ -/ ring
  have b : quad n B x = quad n B fun i => ∑ j ∈ range n, c j * U i j := by unfold quad; congr! 2 with i hi j hj; /-> i : ℕ;  hi : i ∈ range n;  j : ℕ;  hj : j ∈ range n  ⊢ x i * B i j * x j = (fun i => ∑ j ∈ range n, c j * U i j) i * B i j * (fun i => ∑ j ∈ range n, c j * U i j) j -/ rw [e i hi, e j hj]
  rw [quad_conj] at b
  --> b : quad n B x = ∑ a ∈ range n, ∑ b ∈ range n, (c a * ∑ i ∈ range n, ∑ j ∈ range n, U i a * B i j * U j b) * c b
  rw [show D = _ from funext₂ hD, quad_sub] at p
  --> p : 0 ≤ quad n U c - quad n (fun a b => ∑ k ∈ range n, U k a * ∑ l ∈ range n, B k l * U l b) c
  simp only [mul_sum, ← mul_assoc] at p
  --> p : 0 ≤ quad n U c - quad n (fun a b => ∑ x ∈ range n, ∑ x_1 ∈ range n, U x a * B x x_1 * U x_1 b) c
  change _ = quad n _ c at b
  --> b : quad n B x = quad n (fun i j => ∑ i_1 ∈ range n, ∑ j_1 ∈ range n, U i_1 i * B i_1 j_1 * U j_1 j) c
  exact ⟨c, by linarith⟩
def ten (g p q : ℕ) (y : Config 2) : ℝ := fn g p (y 0) * fn g q (y 1)
@[fun_prop] theorem rapid_ten (g p q) : Rapid (ten g p q) := by unfold ten; /-> ⊢ Rapid fun y => fn g p (y 0) * fn g q (y 1) -/ fun_prop
def U2 (y : Config 2) : ℝ := UU ‖y 0 - y 1‖
@[fun_prop] theorem w_U2 : Weight U2 := by
  have this (i : ℕ) : Tempered fun y : Config 2 => exp (-Ua i * ‖y 0 - y 1‖ ^ 2) := Tempered.gaussian (by fun_prop) (Ua0 i)
  unfold U2 UU; /-> ⊢ Weight fun y => ∑ i ∈ range 15, Uc i * rexp (-Ua i * ‖y 0 - y 1‖ ^ 2) -/ exact (Tempered.sum (range 15) fun i _ => (Tempered.const (Uc i)).mul (this i)).slow.weight
def w2 (y : Config 2) : ℝ := ww ‖y 0 - y 1‖
@[fun_prop] theorem w_w2 : Weight w2 := by unfold w2 ww; /-> ⊢ Weight fun y => 1 / ‖y 0 - y 1‖ - softCoulomb 0.2 ‖y 0 - y 1‖ + 2e-3 -/ fun_prop
def PF (g b i : ℕ) (y : Config 2) : ℝ := ten g (pp g b i 0) (pp g b i 1) y + sg b * ten g (pp g b i 1) (pp g b i 0) y
@[fun_prop] theorem rapid_PF (g b i) : Rapid (PF g b i) := by unfold PF; /-> ⊢ Rapid fun y => ten g (pp g b i 0) (pp g b i 1) y + sg b * ten g (pp g b i 1) (pp g b i 0) y -/ fun_prop
theorem ooc (g p q) : oo g p q = oo g q p := by simp only [oo, cx, add_comm]
theorem J4s (g p q r s) : J4 g p q r s = J4 g r s p q := by apply JJ_s <;> fun_prop
theorem TB_zero {g p q r s} (h : oo g p q ≠ oo g r s) : TB g p q r s = 0 := by
  have : ∀ p < 4, ∀ q < 4, ∀ r < 4, ∀ s < 4, cx p q ≠ cx r s → cx p r ≠ cx s q ∧ cx p s ≠ cx r q := by intro p hp; /-> h : oo g p✝ q ≠ oo g r s;  hp : p < 4 -/ interval_cases p <;> intro q hq <;> interval_cases q <;> decide
  have := this _ (fk_lt g p) _ (fk_lt g q) _ (fk_lt g r) _ (fk_lt g s) h
  --> this : cx (fk g p) (fk g r) ≠ cx (fk g s) (fk g q) ∧ cx (fk g p) (fk g s) ≠ cx (fk g r) (fk g q)
  have k : q = s → fk g p ≠ fk g r := fun a b => h (by simp [oo, a, b])
  simp only [TB, Zg_eq, Zg_f, oo, this, if_false]
  --> ⊢ (0 - 0 - 0 / 2 - if q = s then Zq g 0 p r - Zq g 1 p r else 0) = 0
  by_cases e : q = s <;> simp [e, Zq, k]
theorem DF_eq {g b i j} (hb : b < 8) (hi : i < nb g b) (hj : j < nb g b) : DF g b i j = DD g b i j := by
  interval_cases b
  · simp only [DF, DD, Nat.reduceEqDiff, if_true, if_false, Uq0, BU0, Bq0, hi, hj, true_and, sub_right_inj]
    refine sum_congr rfl fun k hk => ?_
    simp only [mem_range.1 hk, if_true, true_and]
    exact congrArg _ (sum_congr rfl fun l hl => by simp only [mem_range.1 hl, if_true])
  · simp only [DF, DD, Nat.reduceEqDiff, if_true, if_false, Uq1, BU1, Bq1, hi, hj, true_and, sub_right_inj]
    refine sum_congr rfl fun k hk => ?_
    simp only [mem_range.1 hk, if_true, true_and]
    exact congrArg _ (sum_congr rfl fun l hl => by simp only [mem_range.1 hl, if_true])
  · simp only [DF, DD, Nat.reduceEqDiff, if_true, if_false, Uq2, BU2, Bq2, hi, hj, true_and, sub_right_inj]
    refine sum_congr rfl fun k hk => ?_
    simp only [mem_range.1 hk, if_true, true_and]
    exact congrArg _ (sum_congr rfl fun l hl => by simp only [mem_range.1 hl, if_true])
  · simp only [DF, DD, Nat.reduceEqDiff, if_true, if_false, Uq3, BU3, Bq3, hi, hj, true_and, sub_right_inj]
    refine sum_congr rfl fun k hk => ?_
    simp only [mem_range.1 hk, if_true, true_and]
    … (16 more lines like those above)
    exact congrArg _ (sum_congr rfl fun l hl => by simp only [mem_range.1 hl, if_true])
variable (hF : Dat.Facts) {g : ℕ} (hg : g < 4)
include hg
theorem int_PF (b i c j) : ∫ y, U2 y * (PF g b i y * PF g c j y) = (1 + sg b * sg c) * J4 g (pp g b i 0) (pp g c j 0) (pp g b i 1) (pp g c j 1) +
    (sg b + sg c) * J4 g (pp g b i 0) (pp g c j 1) (pp g b i 1) (pp g c j 0) := by
  have e (p q r s) : J4 g p r q s = ∫ y, U2 y * (ten g p q y * ten g r s y) := by
    rw [(integral_two_particles (by fun_prop)).1]; simp only [J4, JJ, Kg, show g < 8 by omega, if_true, U2, ten, Matrix.cons_val]; congr! 4; /-> x✝¹ x✝ : Space  ⊢ fn g p x✝¹ * fn g r x✝¹ * (fn g q x✝ * fn g s x✝) * UU ‖x✝¹ - x✝‖ = UU ‖x✝¹ - x✝‖ * (fn g p x✝¹ * fn g q x✝ * (fn g r x✝¹ * fn g s x✝)) -/ ring
  unfold PF; generalize pp g b i 0 = p, pp g b i 1 = q, pp g c j 0 = r, pp g c j 1 = s
  --> p q r s : ℕ
  --> ⊢ ∫ (y : Config 2), U2 y * ((ten g p q y + sg b * ten g q p y) * (ten g r s y + sg c * ten g s r y)) = (1 + sg b * sg c) * J4 g p r q s + (sg b + sg c) * J4 g p s q r
  trans J4 g p r q s + sg b * sg c * J4 g q s p r + sg c * J4 g p s q r + sg b * J4 g q r p s
  --> ⊢ … = J4 g p r q s + sg b * sg c * J4 g q s p r + sg c * J4 g p s q r + sg b * J4 g q r p s
  · simp (disch := fun_prop) only [e, ← integral_const_mul, ← integral_add]; congr! 2; /-> x✝ : Config 2  ⊢ U2 x✝ * ((ten g p q x✝ + sg b * ten g q p x✝) * (ten g r s x✝ + sg c * ten g s r x✝)) = U2 x✝ * (ten g p q x✝ * ten g r s x✝) + sg b * sg c * (U2 x✝ * (ten g q p x✝ * ten g s r x✝)) + sg c * (U2 x✝ * (ten g p q x✝ * ten g s r x✝)) + sg b * (U2 x✝ * (ten g q p x✝ * ten g r s x✝)) -/ ring
  --> ⊢ J4 g p r q s + sg b * sg c * J4 g q s p r + sg c * J4 g p s q r + sg b * J4 g q r p s = …
  · rw [J4s g q s, J4s g q r]; /-> ⊢ J4 g p r q s + sg b * sg c * J4 g p r q s + sg c * J4 g p s q r + sg b * J4 g p s q r = … -/ ring
theorem Ut_int (b i j) : Ut g b (max i j) (min i j) = (∫ y, U2 y * (PF g b i y * PF g b j y)) + 0.00000001 * dl i j := by
  have this (i j : ℕ) : Ut g b i j = (∫ y, U2 y * (PF g b i y * PF g b j y)) + 0.00000001 * dl i j := by
    have : sg b * sg b = 1 := by rw [sg_eq, ← mul_pow]; /-> ⊢ (-1 * -1) ^ b = 1 -/ simp
    simp only [Ut_eq, Ut_f, int_PF hg, Vg_eq, this]; split_ifs with h
    --> h : pp g b j 0 = pp g b j 1
    --> ⊢ 2 * (1 + sg b) * J4 g (pp g b i 0) (pp g b j 0) (pp g b i 1) (pp g b j 1) + 1e-8 * dl i j = (1 + 1) * J4 g (pp g b i 0) (pp g b j 0) (pp g b i 1) (pp g b j 1) + (sg b + sg b) * J4 g (pp g b i 0) (pp g b j 1) (pp g b i 1) (pp g b j 0) + 1e-8 * dl i j
    · rw [h]; /-> ⊢ 2 * (1 + sg b) * J4 g (pp g b i 0) (pp g b j 1) (pp g b i 1) (pp g b j 1) + 1e-8 * dl i j = (1 + 1) * J4 g (pp g b i 0) (pp g b j 1) (pp g b i 1) (pp g b j 1) + (sg b + sg b) * J4 g (pp g b i 0) (pp g b j 1) (pp g b i 1) (pp g b j 1) + 1e-8 * dl i j -/ ring
    --> h : ¬pp g b j 0 = pp g b j 1
    --> ⊢ 2 * (J4 g (pp g b i 0) (pp g b j 0) (pp g b i 1) (pp g b j 1) + sg b * J4 g (pp g b i 0) (pp g b j 1) (pp g b i 1) (pp g b j 0)) + 1e-8 * dl i j = (1 + 1) * J4 g (pp g b i 0) (pp g b j 0) (pp g b i 1) (pp g b j 1) + (sg b + sg b) * J4 g (pp g b i 0) (pp g b j 1) (pp g b i 1) (pp g b j 0) + 1e-8 * dl i j
    · ring
  rcases le_total i j with h | h <;> simp only [max_eq_left, max_eq_right, min_eq_left, min_eq_right, h, this]
  --> h : i ≤ j  ⊢ (∫ (y : Config 2), U2 y * (PF g b j y * PF g b i y)) + 1e-8 * dl j i = …
  simp only [dlc j i, mul_comm (PF g b j _)]
include hF
theorem pp_cls {b i} (hb : b < 8) (hi : i < nb g b) : oo g (pp g b i 0) (pp g b i 1) = b / 2 := by
  unfold pp; split_ifs with h
  --> h : i < kc g (b / 2)  ⊢ oo g (kd g 2 (b / 2) i 0) (kd g 2 (b / 2) i 1) = b / 2
  · exact (f_k1 hF g hg _ (by omega) i h).2.2.1
  --> h : ¬i < kc g (b / 2)  ⊢ oo g (nM g + (i - kc g (b / 2))) (nM g + (i - kc g (b / 2))) = b / 2
  · unfold nb at hi; unfold oo cx; /-> hi : i < kc g (b / 2) + if b = 0 then nX else 0  ⊢ (fk g (nM g + (i - kc g (b / 2))) + fk g (nM g + (i - kc g (b / 2)))) % 2 + 2 * ((fk g (nM g + (i - kc g (b / 2))) / 2 + fk g (nM g + (i - kc g (b / 2))) / 2) % 2) = b / 2 -/ split_ifs at hi <;> omega
theorem baz1 {u : Config 2 → ℝ} (hu : Test u) : ∑ b ∈ range 8, quad (nb g b) (B0 g b) (fun i => ∫ y, PF g b i y * u y) ≤ ∫ y, w2 y * u y ^ 2 := by
  have ae : ∀ᵐ y : Config 2, 0 < U2 y ∧ 1 / U2 y ≤ w2 y := ae_distinct.mono fun y h => ptU hF (norm_sub_pos_iff.2 (h 0 1 (by decide)))
  have bil {n m : ℕ} (f h : ℕ → Config 2 → ℝ) (hf : ∀ i, Rapid (f i)) (hh : ∀ i, Rapid (h i)) (c d : ℕ → ℝ) :
      ∫ y, U2 y * ((∑ i ∈ range n, c i * f i y) * ∑ j ∈ range m, d j * h j y) = ∑ i ∈ range n, ∑ j ∈ range m, c i * (∫ y, U2 y * (f i y * h j y)) * d j := by
    have := integral_sum_mul_sum (μ := volume) (u := fun i y => U2 y * f i y) (w := h) (range n) (range m) c d fun i _ j _ => by fun_prop
    --> this : ∫ (x : Config 2), (∑ i ∈ range n, c i * (U2 x * f i x)) * ∑ j ∈ range m, d j * h j x = ∑ i ∈ range n, ∑ j ∈ range m, (c i * ∫ (x : Config 2), U2 x * f i x * h j x) * d j
    simpa only [mul_left_comm (c _) (U2 _), ← mul_sum, mul_assoc] using this
  let L := fun b (c : ℕ → ℝ) y => ∑ i ∈ range (nb g b), c i * PF g b i y
  have rL (b c) : Rapid (L b c) := by unfold L; /-> ⊢ Rapid fun y => ∑ i ∈ range (nb g b), c i * PF g b i y -/ fun_prop
  have qU (b c) : quad (nb g b) (fun i j => Ut g b (max i j) (min i j)) c = (∫ y, U2 y * (L b c y * L b c y)) + 0.00000001 * ∑ i ∈ range (nb g b), c i ^ 2 := by
    simp only [Ut_int hg, quad_add, quad_mul]; congr 1
    --> ⊢ quad (nb g b) (fun i j => ∫ (y : Config 2), U2 y * (PF g b i y * PF g b j y)) c = ∫ (y : Config 2), U2 y * (L b c y * L b c y)
    · exact (bil _ _ (rapid_PF g b) (rapid_PF g b) c c).symm
    --> ⊢ 1e-8 * quad (nb g b) dl c = 1e-8 * ∑ i ∈ range (nb g b), c i ^ 2
    · congr 1; /-> ⊢ quad (nb g b) dl c = ∑ i ∈ range (nb g b), c i ^ 2 -/ exact sum_congr rfl fun i hi => by simp [dl_eq, mem_range.1 hi, sq]
  have ex (b) (hb : b ∈ range 8) : ∃ c, quad (nb g b) (B0 g b) (fun i => ∫ y, PF g b i y * u y) ≤ 2 * (∫ y, L b c y * u y) - ∫ y, U2 y * (L b c y * L b c y) := by
    obtain ⟨c, hc⟩ := inv_le (U := fun i j => Ut g b (max i j) (min i j)) (B := fun i j => Bt g b (max i j) (min i j)) (D := DD g b)
      (fun i j => by rw [max_comm, min_comm]) (fun i j => by rw [max_comm, min_comm])
      (fun c => by rw [qU]; /-> c : ℕ → ℝ  ⊢ 1e-8 * ∑ i ∈ range (nb g b), c i ^ 2 ≤ (∫ (y : Config 2), U2 y * (L b c y * L b c y)) + 1e-8 * ∑ i ∈ range (nb g b), c i ^ 2 -/ exact le_add_of_nonneg_left (integral_nonneg_of_ae (ae.mono fun y h => mul_nonneg h.1.le (mul_self_nonneg _))))
      (fun i j => by simp only [DD]) (psd_congr (f_DD hF g hg b (mem_range.1 hb)) fun i hi j hj => by rw [DF_eq (mem_range.1 hb) hi hj]) fun i => ∫ y, PF g b i y * u y
    --> c : ℕ → ℝ
    --> hc : (quad (nb g b) (fun i j => Bt g b (max i j) (min i j)) fun i => ∫ (y : Config 2), PF g b i y * u y) ≤ (2 * ∑ i ∈ range (nb g b), c i * ∫ (y : Config 2), PF g b i y * u y) - quad (nb g b) (fun i j => Ut g b (max i j) (min i j)) c
    have e (i j) : Bt g b (max i j) (min i j) = 2⁻¹ * (B0 g b i j + B0 g b j i) := by
      rcases le_total i j with h | h <;> simp [h, Bt_eq, Bt_f] <;> ring
    have l : ∫ y, L b c y * u y = ∑ i ∈ range (nb g b), c i * ∫ y, PF g b i y * u y := by
      simp only [L, sum_mul, mul_assoc, ← integral_const_mul]; /-> ⊢ ∫ (y : Config 2), ∑ x ∈ range (nb g b), c x * (PF g b x y * u y) = ∑ x ∈ range (nb g b), ∫ (a : Config 2), c x * (PF g b x a * u a) -/ exact integral_finsetSum _ fun _ _ => by fun_prop
    simp only [qU, e, quad_mul, quad_add] at hc
    --> hc : 2⁻¹ * ((quad (nb g b) (B0 g b) …) + quad (nb g b) (fun i j => B0 g b j i) fun i => ∫ (y : Config 2), PF g b i y * u y) ≤ … - ((∫ (y : Config 2), U2 y * (L b c y * L b c y)) + 1e-8 * ∑ i ∈ range (nb g b), c i ^ 2)
    have : 0 ≤ ∑ i ∈ range (nb g b), c i ^ 2 := by positivity
    exact ⟨c, by linarith [qtr (nb g b) (B0 g b) fun i => ∫ y, PF g b i y * u y]⟩
  choose! c hc using ex
  --> c : ℕ → ℕ → ℝ
  --> hc : ∀ b ∈ range 8, (quad (nb g b) (B0 g b) fun i => ∫ (y : Config 2), PF g b i y * u y) ≤ (2 * ∫ (y : Config 2), L b (c b) y * u y) - ∫ (y : Config 2), U2 y * (L b (c b) y * L b (c b) y)
  have o (b) (hb : b ∈ range 8) : ∑ d ∈ range 8, ∫ y, U2 y * (L b (c b) y * L d (c d) y) = ∫ y, U2 y * (L b (c b) y * L b (c b) y) := by
    refine sum_eq_single_of_mem b hb fun d hd ne => (bil _ _ (rapid_PF g b) (rapid_PF g d) _ _).trans (sum_eq_zero fun i hi => sum_eq_zero fun j hj => ?_)
    --> d : ℕ;  hd : d ∈ range 8;  ne : d ≠ b;  i : ℕ;  hi : i ∈ range (nb g b);  j : ℕ
    --> hj : j ∈ range (nb g d)  ⊢ (c b i * ∫ (y : Config 2), U2 y * (PF g b i y * PF g d j y)) * c d j = 0
    simp only [mem_range] at hb hd hi hj
    --> hb : b < 8;  hd : d < 8;  hi : i < nb g b;  hj : j < nb g d
    have p := pp_cls hF hg hb hi; have q := pp_cls hF hg hd hj
    --> p : oo g (pp g b i 0) (pp g b i 1) = b / 2;  q : oo g (pp g d j 0) (pp g d j 1) = d / 2
    rw [int_PF hg]
    --> ⊢ c b i * ((1 + sg b * sg d) * J4 g (pp g b i 0) (pp g d j 0) (pp g b i 1) (pp g d j 1) + (sg b + sg d) * J4 g (pp g b i 0) (pp g d j 1) (pp g b i 1) (pp g d j 0)) * c d j = 0
    by_cases e : b / 2 = d / 2
    --> e : b / 2 = d / 2
    · have : sg d = -sg b := by rw [sg_eq, sg_eq, npow (show d % 2 = (b + 1) % 2 by omega)]; /-> ⊢ (-1) ^ (b + 1) = -(-1) ^ b -/ ring
      have k : sg b * sg b = 1 := by rw [sg_eq, ← mul_pow]; simp
      simp [this, k]
    --> e : ¬b / 2 = d / 2
    · rw [J4_zero (by omega), J4_zero (by rw [ooc] at q; omega)]; /-> ⊢ c b i * ((1 + sg b * sg d) * 0 + (sg b + sg d) * 0) * c d j = 0 -/ simp
  have k := bil (n := 8) (m := 8) _ _ (fun b => rL b (c b)) (fun b => rL b (c b)) 1 1
  --> k : ∫ (y : Config 2), U2 y * ((∑ i ∈ range 8, 1 i * L i (c i) y) * ∑ j ∈ range 8, 1 j * L j (c j) y) = ∑ i ∈ range 8, ∑ j ∈ range 8, (1 i * ∫ (y : Config 2), U2 y * (L i (c i) y * L j (c j) y)) * 1 j
  simp only [Pi.one_apply, one_mul, mul_one] at k
  --> k : ∫ (y : Config 2), U2 y * ((∑ x ∈ range 8, L x (c x) y) * ∑ x ∈ range 8, L x (c x) y) = ∑ x ∈ range 8, ∑ x_1 ∈ range 8, ∫ (y : Config 2), U2 y * (L x (c x) y * L x_1 (c x_1) y)
  clear_value L
  refine (sum_le_sum hc).trans ?_
  --> ⊢ ∑ i ∈ range 8, ((2 * ∫ (y : Config 2), L i (c i) y * u y) - ∫ (y : Config 2), U2 y * (L i (c i) y * L i (c i) y)) ≤ ∫ (y : Config 2), w2 y * u y ^ 2
  rw [sum_sub_distrib, ← sum_congr rfl o, ← k, ← mul_sum, ← integral_finsetSum _ fun _ _ => by fun_prop, ← integral_const_mul, ← integral_sub (by fun_prop) (by fun_prop)]
  --> ⊢ ∫ (a : Config 2), 2 * ∑ i ∈ range 8, L i (c i) a * u a - U2 a * ((∑ x ∈ range 8, L x (c x) a) * ∑ x ∈ range 8, L x (c x) a) ≤ ∫ (y : Config 2), w2 y * u y ^ 2
  refine integral_mono_ae (by fun_prop) (by fun_prop) (ae.mono fun y h => le_trans ?_ (mul_le_mul_of_nonneg_right h.2 (sq_nonneg _)))
  --> y : Config 2;  h : 0 < U2 y ∧ 1 / U2 y ≤ w2 y  ⊢ (fun a => …) y ≤ 1 / U2 y * u y ^ 2
  simp only [← sum_mul]; generalize ∑ i ∈ range 8, L i (c i) y = s
  --> s : ℝ  ⊢ 2 * (s * u y) - U2 y * (s * s) ≤ 1 / U2 y * u y ^ 2
  rw [one_div, le_inv_mul_iff₀ h.1]; /-> ⊢ U2 y * (2 * (s * u y) - U2 y * (s * s)) ≤ u y ^ 2 -/ nlinarith [sq_nonneg (u y - U2 y * s)]
theorem pair_sum (f : ℕ → ℕ → ℝ) : S2 (nM g) f = ∑ c ∈ range 4, ∑ i ∈ range (kc g c), wt g (kd g 2 c i 0) (kd g 2 c i 1) * (f (kd g 2 c i 0) (kd g 2 c i 1) + f (kd g 2 c i 1) (kd g 2 c i 0)) := by
  rw [S2, ← sum_product', sum_sigma', ← sum_fiberwise_of_maps_to (t := (range 4).sigma fun c => range (kc g c)) (g := fun x : ℕ × ℕ => ⟨oo g x.1 x.2, ke g 2 x.1 x.2⟩)]
  --> ⊢ ∑ j ∈ (range 4).sigma fun c => range (kc g c), ∑ i ∈ range (nM g) ×ˢ range (nM g) with ⟨oo g i.1 i.2, ke g 2 i.1 i.2⟩ = j, f i.1 i.2 = ∑ x ∈ (range 4).sigma fun c => range (kc g c), wt g (kd g 2 x.fst x.snd 0) (kd g 2 x.fst x.snd 1) * (f (kd g 2 x.fst x.snd 0) (kd g 2 x.fst x.snd 1) + f (kd g 2 x.fst x.snd 1) (kd g 2 x.fst x.snd 0))
  · refine sum_congr rfl fun ⟨c, i⟩ h => ?_
    --> x✝ : (_ : ℕ) × ℕ;  c i : ℕ;  h : ⟨c, i⟩ ∈ (range 4).sigma fun c => range (kc g c)
    --> ⊢ ∑ i ∈ range (nM g) ×ˢ range (nM g) with ⟨oo g i.1 i.2, ke g 2 i.1 i.2⟩ = ⟨c, i⟩, f i.1 i.2 = wt g (kd g 2 ⟨c, i⟩.fst ⟨c, i⟩.snd 0) (kd g 2 ⟨c, i⟩.fst ⟨c, i⟩.snd 1) * (f (kd g 2 ⟨c, i⟩.fst ⟨c, i⟩.snd 0) (kd g 2 ⟨c, i⟩.fst ⟨c, i⟩.snd 1) + f (kd g 2 ⟨c, i⟩.fst ⟨c, i⟩.snd 1) (kd g 2 ⟨c, i⟩.fst ⟨c, i⟩.snd 0))
    simp only [mem_sigma, mem_range] at h
    --> h : c < 4 ∧ i < kc g c
    have k := f_k1 hF g hg c h.1 i h.2
    --> k : kd g 2 c i 0 < nM g ∧ kd g 2 c i 1 < nM g ∧ oo g (kd g 2 c i 0) (kd g 2 c i 1) = c ∧ ke g 2 (kd g 2 c i 0) (kd g 2 c i 1) = i ∧ ke g 2 (kd g 2 c i 1) (kd g 2 c i 0) = i
    rw [show filter _ _ = {(kd g 2 c i 0, kd g 2 c i 1), (kd g 2 c i 1, kd g 2 c i 0)} from ?_]
    --> ⊢ ∑ i ∈ {(kd g 2 c i 0, kd g 2 c i 1), (kd g 2 c i 1, kd g 2 c i 0)}, f i.1 i.2 = …
    · by_cases e : kd g 2 c i 0 = kd g 2 c i 1
      --> e : kd g 2 c i 0 = kd g 2 c i 1
      · simp [wt, e]; /-> ⊢ f (kd g 2 c i 1) (kd g 2 c i 1) = 2⁻¹ * (f (kd g 2 c i 1) (kd g 2 c i 1) + f (kd g 2 c i 1) (kd g 2 c i 1)) -/ ring
      --> e : ¬kd g 2 c i 0 = kd g 2 c i 1
      · rw [sum_pair (by simp [e])]; /-> ⊢ f (kd g 2 c i 0, kd g 2 c i 1).1 (kd g 2 c i 0, kd g 2 c i 1).2 + f (kd g 2 c i 1, kd g 2 c i 0).1 (kd g 2 c i 1, kd g 2 c i 0).2 = … -/ simp [wt, e]
    --> ⊢ {i_1 ∈ range (nM g) ×ˢ range (nM g) | ⟨oo g i_1.1 i_1.2, ke g 2 i_1.1 i_1.2⟩ = ⟨c, i⟩} = {(kd g 2 c i 0, kd g 2 c i 1), (kd g 2 c i 1, kd g 2 c i 0)}
    ext ⟨p, q⟩; simp only [mem_filter, mem_product, mem_range, Sigma.mk.injEq, heq_eq_eq, mem_insert, mem_singleton, Prod.mk.injEq]
    --> p q : ℕ
    --> ⊢ (p < nM g ∧ q < nM g) ∧ oo g p q = c ∧ ke g 2 p q = i ↔ p = kd g 2 c i 0 ∧ q = kd g 2 c i 1 ∨ p = kd g 2 c i 1 ∧ q = kd g 2 c i 0
    constructor
    --> ⊢ (p < nM g ∧ q < nM g) ∧ oo g p q = c ∧ ke g 2 p q = i → p = kd g 2 c i 0 ∧ q = kd g 2 c i 1 ∨ p = kd g 2 c i 1 ∧ q = kd g 2 c i 0
    · rintro ⟨⟨a, b⟩, rfl, rfl⟩; have := (f_k2 hF g hg p a q b).2; omega
    --> ⊢ … → (p < nM g ∧ q < nM g) ∧ oo g p q = c ∧ ke g 2 p q = i
    · have := ooc g (kd g 2 c i 0) (kd g 2 c i 1); /-> this : oo g (kd g 2 c i 0) (kd g 2 c i 1) = oo g (kd g 2 c i 1) (kd g 2 c i 0) -/ rintro (⟨rfl, rfl⟩ | ⟨rfl, rfl⟩) <;> omega
  --> ⊢ ∀ i ∈ range (nM g) ×ˢ range (nM g), ⟨oo g i.1 i.2, ke g 2 i.1 i.2⟩ ∈ (range 4).sigma fun c => range (kc g c)
  · intro x h; simp only [mem_product, mem_range, mem_sigma] at h ⊢
    --> x : ℕ × ℕ;  h : x.1 < nM g ∧ x.2 < nM g  ⊢ oo g x.1 x.2 < 4 ∧ ke g 2 x.1 x.2 < kc g (oo g x.1 x.2)
    exact ⟨oo_lt .., (f_k2 hF g hg _ h.1 _ h.2).1⟩
theorem regroup (X : ℕ → ℕ → ℝ) : ∑ b ∈ range 8, quad (nb g b) (B0 g b) (fun i => X (pp g b i 0) (pp g b i 1) + sg b * X (pp g b i 1) (pp g b i 0)) =
    S4 (nM g) (fun p q r s => TS g p q r s * (X p q * X r s)) + S2 nX fun k l => -2 * kp g k l * (X (nM g + k) (nM g + k) * X (nM g + l) (nM g + l)) := by
  let x := fun b i => X (pp g b i 0) (pp g b i 1) + sg b * X (pp g b i 1) (pp g b i 0)
  have a (b) : quad (nb g b) (B0 g b) (x b) = quad (kc g (b / 2)) (B0 g b) (x b) + if b = 0 then S2 nX fun k l => -2 * kp g k l * (X (nM g + k) (nM g + k) * X (nM g + l) (nM g + l)) else 0 := by
    unfold nb; split_ifs with h
    --> h : b = 0  ⊢ quad (kc g (b / 2) + nX) (B0 g b) (x b) = quad (kc g (b / 2)) (B0 g b) (x b) + …
    · subst h; simp only [quad, sum_range_add]; congr 1
      --> ⊢ ∑ x_1 ∈ range (kc g (0 / 2)), (∑ j ∈ range (kc g (0 / 2)), x 0 x_1 * B0 g 0 x_1 j * x 0 j + ∑ x_2 ∈ range nX, x 0 x_1 * B0 g 0 x_1 (kc g (0 / 2) + x_2) * x 0 (kc g (0 / 2) + x_2)) = ∑ i ∈ range (kc g (0 / 2)), ∑ j ∈ range (kc g (0 / 2)), x 0 i * B0 g 0 i j * x 0 j
      · exact sum_congr rfl fun i hi => add_eq_left.2 (sum_eq_zero fun j _ => by simp at hi; /-> i j : ℕ;  x✝ : j ∈ range nX;  hi : i < kc g 0  ⊢ x 0 i * B0 g 0 i (kc g (0 / 2) + j) * x 0 (kc g (0 / 2) + j) = 0 -/ simp [B0, hi])
      --> ⊢ ∑ x_1 ∈ range nX, (∑ j ∈ range (kc g (0 / 2)), x 0 (kc g (0 / 2) + x_1) * B0 g 0 (kc g (0 / 2) + x_1) j * x 0 j + ∑ x_2 ∈ range nX, x 0 (kc g (0 / 2) + x_1) * B0 g 0 (kc g (0 / 2) + x_1) (kc g (0 / 2) + x_2) * x 0 (kc g (0 / 2) + x_2)) = …
      · refine sum_congr rfl fun i _ => ?_
        --> i : ℕ;  x✝ : i ∈ range nX
        --> ⊢ ∑ j ∈ range (kc g (0 / 2)), x 0 (kc g (0 / 2) + i) * B0 g 0 (kc g (0 / 2) + i) j * x 0 j + ∑ x_1 ∈ range nX, x 0 (kc g (0 / 2) + i) * B0 g 0 (kc g (0 / 2) + i) (kc g (0 / 2) + x_1) * x 0 (kc g (0 / 2) + x_1) = ∑ q ∈ range nX, (fun k l => …) i q
        rw [sum_eq_zero fun j hj => by simp at hj; simp [B0, hj], zero_add]; congr! 1; simp [B0, x, pp, sg_eq]; /-> a✝ : x✝ ∈ range nX  ⊢ (X (nM g + i) (nM g + i) + X (nM g + i) (nM g + i)) * (-kp g i x✝ / 2) * (X (nM g + x✝) (nM g + x✝) + X (nM g + x✝) (nM g + x✝)) = -(2 * kp g i x✝ * (X (nM g + i) (nM g + i) * X (nM g + x✝) (nM g + x✝))) -/ ring
    --> h : ¬b = 0  ⊢ quad (kc g (b / 2) + 0) (B0 g b) (x b) = quad (kc g (b / 2)) (B0 g b) (x b) + 0
    · simp
  change ∑ b ∈ range 8, quad _ _ (x b) = S2 _ (fun p q => S2 _ fun r s => _) + _
  --> ⊢ ∑ b ∈ range 8, quad (nb g b) (B0 g b) (x b) = (S2 (nM g) fun p q => S2 (nM g) fun r s => TS g p q r s * (X p q * X r s)) + …
  simp only [a, sum_add_distrib]; congr 1
  swap; /-> ⊢ (∑ x ∈ range 8, if x = 0 then … else 0) = S2 nX fun k l => -2 * kp g k l * (X (nM g + k) (nM g + k) * X (nM g + l) (nM g + l)) -/ simp
  --> ⊢ ∑ x_1 ∈ range 8, quad (kc g (x_1 / 2)) (B0 g x_1) (x x_1) = S2 (nM g) …
  rw [sum_blk 4 2, pair_sum hF hg]; refine sum_congr rfl fun c hc => ?_
  --> c : ℕ;  hc : c ∈ range 4
  --> ⊢ ∑ i ∈ range 2, quad (kc g ((2 * c + i) / 2)) (B0 g (2 * c + i)) (x (2 * c + i)) = ∑ i ∈ range (kc g c), wt g (kd g 2 c i 0) (kd g 2 c i 1) * ((S2 (nM g) fun r s => TS g (kd g 2 c i 0) (kd g 2 c i 1) r s * (X (kd g 2 c i 0) (kd g 2 c i 1) * X r s)) + S2 (nM g) fun r s => TS g (kd g 2 c i 1) (kd g 2 c i 0) r s * (X (kd g 2 c i 1) (kd g 2 c i 0) * X r s))
  have c0 : (2 * c + 0) / 2 = c := by omega
  have c1 : (2 * c + 1) / 2 = c := by omega
  simp only [sum2, quad, c0, c1, ← sum_add_distrib]; refine sum_congr rfl fun i hi => ?_
  --> i : ℕ;  hi : i ∈ range (kc g c)
  --> ⊢ ∑ x_1 ∈ range (kc g c), (x (2 * c + 0) i * B0 g (2 * c + 0) i x_1 * x (2 * c + 0) x_1 + x (2 * c + 1) i * B0 g (2 * c + 1) i x_1 * x (2 * c + 1) x_1) = …
  simp only [pair_sum hF hg, ← sum_add_distrib]
  rw [sum_eq_single_of_mem c hc, mul_sum]
  · refine sum_congr rfl fun j hj => ?_
    --> j : ℕ;  hj : j ∈ range (kc g c)  ⊢ (long)
    simp only [x, B0, pp, c0, c1, mem_range.1 hi, mem_range.1 hj, if_true, TS, sg_eq, pow_add, pow_mul, neg_one_sq, one_pow]; ring
  · refine fun d hd ne => sum_eq_zero fun j hj => ?_
    --> d : ℕ;  hd : d ∈ range 4;  ne : d ≠ c;  j : ℕ;  hj : j ∈ range (kc g d)  ⊢ (long)
    have p := (f_k1 hF g hg c (mem_range.1 hc) i (mem_range.1 hi)).2.2.1
    --> p : oo g (kd g 2 c i 0) (kd g 2 c i 1) = c  ⊢ (long)
    have q := (f_k1 hF g hg d (mem_range.1 hd) j (mem_range.1 hj)).2.2.1
    --> q : oo g (kd g 2 d j 0) (kd g 2 d j 1) = d  ⊢ (long)
    have p' := (ooc ..).trans p; have q' := (ooc ..).trans q
    --> p' : oo g (kd g 2 c i 1) (kd g 2 c i 0) = c;  q' : oo g (kd g 2 d j 1) (kd g 2 d j 0) = d  ⊢ (long)
    simp (disch := omega) only [TS, TB_zero]; /-> ⊢ wt g (kd g 2 d j 0) (kd g 2 d j 1) * ((0 + 0) * (X (kd g 2 c i 0) (kd g 2 c i 1) * X (kd g 2 d j 0) (kd g 2 d j 1)) + (0 + 0) * (X (kd g 2 c i 0) (kd g 2 c i 1) * X (kd g 2 d j 1) (kd g 2 d j 0))) + wt g (kd g 2 d j 0) (kd g 2 d j 1) * ((0 + 0) * (X (kd g 2 c i 1) (kd g 2 c i 0) * X (kd g 2 d j 0) (kd g 2 d j 1)) + (0 + 0) * (X (kd g 2 c i 1) (kd g 2 c i 0) * X (kd g 2 d j 1) (kd g 2 d j 0))) = 0 -/ simp
theorem baz {ψ : Config 9 → ℝ} (hψ : Test ψ) (hp : Pauli 5 ψ) : S4 (nM g) (fun p q r s => TB g p q r s * G2 g ψ p q r s) -
    S2 nX (fun k l => kp g k l * G2 g ψ (nM g + k) (nM g + k) (nM g + l) (nM g + l)) ≤ ∑ i, ∑ j ∈ Iio i, ∫ x, ww ‖x i - x j‖ * ψ x ^ 2 := by
  have k (s t) := lift_pairs (I := (range (nM g) ×ˢ range (nM g)).disjSum (range nX)) (f := Sum.elim (fun x => fn g x.1) fun k => fn g (nM g + k)) (g := Sum.elim (fun x => fn g x.2) fun k => fn g (nM g + k))
    (M := Sum.elim (fun x => Sum.elim (fun y => TS g x.1 x.2 y.1 y.2) fun _ => 0) fun k => Sum.elim (fun _ => 0) fun l => -2 * kp g k l) s t hp hψ w_w2
    (by rintro (a | a) _ <;> exact ⟨rapid_fn _ _, rapid_fn _ _⟩) fun u hu _ => by
      --> s t : ℕ;  u : (Fin 2 → Space) → ℝ;  hu : Test u;  x✝ : s = t → Pauli 2 u  ⊢ (long)
      have := baz1 hF hg hu
      --> this : (∑ b ∈ range 8, quad (nb g b) (B0 g b) fun i => ∫ (y : Config 2), PF g b i y * u y) ≤ ∫ (y : Config 2), w2 y * u y ^ 2
      --> ⊢ (long)
      simp (disch := fun_prop) only [PF, add_mul, mul_assoc, integral_add, integral_const_mul] at this
      --> this : (∑ x ∈ range 8, quad (nb g x) (B0 g x) fun i => (∫ (a : Config 2), ten g (pp g x i 0) (pp g x i 1) a * u a) + sg x * ∫ (a : Config 2), ten g (pp g x i 1) (pp g x i 0) a * u a) ≤ ∫ (y : Config 2), w2 y * u y ^ 2
      --> ⊢ (long)
      rw [regroup hF hg fun p q => ∫ y, ten g p q y * u y] at this
      --> this : ((S4 (nM g) fun p q r s => TS g p q r s * ((∫ (y : Config 2), ten g p q y * u y) * ∫ (y : Config 2), ten g r s y * u y)) + S2 nX fun k l => -2 * kp g k l * ((∫ (y : Config 2), ten g (nM g + k) (nM g + k) y * u y) * ∫ (y : Config 2), ten g (nM g + l) (nM g + l) y * u y)) ≤ ∫ (y : Config 2), w2 y * u y ^ 2
      --> ⊢ (long)
      simpa only [sum_disjSum, Sum.elim_inl, Sum.elim_inr, zero_mul, sum_const_zero, add_zero, zero_add, sum_product, S4, S2, ten] using this
  have h := sum_le_sum (s := range 2) fun s _ => sum_le_sum (s := range 2) fun t _ => k s t
  rw [← sum_pairs_by_spin] at h
  have e : S4 (nM g) (fun p q r s => TS g p q r s * G2 g ψ p q r s) = 2 * S4 (nM g) (fun p q r s => TB g p q r s * G2 g ψ p q r s) := by
    simp only [TS, add_mul, S4_add, two_mul, add_right_inj]; rw [s12, s34]; /-> ⊢ (S4 (nM g) fun p q r s => TB g p q r s * G2 g ψ q p s r) = … -/ exact congrArg (S4 _) (by ext p q r s; /-> p q r s : ℕ  ⊢ TB g p q r s * G2 g ψ q p s r = TB g p q r s * G2 g ψ p q r s -/ rw [G2_swap hψ.rapid hp p q r s])
  have w (i j : Fin 9) : (∫ x : Config 9, w2 ![x i, x j] * ψ x ^ 2) + (∫ x : Config 9, w2 ![x j, x i] * ψ x ^ 2) = 2 * ∫ x, ww ‖x i - x j‖ * ψ x ^ 2 := by
    simp only [w2, Matrix.cons_val, two_mul, fun x : Config 9 => norm_sub_rev (x j) (x i)]
  simp only [w, sum_disjSum, Sum.elim_inl, Sum.elim_inr, zero_mul, sum_const_zero, add_zero, zero_add, sum_product, sum2, mul_assoc, ← mul_sum] at h
  simp only [S4, S2, G2, sum2, mul_add, sum_add_distrib] at e ⊢
  linarith
end W
end
end

-- Module Atom
section
noncomputable section
namespace W
open QM Numerics Real Finset
def rd (v : ℝ → ℝ) (l : ℕ) (R : ℝ → ℝ) (r : ℝ) : ℝ := (r ^ 2 * deriv R r ^ 2 + l * (l + 1) * R r ^ 2) / 2 + r ^ 2 * v r * R r ^ 2
theorem rd_cont {v l R} (hv : Continuous v) (h : Test R) : Continuous (rd v l R) := by
  have := h.smooth.continuous; have := h.smooth.continuous_deriv (by simp)
  --> this✝ : Continuous R;  this : Continuous (deriv R)
  unfold rd; /-> ⊢ Continuous fun r => (r ^ 2 * deriv R r ^ 2 + ↑l * (↑l + 1) * R r ^ 2) / 2 + r ^ 2 * v r * R r ^ 2 -/ fun_prop
theorem ric_cell {v R} {l : ℕ} {a b y z w : ℝ} (hv : Continuous v) (h : Test R) (ha : 0 ≤ a) (ab : a < b) (hw : ∀ x ∈ Set.Ioo a b, w ≤ v x)
    (H : ric y z a b ≤ l * (l + 1) + 2 * min (a ^ 2 * w) (b ^ 2 * w)) : b * z * R b ^ 2 / 2 - a * y * R a ^ 2 / 2 ≤ ∫ r in a..b, rd v l R r := by
  unfold ric at H
  --> H : max (y + y ^ 2) (z + z ^ 2) + max (a * ((z - y) / (b - a))) (b * ((z - y) / (b - a))) ≤ …
  have e : y + (z - y) / (b - a) * (b - a) = z := by have := (sub_pos.2 ab).ne'; field_simp; /-> this : b - a ≠ 0  ⊢ y + (z - y) = z -/ ring
  generalize (z - y) / (b - a) = s at *
  --> s : ℝ
  --> H : max (y + y ^ 2) (z + z ^ 2) + max (a * s) (b * s) ≤ ↑l * (↑l + 1) + 2 * min (a ^ 2 * w) (b ^ 2 * w)
  --> e : y + s * (b - a) = z
  have d (x) := (((hasDerivAt_id' x).fun_mul ((((hasDerivAt_id' x).sub_const a).const_mul s).const_add y)).fun_mul ((h.smooth.differentiable (by simp) x).hasDerivAt.fun_pow 2)).div_const 2
  --> d : ∀ (x : ℝ), HasDerivAt (fun x => x * (y + s * (x - a)) * R x ^ 2 / 2) (((1 * (y + s * (x - a)) + x * (s * 1)) * R x ^ 2 + x * (y + s * (x - a)) * (↑2 * R x ^ (2 - 1) * deriv R x)) / 2) x
  have := intervalIntegral.sub_le_integral_of_hasDeriv_right_of_le (φ := rd v l R) ab.le (fun x _ => (d x).continuousAt.continuousWithinAt) (fun x _ => (d x).hasDerivWithinAt) (rd_cont hv h).integrableOn_Icc fun x hx => by
    --> x : ℝ;  hx : x ∈ Set.Ioo a b
    --> ⊢ ((1 * (y + s * (x - a)) + x * (s * 1)) * R x ^ 2 + x * (y + s * (x - a)) * (↑2 * R x ^ (2 - 1) * deriv R x)) / 2 ≤ rd v l R x
    have h1 : x * s ≤ max (a * s) (b * s) := by
      rcases le_total 0 s with k | k
      --> k : 0 ≤ s
      · exact le_max_of_le_right (by nlinarith [hx.2])
      --> k : s ≤ 0
      · exact le_max_of_le_left (by nlinarith [hx.1])
    have h2 : min (a ^ 2 * w) (b ^ 2 * w) ≤ x ^ 2 * w := by
      rcases le_total 0 w with k | k
      --> k : 0 ≤ w
      · exact min_le_of_left_le (by gcongr; /-> ⊢ a ≤ x -/ exact hx.1.le)
      --> k : w ≤ 0
      · exact min_le_of_right_le (mul_le_mul_of_nonpos_right (by nlinarith [hx.1, hx.2]) k)
    have h3 : (y + s * (x - a)) + (y + s * (x - a)) ^ 2 ≤ max (y + y ^ 2) (z + z ^ 2) := by
      have k1 := le_max_left (y + y ^ 2) (z + z ^ 2); have k2 := le_max_right (y + y ^ 2) (z + z ^ 2)
      --> k1 : y + y ^ 2 ≤ max (y + y ^ 2) (z + z ^ 2);  k2 : z + z ^ 2 ≤ max (y + y ^ 2) (z + z ^ 2)
      generalize max (y + y ^ 2) (z + z ^ 2) = m at *
      --> m : ℝ;  H : m + max (a * s) (b * s) ≤ ↑l * (↑l + 1) + 2 * min (a ^ 2 * w) (b ^ 2 * w)
      --> k1 : y + y ^ 2 ≤ m;  k2 : z + z ^ 2 ≤ m  ⊢ y + s * (x - a) + (y + s * (x - a)) ^ 2 ≤ m
      have p := sub_pos.2 hx.1; have q := sub_pos.2 hx.2; have r := sub_pos.2 ab
      --> p : 0 < x - a;  q : 0 < b - x;  r : 0 < b - a
      have : 0 ≤ s ^ 2 * (x - a) * (b - x) * (b - a) := by positivity
      subst e
      --> k2 : y + s * (b - a) + (y + s * (b - a)) ^ 2 ≤ m
      refine le_of_mul_le_mul_left ?_ r
      --> ⊢ (b - a) * (y + s * (x - a) + (y + s * (x - a)) ^ 2) ≤ (b - a) * m
      linarith [mul_le_mul_of_nonneg_left k1 q.le, mul_le_mul_of_nonneg_left k2 p.le]
    have h4 := mul_le_mul_of_nonneg_left (hw x hx) (sq_nonneg x)
    --> h4 : x ^ 2 * w ≤ x ^ 2 * v x
    have h5 : (y + s * (x - a)) + (y + s * (x - a)) ^ 2 + x * s ≤ l * (l + 1) + 2 * (x ^ 2 * v x) := by linarith
    simp only [rd]; norm_num
    --> ⊢ ((y + s * (x - a) + x * s) * R x ^ 2 + x * (y + s * (x - a)) * (2 * R x * deriv R x)) / 2 ≤ (x ^ 2 * deriv R x ^ 2 + ↑l * (↑l + 1) * R x ^ 2) / 2 + x ^ 2 * v x * R x ^ 2
    linarith [mul_le_mul_of_nonneg_right h5 (sq_nonneg (R x)), sq_nonneg (x * deriv R x - (y + s * (x - a)) * R x)]
  --> this : b * (y + s * (b - a)) * R b ^ 2 / 2 - a * (y + s * (a - a)) * R a ^ 2 / 2 ≤ ∫ (y : ℝ) in a..b, rd v l R y
  simpa [e] using this
theorem cont_VA (a) : Continuous (VA a) := by unfold VA; /-> ⊢ Continuous fun r => ∑ i ∈ range 19, ac (19 * a + i) * rexp (-va (19 * a + i) * r ^ 2) -/ fun_prop
variable (hF : Dat.Facts)
include hF
theorem rad_pos {a l R} (ha : a < 4) (hl : l < 6) (h : Test R) (hz : ∀ i < nrm, ry a l i < -200 → R (rm i) = 0) : 0 ≤ radialEnergy 1 (VA a) l R := by
  obtain ⟨r0, r1, r2⟩ := f_rm hF
  --> r0 : rm 0 = 0;  r1 : ∀ i < nrm, 0 ≤ rm i ∧ rm i < rm (i + 1)
  --> r2 : ∀ a < 4, 0 ≤ PV a (rm nrm) 0 0 + ∑ k ∈ range 4, min 0 (PV a (rm nrm) 0 (k + 1))
  obtain ⟨y0, y1⟩ := f_ric hF a ha l hl
  --> y0 : 0 ≤ ry a l nrm
  --> y1 : ∀ i < nrm, ric (yl a l i) (ry a l (i + 1)) (rm i) (rm (i + 1)) ≤ ↑l * (↑l + 1) + 2 * min (rm i ^ 2 * vl a i) (rm (i + 1) ^ 2 * vl a i)
  have c := rd_cont (l := l) (cont_VA a) h
  --> c : Continuous (rd (VA a) l R)
  have (i) (hi : i ≤ nrm) : 0 ≤ rm i ∧ rm i * ry a l i * R (rm i) ^ 2 / 2 ≤ ∫ r in 0..rm i, rd (VA a) l R r := by
    induction i with
    --> hi : 0 ≤ nrm  ⊢ 0 ≤ rm 0 ∧ rm 0 * ry a l 0 * R (rm 0) ^ 2 / 2 ≤ ∫ (r : ℝ) in 0..rm 0, rd (VA a) l R r
    | zero => simp [r0]
    | succ i ih =>
      --> ih : i ≤ nrm → 0 ≤ rm i ∧ rm i * ry a l i * R (rm i) ^ 2 / 2 ≤ ∫ (r : ℝ) in 0..rm i, rd (VA a) l R r
      --> hi : i + 1 ≤ nrm
      --> ⊢ 0 ≤ rm (i + 1) ∧ rm (i + 1) * ry a l (i + 1) * R (rm (i + 1)) ^ 2 / 2 ≤ ∫ (r : ℝ) in 0..rm (i + 1), rd (VA a) l R r
      obtain ⟨p, q⟩ := r1 i hi
      --> p : 0 ≤ rm i;  q : rm i < rm (i + 1)
      have k := ric_cell (w := vl a i) (cont_VA a) h p q (fun x hx => cell_le (mVA a) ⟨p, p.trans_lt hx.1, hx.1.le, fun _ => hx.2.le⟩) (y1 i hi)
      --> k : rm (i + 1) * ry a l (i + 1) * R (rm (i + 1)) ^ 2 / 2 - rm i * yl a l i * R (rm i) ^ 2 / 2 ≤ ∫ (r : ℝ) in rm i..rm (i + 1), rd (VA a) l R r
      rw [← intervalIntegral.integral_add_adjacent_intervals (b := rm i) (c.intervalIntegrable _ _) (c.intervalIntegrable _ _)]
      --> ⊢ 0 ≤ rm (i + 1) ∧ … ≤ (∫ (x : ℝ) in 0..rm i, rd (VA a) l R x) + ∫ (x : ℝ) in rm i..rm (i + 1), rd (VA a) l R x
      have := (ih (by omega)).2
      --> this : rm i * ry a l i * R (rm i) ^ 2 / 2 ≤ ∫ (r : ℝ) in 0..rm i, rd (VA a) l R r
      refine ⟨by linarith, ?_⟩
      --> ⊢ rm (i + 1) * ry a l (i + 1) * R (rm (i + 1)) ^ 2 / 2 ≤ (∫ (x : ℝ) in 0..rm i, rd (VA a) l R x) + ∫ (x : ℝ) in rm i..rm (i + 1), rd (VA a) l R x
      unfold yl at k; split_ifs at k with e
      --> e : ry a l i < -200;  k : … - rm i * 200 * R (rm i) ^ 2 / 2 ≤ …
      · rw [hz i hi e] at k this; /-> this : rm i * ry a l i * 0 ^ 2 / 2 ≤ ∫ (r : ℝ) in 0..rm i, rd (VA a) l R r;  k : … - rm i * 200 * 0 ^ 2 / 2 ≤ … -/ linarith
      --> e : ¬ry a l i < -200;  k : … - rm i * ry a l i * R (rm i) ^ 2 / 2 ≤ …
      · linarith
  obtain ⟨p, q⟩ := this nrm le_rfl
  --> p : 0 ≤ rm nrm
  --> q : rm nrm * ry a l nrm * R (rm nrm) ^ 2 / 2 ≤ ∫ (r : ℝ) in 0..rm nrm, rd (VA a) l R r
  have I : Integrable (rd (VA a) l R) := c.integrable_of_hasCompactSupport <| h.compact.mono' fun x hx => by
    --> x : ℝ;  hx : x ∈ Function.support (rd (VA a) l R)  ⊢ x ∈ tsupport R
    by_contra e
    --> e : x ∉ tsupport R  ⊢ False
    exact hx (by simp [rd, image_eq_zero_of_notMem_tsupport e, deriv_of_notMem_tsupport e])
  have e : radialEnergy 1 (VA a) l R = ∫ r in Set.Ioi 0, rd (VA a) l R r := by simp [radialEnergy, rd]
  rw [e, ← intervalIntegral.integral_interval_add_Ioi (b := rm nrm) I.integrableOn I.integrableOn]
  --> ⊢ 0 ≤ (∫ (x : ℝ) in 0..rm nrm, rd (VA a) l R x) + ∫ (x : ℝ) in Set.Ioi (rm nrm), rd (VA a) l R x ∂volume
  refine add_nonneg (le_trans (by positivity) q) (setIntegral_nonneg measurableSet_Ioi fun x hx => ?_)
  --> x : ℝ;  hx : x ∈ Set.Ioi (rm nrm)  ⊢ 0 ≤ rd (VA a) l R x
  have := (r2 a ha).trans (cell_le (mVA a) ⟨p, p.trans_lt hx, le_of_lt hx, fun _ => by linarith⟩)
  --> this : 0 ≤ VA a x
  unfold rd; /-> ⊢ 0 ≤ (x ^ 2 * deriv R x ^ 2 + ↑l * (↑l + 1) * R x ^ 2) / 2 + x ^ 2 * VA a x * R x ^ 2 -/ positivity
theorem atom_few {a} (ha : a < 4) (c : Space) : FewBelow Test (form₁ fun x => VA a ‖x - c‖) 0 (rn a) := by
  have cv := cont_VA a
  --> cv : Continuous (VA a)
  refine IndexLE.of_conditions (isL2Form_form₁ (v := fun _ => 0) (by fun_prop)).test.toIsSubspace
    ((range 5).sigma fun l : ℕ => Icc (-l : ℤ) l ×ˢ (range nrm).filter fun i => ry a l i < -200)
    (fun q f => partialWave c q.1 q.2.1 f (rm q.2.2)) (fun q _ t f g hf hg => ?_) ?_ fun f hf h => ?_
  --> q : (_ : ℕ) × ℤ × ℕ
  --> x✝ : q ∈ (range 5).sigma fun l => Icc (-↑l) ↑l ×ˢ {i ∈ range nrm | ry a l i < -200};  t : ℝ
  --> f g : Space → ℝ;  hf : Test f;  hg : Test g
  --> ⊢ (fun f => partialWave c q.fst q.snd.1 f (rm q.snd.2)) (t • f + g) = t * (fun f => partialWave c q.fst q.snd.1 f (rm q.snd.2)) f + (fun f => partialWave c q.fst q.snd.1 f (rm q.snd.2)) g
  · have := hf.smooth.continuous; have := hg.smooth.continuous
    --> this✝ : Continuous f;  this : Continuous g
    simp only [partialWave, Pi.add_apply, Pi.smul_apply, smul_eq_mul, mul_add, mul_left_comm _ t]
    --> ⊢ ∫ (ω : Space), t * (solidHarmonic q.fst q.snd.1 ω * f (c + rm q.snd.2 • ω)) + solidHarmonic q.fst q.snd.1 ω * g (c + rm q.snd.2 • ω) ∂solidAngle = t * ∫ (ω : Space), solidHarmonic q.fst q.snd.1 ω * f (c + rm q.snd.2 • ω) ∂solidAngle + ∫ (ω : Space), solidHarmonic q.fst q.snd.1 ω * g (c + rm q.snd.2 • ω) ∂solidAngle
    rw [integral_add, integral_const_mul] <;> exact integrable_solidAngle (by fun_prop)
  --> ⊢ #((range 5).sigma fun l => Icc (-↑l) ↑l ×ˢ {i ∈ range nrm | ry a l i < -200}) ≤ rn a
  · refine le_trans (le_of_eq ?_) (f_cnt hF a ha).1
    --> ⊢ … = ∑ l ∈ range 5, (2 * l + 1) * ∑ i ∈ range nrm, if ry a l i < -200 then 1 else 0
    simp only [card_sigma, card_product, card_filter, Int.card_Icc]; congr! 2; /-> a✝ : x✝ ∈ range 5  ⊢ (↑x✝ + 1 - -↑x✝).toNat = 2 * x✝ + 1 -/ omega
  --> f : Space → ℝ;  hf : Test f
  --> h : ∀ a_1 ∈ (range 5).sigma fun l => Icc (-↑l) ↑l ×ˢ {i ∈ range nrm | ry a l i < -200}, partialWave c a_1.fst a_1.snd.1 f (rm a_1.snd.2) = 0
  --> ⊢ 0 ≤ form₁ (fun x => VA a ‖x - c‖) f f - 0 * ∫ (x : Space), f x ^ 2
  · have := sum_radialEnergy_le (w := 1) (v := VA a) c 5 hf (by simp) continuous_const.locallyIntegrable (Continuous.locallyIntegrable (by fun_prop)) measurable_const cv.measurable
      fun R hR => rad_pos hF ha (by norm_num) hR fun i hi e => absurd ((f_cnt hF a ha).2 i hi) e.not_ge
    --> this : ∑ l ∈ range 5, ∑ m ∈ Icc (-↑l) ↑l, radialEnergy 1 (VA a) l (partialWave c l m f) ≤ ∫ (x : Space), 1 ‖x - c‖ * (gradSq f x / 2) + VA a ‖x - c‖ * f x ^ 2
    refine le_trans (sum_nonneg fun l hl => sum_nonneg fun m hm => rad_pos hF ha (by have := mem_range.1 hl; omega) (test_partialWave hf _ _ _) fun i hi e =>
      h ⟨l, m, i⟩ (mem_sigma.2 ⟨hl, mem_product.2 ⟨hm, by simp [hi, e]⟩⟩)) (this.trans (le_of_eq ?_))
    --> ⊢ ∫ (x : Space), 1 ‖x - c‖ * (gradSq f x / 2) + VA a ‖x - c‖ * f x ^ 2 = …
    simp [form₁, gradSq, sq, sum_div]
end W
end
end

-- Module OneInt
section
noncomputable section
namespace W
open QM Numerics Real
open Finset
theorem df0 : df 0 = 1 := by rw [df]; simp
theorem df1 : df 1 = 0 := by rw [df]; simp
theorem df2 (n : ℕ) : df (n + 2) = (n + 1) * df n := by rw [df]; simp
theorem ig {p : ℝ} (hp : 0 < p) (n : ℕ) : Integrable fun x : ℝ => x ^ n * exp (-p * x ^ 2) := by
  simpa using integrable_rpow_mul_exp_neg_mul_sq hp (s := n) (by have := Nat.cast_nonneg (α := ℝ) n; linarith)
theorem grec {p : ℝ} (hp : 0 < p) (n : ℕ) : ∫ x : ℝ, x ^ (n + 1) * exp (-p * x ^ 2) = n / (2 * p) * ∫ x : ℝ, x ^ (n - 1) * exp (-p * x ^ 2) := …  -- left out, as it's proved elsewhere
theorem gm {p : ℝ} (hp : 0 < p) : ∀ n : ℕ, ∫ x : ℝ, x ^ n * exp (-p * x ^ 2) = df n * (1 / (2 * p)) ^ (n / 2) * √(π / p)
  | 0 => by simpa [df0] using integral_gaussian p
  | 1 => by rw [grec hp 0]; simp [df1]
  | n + 2 => by rw [grec hp, Nat.add_sub_cancel, gm hp n, df2, Nat.add_div_right _ two_pos]; push_cast; ring
theorem gm2 {p : ℝ} (hp : 0 < p) (P A B : ℝ) (i j : ℕ) : ∫ x : ℝ, (x - A) ^ i * (x - B) ^ j * exp (-p * (x - P) ^ 2) =
    ∑ n ∈ range (j + 1), ∑ m ∈ range (i + n + 1), bi j n * (A - B) ^ (j - n) * bi (i + n) m * (P - A) ^ (i + n - m) * (df m * (1 / (2 * p)) ^ (m / 2) * √(π / p)) := by
  rw [← integral_add_right_eq_self _ P]
  --> ⊢ ∫ (x : ℝ), (x + P - A) ^ i * (x + P - B) ^ j * rexp (-p * (x + P - P) ^ 2) ∂volume = …
  simp only [← gm hp, ← integral_const_mul]
  --> ⊢ … = ∑ x ∈ range (j + 1), ∑ x_1 ∈ range (i + x + 1), ∫ (a : ℝ), bi j x * (A - B) ^ (j - x) * bi (i + x) x_1 * (P - A) ^ (i + x - x_1) * (a ^ x_1 * rexp (-p * a ^ 2))
  simp only [← integral_finsetSum _ fun m _ => (ig hp m).const_mul _]
  --> ⊢ … = ∑ x ∈ range (j + 1), ∫ (a : ℝ), ∑ i_1 ∈ range (i + x + 1), bi j x * (A - B) ^ (j - x) * bi (i + x) i_1 * (P - A) ^ (i + x - i_1) * (a ^ i_1 * rexp (-p * a ^ 2))
  rw [← integral_finsetSum _ fun n _ => integrable_finsetSum _ fun m _ => (ig hp m).const_mul _]
  --> ⊢ … = ∫ (a : ℝ), ∑ i_1 ∈ range (j + 1), ∑ i_2 ∈ range (i + i_1 + 1), bi j i_1 * (A - B) ^ (j - i_1) * bi (i + i_1) i_2 * (P - A) ^ (i + i_1 - i_2) * (a ^ i_2 * rexp (-p * a ^ 2))
  congr 1; ext x
  --> x : ℝ  ⊢ … = ∑ i_1 ∈ range (j + 1), ∑ i_2 ∈ range (i + i_1 + 1), … * (x ^ i_2 * rexp (-p * x ^ 2))
  rw [show x + P - B = (x + P - A) + (A - B) by ring, add_pow _ (A - B), mul_sum, sum_mul]
  --> ⊢ ∑ i_1 ∈ range (j + 1), (x + P - A) ^ i * ((x + P - A) ^ i_1 * (A - B) ^ (j - i_1) * ↑(j.choose i_1)) * rexp (-p * (x + P - P) ^ 2) = …
  refine sum_congr rfl fun n _ => ?_
  --> n : ℕ;  x✝ : n ∈ range (j + 1)
  --> ⊢ (x + P - A) ^ i * ((x + P - A) ^ n * (A - B) ^ (j - n) * ↑(j.choose n)) * rexp (-p * (x + P - P) ^ 2) = ∑ i_1 ∈ range (i + n + 1), bi j n * (A - B) ^ (j - n) * bi (i + n) i_1 * (P - A) ^ (i + n - i_1) * (x ^ i_1 * rexp (-p * x ^ 2))
  rw [← mul_assoc, ← mul_assoc, ← pow_add, add_sub_cancel_right, add_sub_assoc, add_pow]
  --> ⊢ (∑ m ∈ range (i + n + 1), x ^ m * (P - A) ^ (i + n - m) * ↑((i + n).choose m)) * (A - B) ^ (j - n) * ↑(j.choose n) * rexp (-p * x ^ 2) = …
  simp only [sum_mul, bi]; congr! 1; /-> a✝ : x✝ ∈ range (i + n + 1)  ⊢ x ^ x✝ * (P - A) ^ (i + n - x✝) * ↑((i + n).choose x✝) * (A - B) ^ (j - n) * ↑(j.choose n) * rexp (-p * x ^ 2) = ↑(j.choose n) * (A - B) ^ (j - n) * ↑((i + n).choose x✝) * (P - A) ^ (i + n - x✝) * (x ^ x✝ * rexp (-p * x ^ 2)) -/ ring
def gs (g j : ℕ) (x : Space) : ℝ := exp (-va j * ‖x - ax (vz g j)‖ ^ 2)
theorem va_nn (j) : 0 ≤ va j := abs_nonneg _
@[fun_prop] theorem temp_gs (g j) : Tempered (gs g j) := (Tempered.id.sub (.const _)).gaussian (va_nn j)
def Mom (g s t : ℕ) (V : Space → ℝ) (r : ℕ → ℕ → ℝ) : Prop := Tempered V ∧ ∀ a b i a' b' j,
  ∫ x, V x * (gt g s a b i x * gt g t a' b' j x) = ∑ n ∈ range (j + 1), ∑ m ∈ range (i + n + 1),
    df (a + a') * (df (b + b') * (bp g (sA s) (sA t) j n * (bi (i + n) m * (df m * r ((a + a') / 2 + (b + b') / 2 + m / 2) (i + n - m)))))
variable {g s t : ℕ}
theorem Mom.add {V U r q} (h : Mom g s t V r) (h' : Mom g s t U q) : Mom g s t (fun x => V x + U x) fun k n => r k n + q k n := by
  have := h.1; have := h'.1
  --> this✝ : Tempered V;  this : Tempered U
  refine ⟨by fun_prop, fun a b i a' b' j => ?_⟩
  --> a b i a' b' j : ℕ
  --> ⊢ ∫ (x : Space), (fun x => V x + U x) x * (gt g s a b i x * gt g t a' b' j x) = ∑ n ∈ range (j + 1), ∑ m ∈ range (i + n + 1), df (a + a') * (df (b + b') * (bp g (sA s) (sA t) j n * (bi (i + n) m * (df m * (fun k n => r k n + q k n) ((a + a') / 2 + (b + b') / 2 + m / 2) (i + n - m)))))
  simp only [add_mul, mul_add, sum_add_distrib]
  rw [integral_add (by fun_prop) (by fun_prop), h.2, h'.2]
theorem Mom.mul {V r} (c : ℝ) (h : Mom g s t V r) : Mom g s t (fun x => c * V x) fun k n => c * r k n := by
  have := h.1
  --> this : Tempered V
  refine ⟨by fun_prop, fun a b i a' b' j => ?_⟩
  --> a b i a' b' j : ℕ
  --> ⊢ ∫ (x : Space), (fun x => c * V x) x * (gt g s a b i x * gt g t a' b' j x) = ∑ n ∈ range (j + 1), ∑ m ∈ range (i + n + 1), df (a + a') * (df (b + b') * (bp g (sA s) (sA t) j n * (bi (i + n) m * (df m * (fun k n => c * r k n) ((a + a') / 2 + (b + b') / 2 + m / 2) (i + n - m)))))
  simp only [mul_assoc, integral_const_mul, h.2, mul_sum]; congr! 2; /-> a✝¹ : x✝¹ ∈ range (j + 1);  a✝ : x✝ ∈ range (i + x✝¹ + 1)  ⊢ c * (df (a + a') * (df (b + b') * (bp g (sA s) (sA t) j x✝¹ * (bi (i + x✝¹) x✝ * (df x✝ * r ((a + a') / 2 + (b + b') / 2 + x✝ / 2) (i + x✝¹ - x✝)))))) = df (a + a') * (df (b + b') * (bp g (sA s) (sA t) j x✝¹ * (bi (i + x✝¹) x✝ * (df x✝ * (c * r ((a + a') / 2 + (b + b') / 2 + x✝ / 2) (i + x✝¹ - x✝)))))) -/ ring
theorem Mom.sum {V : ℕ → Space → ℝ} {r : ℕ → ℕ → ℕ → ℝ} (N) (h : ∀ j, Mom g s t (V j) (r j)) : Mom g s t (fun x => ∑ j ∈ range N, V j x) fun k n => ∑ j ∈ range N, r j k n := by
  induction N with
  --> ⊢ Mom g s t (fun x => ∑ j ∈ range 0, V j x) fun k n => ∑ j ∈ range 0, r j k n
  | zero => simpa using (h 0).mul 0
  --> ih : Mom g s t (fun x => ∑ j ∈ range N, V j x) fun k n => ∑ j ∈ range N, r j k n
  --> ⊢ Mom g s t (fun x => ∑ j ∈ range (N + 1), V j x) fun k n => ∑ j ∈ range (N + 1), r j k n
  | succ N ih => simpa only [sum_range_succ] using ih.add (h N)
theorem Th_eq (g w s t j l) : Th g w s t j l = 1 / (2 * (sp0 g w s t + vp0 g w j l)) ∧ Tv g w s t j l = π / (sp0 g w s t + vp0 g w j l) * √(π / (sp0 g w s t + vp0 g w j l)) := by
  have e : eb (max (sj s) (sj t)) + eb (min (sj s) (sj t)) = ea s + ea t := by
    rcases le_total (sj s) (sj t) with h | h <;> simp only [max_eq_left, max_eq_right, min_eq_left, min_eq_right, h, ea, eb]; /-> h : sj s ≤ sj t  ⊢ 4e-2 * 1.65 ^ sj t / 1.65 ^ 3 + 4e-2 * 1.65 ^ sj s / 1.65 ^ 3 = 4e-2 * 1.65 ^ sj s / 1.65 ^ 3 + 4e-2 * 1.65 ^ sj t / 1.65 ^ 3 -/ ring
  constructor <;> refine ite_eq_right_iff.2 fun h => ?_ <;> simp only [XH, XV, h.1, min_le_max, and_self, if_true, e, sp0, vp0, pow_zero, mul_one]
theorem mom_tm (g w s t j l) : Mom g s t (fun x => gs g j x * gs g l x) (tm g w s t j l) := by
  refine ⟨by fun_prop, fun a b i a' b' i' => ?_⟩
  --> a b i a' b' i' : ℕ
  --> ⊢ ∫ (x : Space), (fun x => gs g j x * gs g l x) x * (gt g s a b i x * gt g t a' b' i' x) = ∑ n ∈ range (i' + 1), ∑ m ∈ range (i + n + 1), df (a + a') * (df (b + b') * (bp g (sA s) (sA t) i' n * (bi (i + n) m * (df m * tm g w s t j l ((a + a') / 2 + (b + b') / 2 + m / 2) (i + n - m)))))
  obtain ⟨p, ep⟩ : ∃ p, sp0 g w s t + vp0 g w j l = p := ⟨_, rfl⟩
  obtain ⟨B, eB⟩ : ∃ p, sp1 g w s t + vp1 g w j l = p := ⟨_, rfl⟩
  obtain ⟨C, eC⟩ : ∃ p, sp2 g w s t + vp2 g w j l = p := ⟨_, rfl⟩
  have hp : 0 < p := by
    have := ea_pos s; have := ea_pos t; have := va_nn j; have := va_nn l
    --> this✝² : 0 < ea s;  this✝¹ : 0 < ea t;  this✝ : 0 ≤ va j;  this : 0 ≤ va l
    simp [← ep, sp0, vp0]; /-> ⊢ 0 < ea s + ea t + (va j + va l) -/ linarith
  have e (k n) : tm g w s t j l k n = exp (B ^ 2 / p - C) * (√(π / p) ^ 2 * √(π / p)) * (1 / (2 * p)) ^ k * (B / p - sz g s) ^ n := by
    rw [sq_sqrt (by positivity)]
    --> ⊢ tm g w s t j l k n = rexp (B ^ 2 / p - C) * (π / p * √(π / p)) * (1 / (2 * p)) ^ k * (B / p - sz g s) ^ n
    simp only [tm, Tw_eq, Th_eq, Tu_eq, Tw_f, Tu_f, ep, eB, eC]
    --> ⊢ (if n = 0 then if k = 0 then … else rexp (B ^ 2 / p - C) * (π / p * √(π / p)) * (1 / (2 * p)) ^ k else rexp (B ^ 2 / p - C) * (π / p * √(π / p)) * (1 / (2 * p)) ^ k * (B / p - sz g s) ^ n) = rexp (B ^ 2 / p - C) * (π / p * √(π / p)) * (1 / (2 * p)) ^ k * (B / p - sz g s) ^ n
    by_cases h : n = 0 <;> by_cases h' : k = 0 <;> simp [h, h']
  have := HermiteGaussian.integral_prod_coord ![fun x => x ^ (a + a') * exp (-p * x ^ 2), fun x => x ^ (b + b') * exp (-p * x ^ 2), fun x => (x - sz g s) ^ i * (x - sz g t) ^ i' * exp (-p * (x - B / p) ^ 2)]
  --> this : ∫ (x : Space), ∏ k, ![fun x => x ^ (a + a') * rexp (-p * x ^ 2), fun x => x ^ (b + b') * rexp (-p * x ^ 2), fun x => (x - sz g s) ^ i * (x - sz g t) ^ i' * rexp (-p * (x - B / p) ^ 2)] k (x.ofLp k) = ∏ k, ∫ (x : ℝ), ![fun x => x ^ (a + a') * rexp (-p * x ^ 2), fun x => x ^ (b + b') * rexp (-p * x ^ 2), fun x => (x - sz g s) ^ i * (x - sz g t) ^ i' * rexp (-p * (x - B / p) ^ 2)] k x
  simp only [Fin.prod_univ_three, Matrix.cons_val, gm hp, gm2 hp] at this
  have := congrArg (exp (B ^ 2 / p - C) * ·) this
  simp only [← integral_const_mul] at this
  refine Eq.trans ?_ (this.trans ?_)
  --> ⊢ … = ∫ (a_1 : Space), rexp (B ^ 2 / p - C) * (a_1.ofLp 0 ^ (a + a') * rexp (-p * a_1.ofLp 0 ^ 2) * (a_1.ofLp 1 ^ (b + b') * rexp (-p * a_1.ofLp 1 ^ 2)) * ((a_1.ofLp 2 - sz g s) ^ i * (a_1.ofLp 2 - sz g t) ^ i' * rexp (-p * (a_1.ofLp 2 - B / p) ^ 2)))
  · congr 1; ext x
    --> x : Space
    --> ⊢ … = rexp (B ^ 2 / p - C) * (x.ofLp 0 ^ (a + a') * rexp (-p * x.ofLp 0 ^ 2) * (x.ofLp 1 ^ (b + b') * rexp (-p * x.ofLp 1 ^ 2)) * ((x.ofLp 2 - sz g s) ^ i * (x.ofLp 2 - sz g t) ^ i' * rexp (-p * (x.ofLp 2 - B / p) ^ 2)))
    have : exp (B ^ 2 / p - C) * exp (-p * (x 2 - B / p) ^ 2) = exp (-p * x 2 ^ 2 + 2 * B * x 2 - C) := by
      rw [← exp_add]; congr 1; field_simp; /-> ⊢ B ^ 2 - p * C + -(p * x.ofLp 2 - B) ^ 2 = p * (x.ofLp 2 * (-(p * x.ofLp 2) + B * 2) - C) -/ ring
    have h2 : gs g j x * gs g l x * exp (-ea s * (x 0 ^ 2 + x 1 ^ 2 + (x 2 - sz g s) ^ 2)) * exp (-ea t * (x 0 ^ 2 + x 1 ^ 2 + (x 2 - sz g t) ^ 2)) = exp (B ^ 2 / p - C) * exp (-p * (x 2 - B / p) ^ 2) * exp (-p * x 0 ^ 2) * exp (-p * x 1 ^ 2) := by
      rw [this]; simp only [gs, ← exp_add, nsq, ← ep, ← eB, ← eC, sp0, sp1, sp2, vp0, vp1, vp2, PiLp.sub_apply, ax0, ax1, ax2]; congr 1; ring
    rw [gt_eq, gt_eq]
    --> ⊢ (fun x => gs g j x * gs g l x) x * (x.ofLp 0 ^ a * x.ofLp 1 ^ b * (x.ofLp 2 - sz g s) ^ i * rexp (-ea s * (x.ofLp 0 ^ 2 + x.ofLp 1 ^ 2 + (x.ofLp 2 - sz g s) ^ 2)) * (x.ofLp 0 ^ a' * x.ofLp 1 ^ b' * (x.ofLp 2 - sz g t) ^ i' * rexp (-ea t * (x.ofLp 0 ^ 2 + x.ofLp 1 ^ 2 + (x.ofLp 2 - sz g t) ^ 2)))) = …
    linear_combination (x 0 ^ (a + a') * x 1 ^ (b + b') * (x 2 - sz g s) ^ i * (x 2 - sz g t) ^ i') * h2
  --> ⊢ rexp (B ^ 2 / p - C) * (df (a + a') * (1 / (2 * p)) ^ ((a + a') / 2) * √(π / p) * (df (b + b') * (1 / (2 * p)) ^ ((b + b') / 2) * √(π / p)) * ∑ n ∈ range (i' + 1), ∑ m ∈ range (i + n + 1), bi i' n * (sz g s - sz g t) ^ (i' - n) * bi (i + n) m * (B / p - sz g s) ^ (i + n - m) * (df m * (1 / (2 * p)) ^ (m / 2) * √(π / p))) = …
  · simp only [mul_sum, e, bp, sz]; refine sum_congr rfl fun _ _ => sum_congr rfl fun _ _ => ?_
    --> x✝² : x✝³ ∈ range (i' + 1);  x✝ : x✝¹ ∈ range (i + x✝³ + 1)  ⊢ (long)
    simp only [pow_add]; generalize 1 / (2 * p) = h; /-> h : ℝ  ⊢ (long) -/ ring
def V1 (g w : ℕ) (x : Space) : ℝ := ∑ j ∈ range (nv w), vc w (vo w + j) * gs g (vo w + j) x
def V2 (g : ℕ) (x : Space) : ℝ := ∑ j ∈ range 16, ac (76 + j) * gs g (76 + j) x
@[fun_prop] theorem temp_V1 (g w) : Tempered (V1 g w) := by unfold V1; /-> ⊢ Tempered fun x => ∑ j ∈ range (nv w), vc w (vo w + j) * gs g (vo w + j) x -/ fun_prop
@[fun_prop] theorem temp_V2 (g) : Tempered (V2 g) := by unfold V2; /-> ⊢ Tempered fun x => ∑ j ∈ range 16, ac (76 + j) * gs g (76 + j) x -/ fun_prop
def Vy (g w y : ℕ) : Space → ℝ := if y = 0 then fun _ => 1 else if y = 1 then V1 g w else if y = 2 then fun x => V1 g w x ^ 2 else V2 g
def pm (g i m : ℕ) := gt g (sh i) (mx i m) (my i m) (mz i m)
@[fun_prop] theorem trial_pm (g i m) : Trial (pm g i m) := trial_gt ..
theorem pm0 (g i) : pm g i 0 = prim g i := by simp [pm, prim, mx, my, mz]
def lp (g i : ℕ) (x : Space) : ℝ := ∑ m ∈ range 7, lc i m * pm g i m x
@[fun_prop] theorem trial_lp (g i) : Trial (lp g i) := by unfold lp; /-> ⊢ Trial fun x => ∑ m ∈ range 7, lc i m * pm g i m x -/ fun_prop
theorem lap_prim (g i x) : lap (prim g i) x = lp g i x := by
  simp only [prim, gt, lap_gto]
  simp [lp, sum_range_succ, Fin.sum_univ_three, pm, gt, gto, Fin.prod_univ_three, lc, mx, my, mz]; ring
def Hp (g w i : ℕ) (x : Space) : ℝ := V1 g w x * prim g i x - lp g i x / 2
@[fun_prop] theorem trial_Hp (g w i) : Trial (Hp g w i) := by unfold Hp; /-> ⊢ Trial fun x => V1 g w x * prim g i x - lp g i x / 2 -/ fun_prop
def Hf (g w p : ℕ) := cmb g p (Hp g w)
@[fun_prop] theorem trial_Hf (g w i) : Trial (Hf g w i) := trial_cmb _ _ (trial_Hp g w)
theorem int_lin {ι} (S : Finset ι) (c : ι → ℝ) {f : ι → Space → ℝ} {u : Space → ℝ} (hf : ∀ i, Rapid (f i)) (hu : Rapid u) :
    ∫ x, (∑ i ∈ S, c i * f i x) * u x = ∑ i ∈ S, c i * ∫ x, f i x * u x := by
  simp only [sum_mul, mul_assoc, ← integral_const_mul]
  --> ⊢ ∫ (x : Space), ∑ x_1 ∈ S, c x_1 * (f x_1 x * u x) = ∑ x ∈ S, ∫ (a : Space), c x * (f x a * u a)
  exact integral_finsetSum _ fun i _ => by have := hf i; /-> i : ι;  x✝ : i ∈ S;  this : Rapid (f i)  ⊢ Integrable (fun x => c i * (f i x * u x)) volume -/ fun_prop
theorem icomm (f u : Space → ℝ) : ∫ x, f x * u x = ∫ x, u x * f x := by simp only [mul_comm]
theorem form_lin {v u : Space → ℝ} (hv : Weight v) (S : Finset ℕ) (c : ℕ → ℝ) {f : ℕ → Space → ℝ} (hf : ∀ i, Trial (f i)) (hu : Trial u) :
    form₁ v (fun x => ∑ i ∈ S, c i * f i x) u = ∑ i ∈ S, c i * form₁ v (f i) u := by
  simpa using form₁_sum_sum hv S (range 1) c (fun _ => 1) (fun i _ => hf i) (w := fun _ => u) fun _ _ => hu
theorem form_fn (g w p) {u} (hu : Trial u) : form₁ (V1 g w) (fn g p) u = ∫ x, Hf g w p x * u x := by
  unfold fn Hf cmb
  --> ⊢ form₁ (V1 g w) (fun x => ∑ k ∈ range (fl g p), cf g p k * prim g (fi g p k) x) u = ∫ (x : Space), (∑ k ∈ range (fl g p), cf g p k * Hp g w (fi g p k) x) * u x
  rw [form_lin (by fun_prop) _ _ (fun _ => trial_prim _ _) hu, int_lin _ _ (fun _ => (trial_Hp _ _ _).rapid) hu.rapid]
  --> ⊢ ∑ i ∈ range (fl g p), cf g p i * form₁ (V1 g w) (prim g (fi g p i)) u = ∑ i ∈ range (fl g p), cf g p i * ∫ (x : Space), Hp g w (fi g p i) x * u x
  congr! 2
  --> a✝ : x✝ ∈ range (fl g p)
  --> ⊢ form₁ (V1 g w) (prim g (fi g p x✝)) u = ∫ (x : Space), Hp g w (fi g p x✝) x * u x
  exact green₁ [] (by fun_prop) (trial_prim _ _) hu (by fun_prop) (fun _ _ => contDiff_gto.contDiffAt) fun x _ => by rw [lap_prim, Hp]; /-> a✝ : x✝¹ ∈ range (fl g p);  x : Space;  x✝ : x ∉ []  ⊢ -lp g (fi g p x✝¹) x / 2 + V1 g w x * prim g (fi g p x✝¹) x = V1 g w x * prim g (fi g p x✝¹) x - lp g (fi g p x✝¹) x / 2 -/ ring
theorem gs_r (g j x) : gs g j (rfl3 0 x) = gs g j x ∧ gs g j (rfl3 1 x) = gs g j x := by simp [gs, nsq, rfl3_apply]
theorem par_Hp (g w i) : Par (pc i) (Hp g w i) := by
  have h : Par (pc i) (lp g i) := Par.sum fun m _ => by
    --> m : ℕ;  x✝ : m < 7  ⊢ lc i m = 0 ∨ Par (pc i) (pm g i m)
    by_cases h : (m = 4 ∧ lx i = 1) ∨ (m = 5 ∧ ly i = 1)
    --> h : m = 4 ∧ lx i = 1 ∨ m = 5 ∧ ly i = 1
    · left; /-> ⊢ lc i m = 0 -/ rcases h with h | h <;> simp [lc, h]
    --> h : ¬(m = 4 ∧ lx i = 1 ∨ m = 5 ∧ ly i = 1)
    · right; /-> ⊢ Par (pc i) (pm g i m) -/ apply par_gt <;> simp only [pc, mx, my] <;> split_ifs <;> omega
  constructor <;> intro x <;> simp only [Hp, V1, gs_r, h.1, h.2, (par_prim g i).1, (par_prim g i).2] <;> ring
theorem hf_s (g w y q i) : hf g w y q i = ∑ k ∈ range (fl g q), cf g q k * pJ g w y i (fi g q k) := by
  rw [hf_eq, hf_f]; refine ite_eq_right_iff.2 fun h => sum_congr rfl fun k hk => ?_
  --> h : 4 ≤ w ∧ pc i = fk g q;  k : ℕ;  hk : k ∈ range (fl g q)
  --> ⊢ Cz g w q k * PJ g w y i (iz g w q k) = cf g q k * pJ g w y i (fi g q k)
  simp only [Cz, iz, mem_range.1 hk, if_true, PJ, h.2]
  --> ⊢ (cf g q k * if fk g q = pc (fi g q k) then pJ g w y i (fi g q k) else 0) = cf g q k * pJ g w y i (fi g q k)
  rcases cf_cls g q k with e | e <;> simp [e]
variable (hF : Dat.Facts)
include hF
theorem gs_one (g x) {a} (ha : a < 4) : gs g (19 * a) x = 1 := by simp [gs, ((f_at hF).1 a ha).2.2.1]
theorem mom_y (g w y s t) : Mom g s t (Vy g w y) (rwm g w y s t) := by
  have h1 (x) : gs g 0 x = 1 := gs_one hF g x (a := 0) (by norm_num)
  have m := mom_tm g w s t
  --> m : ∀ (j l : ℕ), Mom g s t (fun x => gs g j x * gs g l x) (tm g w s t j l)
  have m1 (j) : Mom g s t (gs g j) (tm g w s t j 0) := by simpa [h1] using m j 0
  show Mom _ _ _ _ fun k n => rwm g w y s t k n
  --> ⊢ Mom g s t (Vy g w y) fun k n => rwm g w y s t k n
  simp only [rwm_eq, rwm_f, Vy]; split_ifs
  --> h✝ : y = 0  ⊢ Mom g s t (fun x => 1) fun k n => tm g w s t 0 0 k n
  · simpa [h1] using m 0 0
  --> h✝¹ : ¬y = 0;  h✝ : y = 1
  --> ⊢ Mom g s t (V1 g w) fun k n => ∑ j ∈ range (nv w), vc w (vo w + j) * tm g w s t (vo w + j) 0 k n
  · exact .sum _ fun j => (m1 _).mul _
  --> h✝² : ¬y = 0;  h✝¹ : ¬y = 1;  h✝ : y = 2
  --> ⊢ Mom g s t (fun x => V1 g w x ^ 2) fun k n => ∑ j ∈ range (nv w), vc w (vo w + j) * (vc w (vo w + j) * tm g w s t (vo w + j) (vo w + j) k n + 2 * ∑ l ∈ range j, vc w (vo w + l) * tm g w s t (vo w + j) (vo w + l) k n)
  · have := Mom.sum (nv w) fun j => (((m (vo w + j) (vo w + j)).mul (vc w (vo w + j))).add ((Mom.sum j fun l => (m (vo w + j) (vo w + l)).mul (vc w (vo w + l))).mul 2)).mul (vc w (vo w + j))
    --> this : Mom g s t (fun x => ∑ j ∈ range (nv w), vc w (vo w + j) * (vc w (vo w + j) * (gs g (vo w + j) x * gs g (vo w + j) x) + 2 * ∑ j_1 ∈ range j, vc w (vo w + j_1) * (gs g (vo w + j) x * gs g (vo w + j_1) x))) fun k n => ∑ j ∈ range (nv w), vc w (vo w + j) * (vc w (vo w + j) * tm g w s t (vo w + j) (vo w + j) k n + 2 * ∑ j_1 ∈ range j, vc w (vo w + j_1) * tm g w s t (vo w + j) (vo w + j_1) k n)
    convert this using 2 with x
    --> x : Space
    --> ⊢ V1 g w x ^ 2 = ∑ j ∈ range (nv w), vc w (vo w + j) * (vc w (vo w + j) * (gs g (vo w + j) x * gs g (vo w + j) x) + 2 * ∑ j_1 ∈ range j, vc w (vo w + j_1) * (gs g (vo w + j) x * gs g (vo w + j_1) x))
    unfold V1; clear this; induction nv w with
    --> ⊢ (∑ j ∈ range 0, vc w (vo w + j) * gs g (vo w + j) x) ^ 2 = ∑ j ∈ range 0, …
    | zero => simp
    | succ n ih =>
      --> n : ℕ
      --> ih : (∑ j ∈ range n, vc w (vo w + j) * gs g (vo w + j) x) ^ 2 = ∑ j ∈ range n, vc w (vo w + j) * (vc w (vo w + j) * (gs g (vo w + j) x * gs g (vo w + j) x) + 2 * ∑ j_1 ∈ range j, vc w (vo w + j_1) * (gs g (vo w + j) x * gs g (vo w + j_1) x))
      --> ⊢ (∑ j ∈ range (n + 1), vc w (vo w + j) * gs g (vo w + j) x) ^ 2 = ∑ j ∈ range (n + 1), …
      rw [sum_range_succ, sum_range_succ, ← ih]; simp only [mul_left_comm _ (gs g (vo w + n) x), ← mul_sum]; /-> ⊢ (∑ x_1 ∈ range n, vc w (vo w + x_1) * gs g (vo w + x_1) x + vc w (vo w + n) * gs g (vo w + n) x) ^ 2 = (∑ x_1 ∈ range n, vc w (vo w + x_1) * gs g (vo w + x_1) x) ^ 2 + vc w (vo w + n) * (gs g (vo w + n) x * (vc w (vo w + n) * gs g (vo w + n) x) + gs g (vo w + n) x * (2 * ∑ i ∈ range n, vc w (vo w + i) * gs g (vo w + i) x)) -/ ring
  --> h✝² : ¬y = 0;  h✝¹ : ¬y = 1;  h✝ : ¬y = 2
  --> ⊢ Mom g s t (V2 g) fun k n => ∑ j ∈ range 16, ac (76 + j) * tm g w s t (76 + j) 0 k n
  · exact .sum _ fun j => (m1 _).mul _
theorem mm_eq (g w y i m j n) : mm g w y i m j n = ∫ x, Vy g w y x * (pm g i m x * pm g j n x) := by
  have h (s t a b i a' b' j) : ∫ x, Vy g w y x * (gt g s a b i x * gt g t a' b' j x) = mn g w y s t (a + a') (b + b') i j := by
    simp only [(mom_y hF g w y s t).2, mn, mo_eq, mo_f, mul_sum, mul_assoc]
  simp only [mm]; split_ifs
  --> h✝ : sh j ≤ sh i  ⊢ mn g w y (sh i) (sh j) (mx i m + mx j n) (my i m + my j n) (mz i m) (mz j n) = …
  · simp only [pm, h]
  --> h✝ : ¬sh j ≤ sh i  ⊢ mn g w y (sh j) (sh i) (mx i m + mx j n) (my i m + my j n) (mz j n) (mz i m) = …
  · simp only [mul_comm (pm g i m _)]; simp only [pm, h]; /-> ⊢ … = mn g w y (sh j) (sh i) (mx j n + mx i m) (my j n + my i m) (mz j n) (mz i m) -/ congr 1 <;> ring
theorem ml_eq (g w y i m j) : ml g w y i m j = ∫ x, lp g j x * (Vy g w y x * pm g i m x) := by
  have := (mom_y hF g w y 0 0).1
  --> this : Tempered (Vy g w y)
  unfold lp; rw [int_lin _ _ (fun _ => by fun_prop) (by fun_prop)]
  --> ⊢ ml g w y i m j = ∑ i_1 ∈ range 7, lc j i_1 * ∫ (x : Space), pm g j i_1 x * (Vy g w y x * pm g i m x)
  simp only [ml, mm_eq hF]; congr! 4; /-> a✝ : x✝¹ ∈ range 7;  x✝ : Space  ⊢ Vy g w y x✝ * (pm g i m x✝ * pm g j x✝¹ x✝) = pm g j x✝¹ x✝ * (Vy g w y x✝ * pm g i m x✝) -/ ring
theorem pJ_eq (g w i j) : pJ g w 0 i j = (∫ x, prim g i x * prim g j x) ∧ pJ g w 1 i j = (∫ x, prim g i x * Hp g w j x) ∧
    pJ g w 2 i j = (∫ x, Hp g w i x * Hp g w j x) ∧ pJ g w 3 i j = ∫ x, prim g i x * (V2 g x * prim g j x) := by
  have h2 (i j) : pI g w 2 i j = ∫ x, Hp g w i x * Hp g w j x := by
    have : ∑ m ∈ range 7, lc i m * ml g w 0 i m j = ∫ x, lp g i x * lp g j x := by
      refine Eq.trans ?_ (int_lin _ _ (fun _ => by fun_prop) (by fun_prop)).symm
      --> ⊢ ∑ m ∈ range 7, lc i m * ml g w 0 i m j = ∑ i_1 ∈ range 7, lc i i_1 * ∫ (x : Space), pm g i i_1 x * lp g j x
      simp [ml_eq hF, Vy, icomm (lp g j)]
    rw [pI_eq, pI_f, this]
    --> ⊢ (if 2 = 0 then mm g w 0 i 0 j 0 else if 2 = 1 then mm g w 1 i 0 j 0 - ml g w 0 i 0 j / 2 else if 2 = 2 then mm g w 2 i 0 j 0 - ml g w 1 i 0 j / 2 - ml g w 1 j 0 i / 2 + (∫ (x : Space), lp g i x * lp g j x) / 4 else mm g w 3 i 0 j 0) = …
    simp [mm_eq hF, ml_eq hF, Vy, pm0]
    --> ⊢ (∫ (x : Space), V1 g w x ^ 2 * (prim g i x * prim g j x)) - (∫ (x : Space), lp g j x * (V1 g w x * prim g i x)) / 2 - (∫ (x : Space), lp g i x * (V1 g w x * prim g j x)) / 2 + … = …
    simp (disch := fun_prop) only [← integral_div, ← integral_sub, ← integral_add]
    --> ⊢ ∫ (a : Space), V1 g w a ^ 2 * (prim g i a * prim g j a) - lp g j a * (V1 g w a * prim g i a) / 2 - lp g i a * (V1 g w a * prim g j a) / 2 + lp g i a * lp g j a / 4 = …
    congr! 2; unfold Hp; /-> x✝ : Space  ⊢ V1 g w x✝ ^ 2 * (prim g i x✝ * prim g j x✝) - lp g j x✝ * (V1 g w x✝ * prim g i x✝) / 2 - lp g i x✝ * (V1 g w x✝ * prim g j x✝) / 2 + lp g i x✝ * lp g j x✝ / 4 = (V1 g w x✝ * prim g i x✝ - lp g i x✝ / 2) * (V1 g w x✝ * prim g j x✝ - lp g j x✝ / 2) -/ ring
  refine ⟨?_, ?_, ?_, ?_⟩
  --> ⊢ pJ g w 0 i j = ∫ (x : Space), prim g i x * prim g j x
  · simp [pJ, pI_eq, pI_f, mm_eq hF, Vy, pm0]
  --> ⊢ pJ g w 1 i j = ∫ (x : Space), prim g i x * Hp g w j x
  · simp [pJ, pI_eq, pI_f, mm_eq hF, ml_eq hF, Vy, pm0]
    --> ⊢ (∫ (x : Space), V1 g w x * (prim g i x * prim g j x)) - (∫ (x : Space), lp g j x * prim g i x) / 2 = …
    simp (disch := fun_prop) only [← integral_div, ← integral_sub]
    --> ⊢ ∫ (a : Space), V1 g w a * (prim g i a * prim g j a) - lp g j a * prim g i a / 2 = …
    congr! 2; unfold Hp; /-> x✝ : Space  ⊢ V1 g w x✝ * (prim g i x✝ * prim g j x✝) - lp g j x✝ * prim g i x✝ / 2 = prim g i x✝ * (V1 g w x✝ * prim g j x✝ - lp g j x✝ / 2) -/ ring
  --> ⊢ pJ g w 2 i j = ∫ (x : Space), Hp g w i x * Hp g w j x
  · simp [pJ, h2, icomm (Hp g w j)]
  --> ⊢ pJ g w 3 i j = ∫ (x : Space), prim g i x * (V2 g x * prim g j x)
  · simp [pJ, pI_eq, pI_f, mm_eq hF, Vy, pm0, mul_left_comm]
theorem bb_eq (g w p q) : bb g w 0 p q = (∫ x, fn g p x * fn g q x) ∧ bb g w 1 p q = (∫ x, fn g p x * Hf g w q x) ∧
    bb g w 2 p q = (∫ x, Hf g w p x * Hf g w q x) ∧ bb g w 3 p q = ∫ x, fn g p x * (V2 g x * fn g q x) := by
  have h (y) {a b : ℕ → Space → ℝ} (ha : ∀ i, Trial (a i)) (hb : ∀ i, Trial (b i)) (pa : ∀ i, Par (pc i) (a i)) (pb : ∀ i, Par (pc i) (b i))
      (e : ∀ i j, pJ g w y i j = ∫ x, a i x * b j x) : bb g w y p q = ∫ x, cmb g p a x * cmb g q b x := by
    unfold bb; split_ifs with h
    --> h : fk g p = fk g q
    --> ⊢ ∑ k ∈ range (fl g p), cf g p k * hf g w y q (fi g p k) = ∫ (x : Space), cmb g p a x * cmb g q b x
    · simp only [int_cmb g p q ha hb, hf_s, e]
    --> h : ¬fk g p = fk g q  ⊢ 0 = ∫ (x : Space), cmb g p a x * cmb g q b x
    · simp [(par_cmb g p pa).orth (par_cmb g q pb) (fk_lt _ _) (fk_lt _ _) h]
  have e := pJ_eq hF g w
  --> e : ∀ (i j : ℕ), pJ g w 0 i j = ∫ (x : Space), prim g i x * prim g j x ∧ pJ g w 1 i j = ∫ (x : Space), prim g i x * Hp g w j x ∧ pJ g w 2 i j = ∫ (x : Space), Hp g w i x * Hp g w j x ∧ pJ g w 3 i j = ∫ (x : Space), prim g i x * (V2 g x * prim g j x)
  refine ⟨h 0 (trial_prim g) (trial_prim g) (par_prim g) (par_prim g) fun i j => (e i j).1,
    h 1 (trial_prim g) (trial_Hp g w) (par_prim g) (par_Hp g w) fun i j => (e i j).2.1,
    h 2 (trial_Hp g w) (trial_Hp g w) (par_Hp g w) (par_Hp g w) fun i j => (e i j).2.2.1, ?_⟩
  --> ⊢ bb g w 3 p q = ∫ (x : Space), fn g p x * (V2 g x * fn g q x)
  rw [h 3 (b := fun j x => V2 g x * prim g j x) (trial_prim g) (fun _ => by fun_prop) (par_prim g) (fun i => by
    --> i : ℕ  ⊢ Par (pc i) fun x => V2 g x * prim g i x
    constructor <;> intro x <;> simp only [V2, gs_r, (par_prim g i).1, (par_prim g i).2] <;> ring) fun i j => (e i j).2.2.2]
  --> ⊢ ∫ (x : Space), cmb g p (prim g) x * cmb g q (fun j x => V2 g x * prim g j x) x = …
  simp only [fn, cmb, mul_left_comm (cf g q _), ← mul_sum]
end W
end
end

-- Module LetStep
section
open Lean Meta Elab Tactic in
/-- Replaces the value of the outermost `let` on the left by a constant with the same definition. -/
elab "let_step " c:term : tactic => withMainContext do
  let g ← getMainGoal
  let some (ty, l, r) := (← instantiateMVars (← g.getType)).consumeMData.eq? | throwError "eq"
  let .letE n t v b _ := l.headBeta.consumeMData | throwError "let"
  let c ← instantiateMVars (← elabTerm c none)
  let u := Level.succ .zero
  let l' := b.instantiate1 c
  let m ← mkFreshExprSyntheticOpaqueMVar (mkApp3 (.const ``Eq [u]) ty l' r)
  let e := mkApp6 (.const ``congrArg [u, u]) t ty v c (.lam n t b .default) (mkApp2 (.const ``Eq.refl [u]) t v)
  g.assign (mkApp6 (.const ``Eq.trans [u]) ty l l' r e m)
  replaceMainGoal [m.mvarId!]
end

-- Module Linkone
section
open Numerics in
theorem one_eq (g w : ℕ) : one g w = oneT g w := by
  delta one
  let_step (Numerics.sp0 g w)
  let_step (Numerics.vp0 g w)
  let_step (Numerics.sp1 g w)
  let_step (Numerics.vp1 g w)
  let_step (Numerics.sp2 g w)
  let_step (Numerics.vp2 g w)
  let_step (Numerics.Th g w)
  let_step (Numerics.Tv g w)
  let_step (Numerics.Tu_f g w)
  let_step (Numerics.Tu_c g w)
  let_step (Numerics.Tu_d00 g w)
  let_step (Numerics.Tu_d01 g w)
  let_step (Numerics.Tu_d02 g w)
  let_step (Numerics.Tu_d03 g w)
  let_step (Numerics.Tu_t0 g w)
  let_step (Numerics.Tu_k0 g w)
  let_step (Numerics.Tu g w)
  let_step (Numerics.Tw_f g w)
  let_step (Numerics.Tw_c g w)
  let_step (Numerics.Tw_d00 g w)
  let_step (Numerics.Tw_d01 g w)
  let_step (Numerics.Tw_d02 g w)
  let_step (Numerics.Tw_d03 g w)
  let_step (Numerics.Tw_t0 g w)
  let_step (Numerics.Tw_k0 g w)
  let_step (Numerics.Tw g w)
  let_step (Numerics.tm g w)
  let_step (Numerics.rwm_f g w)
  let_step (Numerics.rwm_c g w)
  let_step (Numerics.rwm_d00 g w)
  let_step (Numerics.rwm_d01 g w)
  let_step (Numerics.rwm_d02 g w)
  let_step (Numerics.rwm_d03 g w)
  let_step (Numerics.rwm_d04 g w)
  let_step (Numerics.rwm_t0 g w)
  let_step (Numerics.rwm_k0 g w)
  let_step (Numerics.rwm g w)
  let_step (Numerics.mo_f g w)
  let_step (Numerics.mo_c g w)
  let_step (Numerics.mo_d00 g w)
  let_step (Numerics.mo_d01 g w)
  let_step (Numerics.mo_d02 g w)
  let_step (Numerics.mo_d03 g w)
  let_step (Numerics.mo_d04 g w)
  let_step (Numerics.mo_t0 g w)
  let_step (Numerics.mo_k0 g w)
  let_step (Numerics.mo g w)
  let_step (Numerics.mn g w)
  let_step (Numerics.mm g w)
  let_step (Numerics.ml g w)
  let_step (Numerics.pI_f g w)
  let_step (Numerics.pI_c g w)
  let_step (Numerics.pI_d00 g w)
  let_step (Numerics.pI_d01 g w)
  let_step (Numerics.pI_d02 g w)
  let_step (Numerics.pI_t0 g w)
  let_step (Numerics.pI_k0 g w)
  let_step (Numerics.pI g w)
  let_step (Numerics.pJ g w)
  let_step (Numerics.qb g w)
  let_step (Numerics.PJ g w)
  let_step (Numerics.Cz g w)
  let_step (Numerics.iz g w)
  let_step (Numerics.hf_f g w)
  let_step (Numerics.hf_c g w)
  let_step (Numerics.hf_d00 g w)
  let_step (Numerics.hf_d01 g w)
  let_step (Numerics.hf_d02 g w)
  let_step (Numerics.hf_t0 g w)
  let_step (Numerics.hf_k0 g w)
  let_step (Numerics.hf g w)
  let_step (Numerics.bb g w)
  let_step (Numerics.A1 g w)
  let_step (Numerics.A2 g w)
  let_step (Numerics.Bs g w)
  let_step (Numerics.Bh g w)
  let_step (Numerics.Bo g w)
  let_step (Numerics.By g w)
  let_step (Numerics.GG g w)
  let_step (Numerics.A3 g w)
  --> ⊢ (if w < 4 then if (∀ i < rn w, ∑ j ∈ Finset.range (rn w), (|A1 g w i j| + |A1 g w j i|) / 2 ≤ 2 * A1 g w i i) ∧ ∀ i < rn w, ∑ j ∈ Finset.range (rn w), (|A2 g w i j| + |A2 g w j i|) / 2 ≤ 2 * A2 g w i i then 1 else 0 else if ∀ i < nF g, ∑ j ∈ Finset.range (nF g), (|A3 g w i j| + |A3 g w j i|) / 2 ≤ 2 * A3 g w i i then 1 else 0) = oneT g w
  delta oneT
  --> ⊢ … = if w < 4 then if (∀ i < rn w, ∑ j ∈ Finset.range (rn w), (|A1 g w i j| + |A1 g w j i|) / 2 ≤ 2 * A1 g w i i) ∧ ∀ i < rn w, ∑ j ∈ Finset.range (rn w), (|A2 g w i j| + |A2 g w j i|) / 2 ≤ 2 * A2 g w i i then 1 else 0 else if ∀ i < nF g, ∑ j ∈ Finset.range (nF g), (|A3 g w i j| + |A3 g w j i|) / 2 ≤ 2 * A3 g w i i then 1 else 0
  with_reducible rfl
end

-- Module OneBody
section
noncomputable section
namespace W
open QM Numerics Real Finset
def ip (f u : Space → ℝ) : ℝ := ∫ x, f x * u x
def lin (n : ℕ) (c : ℕ → ℝ) (f : ℕ → Space → ℝ) (x : Space) : ℝ := ∑ i ∈ range n, c i * f i x
theorem trial_lin (n c) {f : ℕ → Space → ℝ} (h : ∀ i, Trial (f i)) : Trial (lin n c f) := by unfold lin; fun_prop
theorem ipc (f u) : ip f u = ip u f := icomm f u
theorem ip_lin (n c) {f : ℕ → Space → ℝ} {u} (h : ∀ i, Trial (f i)) (hu : Trial u) : ip (lin n c f) u = ∑ i ∈ range n, c i * ip (f i) u :=
  int_lin _ _ (fun i => (h i).rapid) hu.rapid
theorem ip_ll (n c d) {f u : ℕ → Space → ℝ} (h : ∀ i, Trial (f i)) (hu : ∀ i, Trial (u i)) : ip (lin n c f) (lin n d u) = ∑ i ∈ range n, ∑ j ∈ range n, c i * ip (f i) (u j) * d j :=
  integral_sum_mul_sum _ _ _ _ fun i _ j _ => by have := h i; have := hu j; /-> this✝ : Trial (f i);  this : Trial (u j)  ⊢ Integrable (fun x => f i x * u j x) volume -/ fun_prop
theorem ip_sub {f a b} (hf : Trial f) (ha : Trial a) (hb : Trial b) : ip f (fun x => a x - b x) = ip f a - ip f b := by
  simp only [ip, mul_sub]; /-> ⊢ ∫ (x : Space), f x * a x - f x * b x = (∫ (x : Space), f x * a x) - ∫ (x : Space), f x * b x -/ exact integral_sub (by fun_prop) (by fun_prop)
theorem sub_ip {f a b} (hf : Trial f) (ha : Trial a) (hb : Trial b) : ip (fun x => a x - b x) f = ip a f - ip b f := by
  simp only [ipc _ f, ip_sub hf ha hb]
theorem ip_nn (u) : 0 ≤ ip u u := integral_nonneg fun _ => mul_self_nonneg _
theorem ip_cs {f u} (hf : Trial f) (hu : Trial u) (t : ℝ) : 0 ≤ ip f f + 2 * t * ip f u + t ^ 2 * ip u u := by
  simp (disch := fun_prop) only [ip, ← integral_const_mul, ← integral_add]
  --> ⊢ 0 ≤ ∫ (a : Space), f a * f a + 2 * t * (f a * u a) + t ^ 2 * (u a * u a)
  exact integral_nonneg fun x => by simp only [Pi.zero_apply]; /-> x : Space  ⊢ 0 ≤ f x * f x + 2 * t * (f x * u x) + t ^ 2 * (u x * u x) -/ nlinarith [sq_nonneg (f x + t * u x)]
def pv (V u : Space → ℝ) : ℝ := ∫ x, V x * u x ^ 2
def kin (u : Space → ℝ) : ℝ := ∫ x, gradSq u x
theorem kin_nn (u) : 0 ≤ kin u := integral_nonneg fun x => by simp only [Pi.zero_apply, gradSq]; /-> ⊢ 0 ≤ ∑ k, pd (unit k) u x ^ 2 -/ positivity
theorem form_eq1 {V u} (hV : Weight V) (hu : Trial u) : form₁ V u u = kin u / 2 + pv V u := form₁_self hV hu
def hy (c : Space) (x : Space) : ℝ := 1 / ‖x - c‖ ^ 2
@[fun_prop] theorem w_hy (c) : Weight (hy c) := by unfold hy; /-> ⊢ Weight fun x => 1 / ‖x - c‖ ^ 2 -/ fun_prop
theorem hardyT {u} (hu : Trial u) (c) : pv (hy c) u ≤ 4 * kin u := by
  have e {u} (hu : Trial u) : form₁ (fun x => -(1/8) * hy c x) u u = kin u / 2 - pv (hy c) u / 8 := by
    rw [form_eq1 (by fun_prop) hu]; simp only [pv, mul_assoc, integral_const_mul]; /-> ⊢ kin u / 2 + -(1 / 8) * ∫ (a : Space), hy c a * u a ^ 2 = kin u / 2 - (∫ (x : Space), hy c x * u x ^ 2) / 8 -/ ring
  have := indexLE_zero.1 (fewBelow_trial (v := fun x => -(1/8) * hy c x) (ρ := 0) (by fun_prop) (indexLE_zero.2 fun f hf => by
    --> f : Space → ℝ;  hf : Test f
    --> ⊢ 0 ≤ form₁ (fun x => -(1 / 8) * hy c x) f f - 0 * ∫ (x : Space), f x ^ 2
    have : pv (hy c) f ≤ 4 * kin f := hardy hf c
    rw [e hf.trial]; linarith)) u hu
  --> this : 0 ≤ form₁ (fun x => -(1 / 8) * hy c x) u u - 0 * ∫ (x : Space), u x ^ 2
  rw [e hu] at this; /-> this : 0 ≤ kin u / 2 - pv (hy c) u / 8 - 0 * ∫ (x : Space), u x ^ 2 -/ linarith
theorem quad_dl (n x) : quad n dl x = ∑ i ∈ range n, x i ^ 2 := by
  refine sum_congr rfl fun i hi => ?_
  simp [dl_eq, mem_range.1 hi, sq]
def Ra (g a : ℕ) := ax (pz g a)
theorem gs_blk (g x) {a i} (ha : a < 4) (hi : i < 19) : gs g (19 * a + i) x = exp (-va (19 * a + i) * ‖x - Ra g a‖ ^ 2) := by
  have : vA (19 * a + i) = a := by unfold vA; /-> ⊢ (if 19 * a + i < 76 then (19 * a + i) / 19 else (19 * a + i - 76) / 4) = a -/ split_ifs <;> omega
  simp only [gs, vz, this, Ra]
theorem V1_atom (g) {a} (ha : a < 4) : V1 g a = fun x => VA a ‖x - Ra g a‖ := by
  ext x; simp only [V1, nv, vo, vc, ha, if_true]
  --> x : Space  ⊢ ∑ x_1 ∈ range 19, ac (19 * a + x_1) * gs g (19 * a + x_1) x = VA a ‖x - Ra g a‖
  exact sum_congr rfl fun i hi => by rw [gs_blk g x ha (mem_range.1 hi)]
theorem V1_mol (g x) : V1 g 4 x = ∑ a ∈ range 4, VM a ‖x - Ra g a‖ := by
  simp only [V1, nv, vo, vc, lt_irrefl, if_false, zero_add]
  --> ⊢ ∑ x_1 ∈ range 76, mc x_1 * gs g x_1 x = ∑ a ∈ range 4, VM a ‖x - Ra g a‖
  rw [sum_blk 4 19]
  --> ⊢ ∑ a ∈ range 4, ∑ i ∈ range 19, mc (19 * a + i) * gs g (19 * a + i) x = ∑ a ∈ range 4, VM a ‖x - Ra g a‖
  exact sum_congr rfl fun a ha => sum_congr rfl fun i hi => by rw [gs_blk g x (mem_range.1 ha) (mem_range.1 hi)]
theorem V2_mol (g x) : V2 g x = ∑ a ∈ range 4, VT a ‖x - Ra g a‖ := by
  rw [V2, sum_blk 4 4]
  --> ⊢ ∑ a ∈ range 4, ∑ i ∈ range 4, ac (76 + (4 * a + i)) * gs g (76 + (4 * a + i)) x = ∑ a ∈ range 4, VT a ‖x - Ra g a‖
  refine sum_congr rfl fun a ha => sum_congr rfl fun i hi => ?_
  --> a : ℕ;  ha : a ∈ range 4;  i : ℕ;  hi : i ∈ range 4
  --> ⊢ … = ac (76 + (4 * a + i)) * rexp (-va (76 + (4 * a + i)) * ‖x - Ra g a‖ ^ 2)
  have : vA (76 + (4 * a + i)) = a := by have := mem_range.1 hi; unfold vA; /-> this : i < 4  ⊢ (if 76 + (4 * a + i) < 76 then (76 + (4 * a + i)) / 19 else (76 + (4 * a + i) - 76) / 4) = a -/ split_ifs <;> omega
  simp only [gs, vz, this, Ra]
theorem ae_off (g) : ∀ᵐ x : Space, ∀ a, 0 < ‖x - Ra g a‖ := ae_all_iff.2 fun a => (volume.ae_ne (Ra g a)).mono fun _ h => norm_sub_pos_iff.2 h
def Vx (g : ℕ) (x : Space) : ℝ := ∑ a ∈ range 4, VE a ‖x - Ra g a‖
@[fun_prop] theorem w_Vx (g) : Weight (Vx g) := by unfold Vx VE; /-> ⊢ Weight fun x => ∑ a ∈ range 4, (-Zn a / ‖x - Ra g a‖ + ∑ i ∈ range 2, qq (2 * a + i) * softCoulomb (1 / √(12.5 + vv (2 * a + i))) ‖x - Ra g a‖) -/ fun_prop
variable (hF : Dat.Facts) {g : ℕ} (hg : g < 4) {u : Space → ℝ} (hu : Trial u)
include hF
theorem VM_eq {a} (ha : a < 4) (r) : VM a r = th a * (VA a r + (1.6 * dd a + 0.000001)) := by
  have (i) (hi : i ∈ range 19) : mc (19 * a + i) = th a * (ac (19 * a + i) + if i = 0 then 1.6 * dd a + 0.000001 else 0) := by
    have := mem_range.1 hi
    --> this : i < 19
    simp only [mc, show (19 * a + i) / 19 = a by omega, show (19 * a + i) % 19 = i by omega]
  rw [VM, sum_congr rfl fun i hi => by rw [this i hi]]
  --> ⊢ ∑ i ∈ range 19, th a * (ac (19 * a + i) + if i = 0 then 1.6 * dd a + 1e-6 else 0) * rexp (-va (19 * a + i) * r ^ 2) = …
  simp [mul_assoc, ← mul_sum, add_mul, sum_add_distrib, VA, ((f_at hF).1 a ha).2.2.1]
include hg
theorem oneT_1 {w} (hw : w < 5) : oneT g w = 1 := by
  have := f_one hF g hg w hw
  --> this : one g w = 1
  rwa [one_eq] at this
include hu
theorem atom_bd {a} (ha : a < 4) : 0 ≤ form₁ (V1 g a) u u + 1.6 * dd a * ip u u + 3 * ∑ i ∈ range (rn a), ip (fn g (rf g a i)) u ^ 2 := by
  have o := oneT_1 hF hg (w := a) (by omega)
  --> o : oneT g a = 1
  rw [oneT, if_pos ha, ite_eq_left_iff] at o
  --> o : ¬((∀ i < rn a, ∑ j ∈ range (rn a), (|A1 g a i j| + |A1 g a j i|) / 2 ≤ 2 * A1 g a i i) ∧ ∀ i < rn a, ∑ j ∈ range (rn a), (|A2 g a i j| + |A2 g a j i|) / 2 ≤ 2 * A2 g a i i) → 0 = 1
  obtain ⟨o1, o2⟩ := not_not.1 fun h => absurd (o h) (by norm_num)
  --> o1 : ∀ i < rn a, ∑ j ∈ range (rn a), (|A1 g a i j| + |A1 g a j i|) / 2 ≤ 2 * A1 g a i i
  --> o2 : ∀ i < rn a, ∑ j ∈ range (rn a), (|A2 g a i j| + |A2 g a j i|) / 2 ≤ 2 * A2 g a i i
  replace o1 := psd_of_dominant o1; replace o2 := psd_of_dominant o2
  --> o1 : psd (rn a) (A1 g a);  o2 : psd (rn a) (A2 g a)
  have wv : Weight (V1 g a) := by fun_prop
  have few := fewBelow_trial wv (by rw [V1_atom g ha]; /-> ⊢ FewBelow Test (form₁ fun x => VA a ‖x - Ra g a‖) ?m.168 ?m.169 -/ exact atom_few hF ha _)
  --> few : FewBelow Trial (form₁ (V1 g a)) 0 (rn a)
  have h := (isL2Form_form₁ wv).toIsForm.finite_rank_le (by simpa [FewBelow] using few) (u := fun i => fn g (ru a i)) (d := fun _ => 0.97) (fun _ _ => trial_fn _ _) (by norm_num)
    (psd_congr o1 fun i _ j _ => by rw [form₁_comm, form_fn _ _ _ (trial_fn _ _), icomm]; simp [A1, bb_eq hF, dl_eq]) u hu
  --> h : 0 ≤ form₁ (V1 g a) u u + ∑ i ∈ range (rn a), form₁ (V1 g a) (fn g (ru a i)) u ^ 2 / 0.97
  let r := fun i x => Hf g a (ru a i) x - fn g (rf g a i) x
  have tr (i) : Trial (r i) := by unfold r; /-> ⊢ Trial fun x => Hf g a (ru a i) x - fn g (rf g a i) x -/ fun_prop
  let c := fun i => ip (r i) u
  have k : ip (lin (rn a) c r) (lin (rn a) c r) ≤ dd a * ∑ i ∈ range (rn a), c i ^ 2 := by
    rw [ip_ll _ _ _ tr tr, ← quad_dl, ← quad_mul]
    --> ⊢ ∑ i ∈ range (rn a), ∑ j ∈ range (rn a), c i * ip (r i) (r j) * c j ≤ quad (rn a) (fun i j => dd a * dl i j) c
    refine quad_le (psd_congr o2 fun i _ j _ => ?_) c
    --> i : ℕ;  x✝¹ : i < rn a;  j : ℕ;  x✝ : j < rn a  ⊢ A2 g a i j = dd a * dl i j - ip (r i) (r j)
    simp (disch := fun_prop) only [r, ip_sub, sub_ip, ipc (Hf g a (ru a i)) (fn _ _)]
    --> ⊢ A2 g a i j = dd a * dl i j - (ip (Hf g a (ru a i)) (Hf g a (ru a j)) - ip (fn g (rf g a i)) (Hf g a (ru a j)) - (ip (fn g (rf g a j)) (Hf g a (ru a i)) - ip (fn g (rf g a i)) (fn g (rf g a j))))
    simp only [A2, bb_eq hF, ip]; ring
  have k2 := cauchy_schwarz (Decays₂.memLp (f := lin (rn a) c r) (by have := trial_lin (rn a) c tr; fun_prop)) (Decays₂.memLp (f := u) (by fun_prop))
  --> k2 : (∫ (x : Space), lin (rn a) c r x * u x) ^ 2 ≤ (∫ (x : Space), lin (rn a) c r x ^ 2) * ∫ (x : Space), u x ^ 2
  have k3 : ∫ x, lin (rn a) c r x * u x = ∑ i ∈ range (rn a), c i ^ 2 := (ip_lin _ _ tr hu).trans (by simp only [c, sq])
  simp only [k3, sq (lin _ _ _ _), sq (u _)] at k2
  --> k2 : (∑ i ∈ range (rn a), c i ^ 2) ^ 2 ≤ (∫ (x : Space), lin (rn a) c r x * lin (rn a) c r x) * ∫ (x : Space), u x * u x
  replace k2 := k2.trans (mul_le_mul_of_nonneg_right k (ip_nn u))
  --> k2 : (∑ i ∈ range (rn a), c i ^ 2) ^ 2 ≤ (dd a * ∑ i ∈ range (rn a), c i ^ 2) * ∫ (x : Space), u x * u x
  have d0 := mul_nonneg ((f_at hF).1 a ha).2.2.2 (ip_nn u)
  --> d0 : 0 ≤ dd a * ip u u
  have k4 : ∑ i ∈ range (rn a), c i ^ 2 ≤ dd a * ip u u := by by_contra! e; change _ ≤ _ * ip u u at k2; /-> e : dd a * ip u u < ∑ i ∈ range (rn a), c i ^ 2;  k2 : (∑ i ∈ range (rn a), c i ^ 2) ^ 2 ≤ (dd a * ∑ i ∈ range (rn a), c i ^ 2) * ip u u  ⊢ False -/ nlinarith [mul_pos (d0.trans_lt e) (sub_pos.2 e)]
  have : ∑ i ∈ range (rn a), form₁ (V1 g a) (fn g (ru a i)) u ^ 2 / 0.97 ≤ 1.6 * ∑ i ∈ range (rn a), c i ^ 2 + 3 * ∑ i ∈ range (rn a), ip (fn g (rf g a i)) u ^ 2 := by
    simp only [mul_sum, ← sum_add_distrib]; refine sum_le_sum fun i _ => ?_
    --> i : ℕ;  x✝ : i ∈ range (rn a)
    --> ⊢ form₁ (V1 g a) (fn g (ru a i)) u ^ 2 / 0.97 ≤ 1.6 * c i ^ 2 + 3 * ip (fn g (rf g a i)) u ^ 2
    have : form₁ (V1 g a) (fn g (ru a i)) u = c i + ip (fn g (rf g a i)) u := by
      simp (disch := fun_prop) only [c, r, sub_ip, form_fn]; /-> ⊢ ∫ (x : Space), Hf g a (ru a i) x * u x = ip (Hf g a (ru a i)) u - ip (fn g (rf g a i)) u + ip (fn g (rf g a i)) u -/ simp [ip]
    rw [this, div_le_iff₀ (by norm_num)]; /-> ⊢ (c i + ip (fn g (rf g a i)) u) ^ 2 ≤ (1.6 * c i ^ 2 + 3 * ip (fn g (rf g a i)) u ^ 2) * 0.97 -/ linarith [sq_nonneg (c i - 1.9 * ip (fn g (rf g a i)) u), sq_nonneg (c i), sq_nonneg (ip (fn g (rf g a i)) u)]
  linarith
theorem rough : 0 ≤ form₁ (V1 g 4) u u + 2 * pv (V2 g) u + ∑ a ∈ range 4, 3 * th a * ∑ i ∈ range (rn a), ip (fn g (rf g a i)) u ^ 2 := by
  have p : ∑ a ∈ range 4, (th a * (pv (V1 g a) u + 1.6 * dd a * ip u u) - hs a * pv (hy (Ra g a)) u) ≤ pv (V1 g 4) u + 2 * pv (V2 g) u := by
    simp (disch := fun_prop) only [pv, ip, ← integral_const_mul, ← integral_add, ← integral_sub]
    --> ⊢ ∑ x ∈ range 4, ∫ (a : Space), th x * (V1 g x a * u a ^ 2 + 1.6 * dd x * (u a * u a)) - hs x * (hy (Ra g x) a * u a ^ 2) ≤ ∫ (a : Space), V1 g 4 a * u a ^ 2 + 2 * (V2 g a * u a ^ 2)
    rw [← integral_finsetSum _ fun _ _ => by fun_prop]
    --> ⊢ ∫ (a : Space), ∑ i ∈ range 4, (th i * (V1 g i a * u a ^ 2 + 1.6 * dd i * (u a * u a)) - hs i * (hy (Ra g i) a * u a ^ 2)) ≤ …
    refine integral_mono_ae (by fun_prop) (by fun_prop) ((ae_off g).mono fun x hx => ?_)
    --> x : Space;  hx : ∀ (a : ℕ), 0 < ‖x - Ra g a‖  ⊢ (fun a => …) x ≤ (fun a => …) x
    simp only [V1_mol, V2_mol, sum_mul, mul_sum, ← sum_add_distrib]
    --> ⊢ ∑ i ∈ range 4, (th i * (V1 g i x * u x ^ 2 + 1.6 * dd i * (u x * u x)) - hs i * (hy (Ra g i) x * u x ^ 2)) ≤ ∑ x_1 ∈ range 4, (VM x_1 ‖x - Ra g x_1‖ * u x ^ 2 + 2 * (VT x_1 ‖x - Ra g x_1‖ * u x ^ 2))
    refine sum_le_sum fun a ha => ?_
    --> a : ℕ;  ha : a ∈ range 4
    --> ⊢ th a * (V1 g a x * u x ^ 2 + 1.6 * dd a * (u x * u x)) - hs a * (hy (Ra g a) x * u x ^ 2) ≤ VM a ‖x - Ra g a‖ * u x ^ 2 + 2 * (VT a ‖x - Ra g a‖ * u x ^ 2)
    have ha := mem_range.1 ha
    --> ha : a < 4
    simp only [V1_atom g ha, VM_eq hF ha, hy]
    --> ⊢ th a * (VA a ‖x - Ra g a‖ * u x ^ 2 + 1.6 * dd a * (u x * u x)) - hs a * (1 / ‖x - Ra g a‖ ^ 2 * u x ^ 2) ≤ th a * (VA a ‖x - Ra g a‖ + (1.6 * dd a + 1e-6)) * u x ^ 2 + 2 * (VT a ‖x - Ra g a‖ * u x ^ 2)
    linarith [mul_nonneg (ptB hF ha (hx a)) (sq_nonneg (u x))]
  have q := sum_nonneg (s := range 4) fun a ha => add_nonneg (mul_nonneg ((f_at hF).1 a (mem_range.1 ha)).1.le (atom_bd hF hg hu (mem_range.1 ha)))
    (mul_nonneg ((f_at hF).1 a (mem_range.1 ha)).2.1.le (sub_nonneg.2 (hardyT hu (Ra g a))))
  --> q : 0 ≤ ∑ i ∈ range 4, (th i * (form₁ (V1 g i) u u + 1.6 * dd i * ip u u + 3 * ∑ i_1 ∈ range (rn i), ip (fn g (rf g i i_1)) u ^ 2) + hs i * (4 * kin u - pv (hy (Ra g i)) u))
  have r := mul_le_mul_of_nonneg_right (f_at hF).2.1 (kin_nn u)
  --> r : (∑ a ∈ range 4, (th a + 8 * hs a)) * kin u ≤ 1 * kin u
  simp (disch := fun_prop) only [form_eq1, sum_range_succ, sum_range_zero] at p q r ⊢
  --> p : 0 + (th 0 * (pv (V1 g 0) u + 1.6 * dd 0 * ip u u) - hs 0 * pv (hy (Ra g 0)) u) + (th 1 * (pv (V1 g 1) u + 1.6 * dd 1 * ip u u) - hs 1 * pv (hy (Ra g 1)) u) + (th 2 * (pv (V1 g 2) u + 1.6 * dd 2 * ip u u) - hs 2 * pv (hy (Ra g 2)) u) + (th 3 * (pv (V1 g 3) u + 1.6 * dd 3 * ip u u) - hs 3 * pv (hy (Ra g 3)) u) ≤ pv (V1 g 4) u + 2 * pv (V2 g) u
  --> r : (0 + (th 0 + 8 * hs 0) + (th 1 + 8 * hs 1) + (th 2 + 8 * hs 2) + (th 3 + 8 * hs 3)) * kin u ≤ 1 * kin u
  --> ⊢ 0 ≤ kin u / 2 + pv (V1 g 4) u + 2 * pv (V2 g) u + (0 + 3 * th 0 * ∑ i ∈ range (rn 0), ip (fn g (rf g 0 i)) u ^ 2 + 3 * th 1 * ∑ i ∈ range (rn 1), ip (fn g (rf g 1 i)) u ^ 2 + 3 * th 2 * ∑ i ∈ range (rn 2), ip (fn g (rf g 2 i)) u ^ 2 + 3 * th 3 * ∑ i ∈ range (rn 3), ip (fn g (rf g 3 i)) u ^ 2)
  linarith
theorem temple : quad (nF g) (GG g 4) (fun p => ip (fn g p) u) ≤ form₁ (V1 g 4) u u + pv (V2 g) u + de g * ip u u := by
  obtain ⟨d0, -, s2⟩ := f_sz hF g hg
  --> d0 : 0 < de g;  s2 : ∀ a < 4, rf g a (rn a) ≤ nF g
  generalize hx : (fun p => ip (fn g p) u) = x
  --> x : ℕ → ℝ;  hx : (fun p => ip (fn g p) u) = x
  --> ⊢ quad (nF g) (GG g 4) x ≤ form₁ (V1 g 4) u u + pv (V2 g) u + de g * ip u u
  replace hx (p) : ip (fn g p) u = x p := congrFun hx p
  let y := fun j => ∑ p ∈ range (nF g), x p * yc g p j
  let φ := lin (nF g) x fun p => fn g (nT + p)
  let h := lin (nF g) x fun p => Hf g 4 (nT + p)
  let f := lin (nF g) y (fn g)
  have T1 (p) := trial_fn g (nT + p); have T2 (p) := trial_Hf g 4 (nT + p)
  --> T1 : ∀ (p : ℕ), Trial (fn g (nT + p));  T2 : ∀ (p : ℕ), Trial (Hf g 4 (nT + p))
  have tφ : Trial φ := trial_lin _ _ T1
  have th' : Trial h := trial_lin _ _ T2
  have tf : Trial f := trial_lin _ _ (trial_fn g)
  have wv : Weight (V1 g 4) := by fun_prop
  have e (v) (hv : Trial v) : form₁ (V1 g 4) φ v = ip h v := by
    refine (form_lin wv _ _ T1 hv).trans ?_
    --> ⊢ ∑ i ∈ range (nF g), x i * form₁ (V1 g 4) (fn g (nT + i)) v = ip h v
    rw [ip_lin _ _ T2 hv]; /-> ⊢ ∑ i ∈ range (nF g), x i * form₁ (V1 g 4) (fn g (nT + i)) v = ∑ i ∈ range (nF g), x i * ip (Hf g 4 (nT + i)) v -/ simp only [form_fn _ _ _ hv, ip]
  have tv : Trial fun z => u z - φ z := by fun_prop
  have R := rough hF hg tv
  --> R : 0 ≤ ((form₁ (V1 g 4) (fun z => u z - φ z) fun z => u z - φ z) + 2 * pv (V2 g) fun z => u z - φ z) + ∑ a ∈ range 4, 3 * th a * ∑ i ∈ range (rn a), (ip (fn g (rf g a i)) fun z => u z - φ z) ^ 2
  have L (v) (hv : Trial v) : form₁ (V1 g 4) v (fun z => u z - φ z) = form₁ (V1 g 4) u v - ip h v := by
    have := (isL2Form_form₁ wv).linear v hv (-1) φ u tφ hu
    --> this : form₁ (V1 g 4) v (-1 • φ + u) = -1 * form₁ (V1 g 4) v φ + form₁ (V1 g 4) v u
    rw [show (-1 : ℝ) • φ + u = fun z => u z - φ z by ext; simp; ring] at this
    --> this : (form₁ (V1 g 4) v fun z => u z - φ z) = -1 * form₁ (V1 g 4) v φ + form₁ (V1 g 4) v u
    rw [this, ← e v hv, form₁_comm (φ := φ), form₁_comm (φ := u)]; /-> ⊢ -1 * form₁ (V1 g 4) v φ + form₁ (V1 g 4) v u = form₁ (V1 g 4) v u - form₁ (V1 g 4) v φ -/ ring
  rw [L _ tv, L _ hu, ip_sub th' hu tφ, ipc h φ] at R
  --> R : 0 ≤ (form₁ (V1 g 4) u u - ip h u - (ip h u - ip φ h) + 2 * pv (V2 g) fun z => u z - φ z) + …
  have P : 2 * pv (V2 g) (fun z => u z - φ z) + 2 * pv (V2 g) φ ≤ pv (V2 g) u := by
    simp (disch := fun_prop) only [pv, ← integral_const_mul, ← integral_add]
    --> ⊢ ∫ (a : Space), 2 * (V2 g a * (u a - φ a) ^ 2) + 2 * (V2 g a * φ a ^ 2) ≤ ∫ (x : Space), V2 g x * u x ^ 2
    refine integral_mono (by fun_prop) (by fun_prop) fun z => ?_
    --> z : Space  ⊢ 2 * (V2 g z * (u z - φ z) ^ 2) + 2 * (V2 g z * φ z ^ 2) ≤ V2 g z * u z ^ 2
    have : V2 g z ≤ 0 := sum_nonpos fun j hj => mul_nonpos_of_nonpos_of_nonneg ((f_at hF).2.2 j (mem_range.1 hj)) (exp_pos _).le
    nlinarith [mul_nonpos_of_nonpos_of_nonneg this (sq_nonneg (u z - 2 * φ z))]
  have C := ip_cs (f := fun z => h z - f z) (by fun_prop) hu (de g)
  --> C : 0 ≤ (ip (fun z => h z - f z) fun z => h z - f z) + 2 * de g * ip (fun z => h z - f z) u + de g ^ 2 * ip u u
  simp (disch := fun_prop) only [ip_sub, sub_ip, ipc h f] at C
  --> C : 0 ≤ ip h h - ip f h - (ip f h - ip f f) + 2 * de g * (ip h u - ip f u) + de g ^ 2 * ip u u
  have C' : -(2 * (ip h u - ip f u) + de g * ip u u) ≤ (de g)⁻¹ * (ip h h + (ip f f - 2 * ip f h)) := by rw [le_inv_mul_iff₀ d0]; /-> ⊢ de g * -(2 * (ip h u - ip f u) + de g * ip u u) ≤ ip h h + (ip f f - 2 * ip f h) -/ linarith
  have q1 : quad (nF g) (fun p q => bb g 4 1 (nT + p) (nT + q)) x = ip φ h := by rw [ip_ll _ _ _ T1 T2]; /-> ⊢ … = ∑ i ∈ range (nF g), ∑ j ∈ range (nF g), x i * ip (fn g (nT + i)) (Hf g 4 (nT + j)) * x j -/ simp only [bb_eq hF, quad, ip]
  have q2 : quad (nF g) (fun p q => bb g 4 2 (nT + p) (nT + q)) x = ip h h := by rw [ip_ll _ _ _ T2 T2]; /-> ⊢ … = ∑ i ∈ range (nF g), ∑ j ∈ range (nF g), x i * ip (Hf g 4 (nT + i)) (Hf g 4 (nT + j)) * x j -/ simp only [bb_eq hF, quad, ip]
  have q3 : quad (nF g) (fun p q => bb g 4 3 (nT + p) (nT + q)) x = pv (V2 g) φ := by
    simp only [bb_eq hF, quad]
    --> ⊢ ∑ x_1 ∈ range (nF g), ∑ x_2 ∈ range (nF g), (x x_1 * ∫ (x : Space), fn g (nT + x_1) x * (V2 g x * fn g (nT + x_2) x)) * x x_2 = pv (V2 g) φ
    refine (ip_ll _ x x (u := fun q z => V2 g z * fn g (nT + q) z) T1 fun _ => by fun_prop).symm.trans ?_
    --> ⊢ ip (lin (nF g) x fun i => fn g (nT + i)) (lin (nF g) x fun q z => V2 g z * fn g (nT + q) z) = pv (V2 g) φ
    simp only [ip, pv, φ, lin, mul_left_comm _ (V2 g _), ← mul_sum, sq]
  have q4 : quad (nF g) (fun p q => yc g p q) x = ip f u := by rw [ip_lin _ _ (trial_fn g) hu, quad, sum_comm]; /-> ⊢ ∑ y ∈ range (nF g), ∑ x_1 ∈ range (nF g), x x_1 * yc g x_1 y * x y = ∑ i ∈ range (nF g), y i * ip (fn g i) u -/ simp only [y, hx, sum_mul]
  have ou (a b : ℕ → ℝ) : quad (nF g) (fun p q => a p * b q) x = (∑ p ∈ range (nF g), x p * a p) * ∑ p ∈ range (nF g), x p * b p := by
    rw [sum_mul_sum, quad]; congr! 2; /-> a✝¹ : x✝¹ ∈ range (nF g);  a✝ : x✝ ∈ range (nF g)  ⊢ x x✝¹ * (a x✝¹ * b x✝) * x x✝ = x x✝¹ * a x✝¹ * (x x✝ * b x✝) -/ ring
  have q5 : ∑ j ∈ range (nF g), quad (nF g) (fun p q => yc g p j * By g 4 j q) x = ip f f - 2 * ip f h := by
    rw [ip_ll _ _ _ (trial_fn g) (trial_fn g), ip_ll _ _ _ (trial_fn g) T2, mul_sum, ← sum_sub_distrib]
    --> ⊢ … = ∑ x_1 ∈ range (nF g), (∑ j ∈ range (nF g), y x_1 * ip (fn g x_1) (fn g j) * y j - 2 * ∑ j ∈ range (nF g), y x_1 * ip (fn g x_1) (Hf g 4 (nT + j)) * x j)
    refine sum_congr rfl fun j _ => ?_
    --> j : ℕ;  x✝ : j ∈ range (nF g)
    --> ⊢ … = ∑ j_1 ∈ range (nF g), y j * ip (fn g j) (fn g j_1) * y j_1 - 2 * ∑ j_1 ∈ range (nF g), y j * ip (fn g j) (Hf g 4 (nT + j_1)) * x j_1
    rw [ou]; change y j * _ = _; generalize y j = t
    --> t : ℝ
    --> ⊢ t * ∑ p ∈ range (nF g), x p * By g 4 j p = ∑ j_1 ∈ range (nF g), t * ip (fn g j) (fn g j_1) * y j_1 - 2 * ∑ j_1 ∈ range (nF g), t * ip (fn g j) (Hf g 4 (nT + j_1)) * x j_1
    simp only [By, Bs, Bh, bb_eq hF, mul_sub, sum_sub_distrib, mul_sum, y, ip]
    --> ⊢ ∑ x_1 ∈ range (nF g), ∑ i ∈ range (nF g), t * (x x_1 * ((∫ (x : Space), fn g j x * fn g i x) * yc g x_1 i)) - ∑ i ∈ range (nF g), t * (x i * (2 * ∫ (x : Space), fn g j x * Hf g 4 (nT + i) x)) = ∑ j_1 ∈ range (nF g), ∑ i ∈ range (nF g), (t * ∫ (x : Space), fn g j x * fn g j_1 x) * (x i * yc g i j_1) - ∑ i ∈ range (nF g), 2 * ((t * ∫ (x : Space), fn g j x * Hf g 4 (nT + i) x) * x i)
    rw [sum_comm]; congr 1
    --> ⊢ ∑ y ∈ range (nF g), ∑ x_1 ∈ range (nF g), t * (x x_1 * ((∫ (x : Space), fn g j x * fn g y x) * yc g x_1 y)) = …
    · congr! 2; /-> a✝¹ : x✝¹ ∈ range (nF g);  a✝ : x✝ ∈ range (nF g)  ⊢ t * (x x✝ * ((∫ (x : Space), fn g j x * fn g x✝¹ x) * yc g x✝ x✝¹)) = (t * ∫ (x : Space), fn g j x * fn g x✝¹ x) * (x x✝ * yc g x✝ x✝¹) -/ ring
    --> ⊢ ∑ i ∈ range (nF g), t * (x i * (2 * ∫ (x : Space), fn g j x * Hf g 4 (nT + i) x)) = ∑ i ∈ range (nF g), 2 * ((t * ∫ (x : Space), fn g j x * Hf g 4 (nT + i) x) * x i)
    · congr! 1; /-> a✝ : x✝ ∈ range (nF g)  ⊢ t * (x x✝ * (2 * ∫ (x : Space), fn g j x * Hf g 4 (nT + x✝) x)) = 2 * ((t * ∫ (x : Space), fn g j x * Hf g 4 (nT + x✝) x) * x x✝) -/ ring
  have q6 : ∑ a ∈ range 4, 3 * th a * ∑ i ∈ range (rn a), ip (fn g (rf g a i)) (fun z => u z - φ z) ^ 2 = ∑ a ∈ range 4, 3 * th a * ∑ i ∈ range (rn a), quad (nF g) (fun p q => Bo g 4 p (rf g a i) * Bo g 4 q (rf g a i)) x := by
    congr! 3 with a ha i hi
    --> a : ℕ;  ha : a ∈ range 4;  i : ℕ;  hi : i ∈ range (rn a)
    --> ⊢ (ip (fn g (rf g a i)) fun z => u z - φ z) ^ 2 = quad (nF g) (fun p q => Bo g 4 p (rf g a i) * Bo g 4 q (rf g a i)) x
    have : rf g a i < nF g := by have := s2 a (mem_range.1 ha); have := mem_range.1 hi; unfold rf at *; /-> s2 : ∀ a < 4, nM g + nX + ro a + rn a ≤ nF g;  R : 0 ≤ … + ∑ a ∈ range 4, 3 * th a * ∑ i ∈ range (rn a), (ip (fn g (nM g + nX + ro a + i)) fun z => u z - φ z) ^ 2;  this✝ : nM g + nX + ro a + rn a ≤ nF g;  this : i < rn a  ⊢ nM g + nX + ro a + i < nF g -/ omega
    rw [ou, ← sq, ip_sub (trial_fn _ _) hu tφ, hx, ipc, ip_lin _ _ T1 (trial_fn _ _)]
    --> ⊢ (x (rf g a i) - ∑ i_1 ∈ range (nF g), x i_1 * ip (fn g (nT + i_1)) (fn g (rf g a i))) ^ 2 = (∑ p ∈ range (nF g), x p * Bo g 4 p (rf g a i)) ^ 2
    simp [Bo, mul_sub, dl_eq, this, bb_eq hF, ip]
  unfold GG
  --> ⊢ quad (nF g) (fun p q => -bb g 4 1 (nT + p) (nT + q) + 2 * bb g 4 3 (nT + p) (nT + q) - (bb g 4 2 (nT + p) (nT + q) + ∑ j ∈ range (nF g), yc g p j * By g 4 j q) / de g + 2 * yc g p q - ∑ a ∈ range 4, 3 * th a * ∑ i ∈ range (rn a), Bo g 4 p (rf g a i) * Bo g 4 q (rf g a i)) x ≤ …
  simp only [div_eq_inv_mul, quad_sub, quad_add, quad_neg, quad_mul, quad_sum, q1, q2, q3, q4, q5]
  --> ⊢ -ip φ h + 2 * pv (V2 g) φ - (de g)⁻¹ * (ip h h + (ip f f - 2 * ip f h)) + 2 * ip f u - ∑ x_1 ∈ range 4, 3 * th x_1 * ∑ a ∈ range (rn x_1), quad (nF g) (fun i j => Bo g 4 i (rf g x_1 a) * Bo g 4 j (rf g x_1 a)) x ≤ …
  linarith
theorem one_body : -0.999968 * (∑ a ∈ range 4, cc a + de g) * ip u u + quad (nF g) (ht g) (fun p => ip (fn g p) u) ≤ form₁ (Vx g) u u := by
  have t := temple hF hg hu
  --> t : (quad (nF g) (GG g 4) fun p => ip (fn g p) u) ≤ form₁ (V1 g 4) u u + pv (V2 g) u + de g * ip u u
  generalize (fun p => ip (fn g p) u) = x at *
  --> x : ℕ → ℝ;  t : quad (nF g) (GG g 4) x ≤ form₁ (V1 g 4) u u + pv (V2 g) u + de g * ip u u
  --> ⊢ -0.999968 * (∑ a ∈ range 4, cc a + de g) * ip u u + quad (nF g) (ht g) x ≤ form₁ (Vx g) u u
  have o := oneT_1 hF hg (w := 4) (by omega)
  --> o : oneT g 4 = 1
  rw [oneT, if_neg (lt_irrefl _), ite_eq_left_iff] at o
  --> o : (¬∀ i < nF g, ∑ j ∈ range (nF g), (|A3 g 4 i j| + |A3 g 4 j i|) / 2 ≤ 2 * A3 g 4 i i) → 0 = 1
  have o : 0 ≤ quad _ (A3 g 4) x := psd_of_dominant (not_not.1 fun h => absurd (o h) (by norm_num)) x
  --> o : 0 ≤ quad (nF g) (A3 g 4) x
  have tr : quad (nF g) (fun p q => GG g 4 q p) x = quad (nF g) (GG g 4) x := by unfold quad; rw [sum_comm]; congr! 2; /-> a✝¹ : x✝¹ ∈ range (nF g);  a✝ : x✝ ∈ range (nF g)  ⊢ x x✝ * (fun p q => GG g 4 q p) x✝ x✝¹ * x x✝¹ = x x✝¹ * GG g 4 x✝¹ x✝ * x x✝ -/ ring
  have gr : 0 ≤ quad _ _ x := psd_gram (nF g) (range (nF g)) (ch g) x
  --> gr : 0 ≤ quad (nF g) (fun i j => ∑ a ∈ range (nF g), ch g i a * ch g j a) x
  unfold A3 at o; simp only [quad_sub, quad_mul, quad_add, tr] at o
  --> o : 0 ≤ 0.999968 / 2 * (quad (nF g) (GG g 4) x + quad (nF g) (GG g 4) x) - quad (nF g) (ht g) x - quad (nF g) (fun i j => ∑ k ∈ range (nF g), ch g i k * ch g j k) x
  have p : 0.999968 * (pv (V1 g 4) u + pv (V2 g) u - (∑ a ∈ range 4, cc a) * ip u u) ≤ pv (Vx g) u + ∑ a ∈ range 4, 0.000001 * pv (hy (Ra g a)) u := by
    simp (disch := fun_prop) only [sum_range_succ, sum_range_zero, zero_add, pv, ip, ← integral_const_mul, ← integral_add, ← integral_sub]
    --> ⊢ ∫ (a : Space), 0.999968 * (V1 g 4 a * u a ^ 2 + V2 g a * u a ^ 2 - (cc 0 + cc 1 + cc 2 + cc 3) * (u a * u a)) ≤ ∫ (a : Space), Vx g a * u a ^ 2 + (1e-6 * (hy (Ra g 0) a * u a ^ 2) + 1e-6 * (hy (Ra g 1) a * u a ^ 2) + 1e-6 * (hy (Ra g 2) a * u a ^ 2) + 1e-6 * (hy (Ra g 3) a * u a ^ 2))
    refine integral_mono_ae (by fun_prop) (by fun_prop) ((ae_off g).mono fun x hx => ?_)
    --> t : quad (nF g) (GG g 4) x✝ ≤ form₁ (V1 g 4) u u + pv (V2 g) u + de g * ip u u
    --> tr : quad (nF g) (fun p q => GG g 4 q p) x✝ = quad (nF g) (GG g 4) x✝
    --> gr : 0 ≤ quad (nF g) (fun i j => ∑ a ∈ range (nF g), ch g i a * ch g j a) x✝
    --> o : 0 ≤ 0.999968 / 2 * (quad (nF g) (GG g 4) x✝ + quad (nF g) (GG g 4) x✝) - quad (nF g) (ht g) x✝ - quad (nF g) … x✝
    --> x : Space;  hx : ∀ (a : ℕ), 0 < ‖x - Ra g a‖  ⊢ (fun a => …) x ≤ (fun a => …) x
    have := sum_le_sum (s := range 4) fun a ha => mul_le_mul_of_nonneg_right (ptA hF (mem_range.1 ha) (hx a)) (sq_nonneg (u x))
    --> this : ∑ i ∈ range 4, 0.999968 * (VM i ‖x - Ra g i‖ + VT i ‖x - Ra g i‖ - cc i) * u x ^ 2 ≤ ∑ i ∈ range 4, (VE i ‖x - Ra g i‖ + 1e-6 * (1 / ‖x - Ra g i‖ ^ 2)) * u x ^ 2
    simp only [V1_mol, V2_mol, Vx, hy, sum_range_succ, sum_range_zero] at this ⊢
    linarith
  have H := fun a => hardyT hu (Ra g a)
  --> H : ∀ (a : ℕ), pv (hy (Ra g a)) u ≤ 4 * kin u
  rw [form_eq1 (by fun_prop) hu] at t ⊢
  --> t : quad (nF g) (GG g 4) x ≤ kin u / 2 + pv (V1 g 4) u + pv (V2 g) u + de g * ip u u
  --> ⊢ -0.999968 * (∑ a ∈ range 4, cc a + de g) * ip u u + quad (nF g) (ht g) x ≤ kin u / 2 + pv (Vx g) u
  simp only [sum_range_succ, sum_range_zero] at p ⊢
  --> p : 0.999968 * (pv (V1 g 4) u + pv (V2 g) u - (0 + cc 0 + cc 1 + cc 2 + cc 3) * ip u u) ≤ pv (Vx g) u + (0 + 1e-6 * pv (hy (Ra g 0)) u + 1e-6 * pv (hy (Ra g 1)) u + 1e-6 * pv (hy (Ra g 2)) u + 1e-6 * pv (hy (Ra g 3)) u)
  --> ⊢ -0.999968 * (0 + cc 0 + cc 1 + cc 2 + cc 3 + de g) * ip u u + quad (nF g) (ht g) x ≤ kin u / 2 + pv (Vx g) u
  linarith [H 0, H 1, H 2, H 3]
end W
end
end

-- Module Lower
section
noncomputable section
namespace W
open QM Numerics Real Finset
theorem sum_win {n a b : ℕ} (h : a + b ≤ n) (f : ℕ → ℝ) : ∑ p ∈ range n, (if a ≤ p ∧ p < a + b then f p else 0) = ∑ k ∈ range b, f (a + k) := by
  rw [← sum_filter, show filter _ _ = Ico a (a + b) by ext; simp; omega, sum_Ico_eq_sum_range]; simp
theorem S2_win {n a b : ℕ} (h : a + b ≤ n) (f : ℕ → ℕ → ℝ) : S2 n (fun p q => if (a ≤ p ∧ p < a + b) ∧ (a ≤ q ∧ q < a + b) then f p q else 0) = S2 b fun k l => f (a + k) (a + l) := by
  simp only [S2, ite_and (_ ∧ _), sum_ite_irrel, sum_const_zero, sum_win h]
theorem lower (hF : Dat.Facts) {g} (hg : g < 4) : LB g ≤ Eel (tg g) := by
  refine le_Eel.2 fun ψ hψ hp h1 => ?_
  --> ψ : (Fin 9 → Space) → ℝ;  hψ : Test ψ;  hp : Pauli 5 ψ;  h1 : ∫ (x : Fin 9 → Space), ψ x ^ 2 = 1
  --> ⊢ LB g + nuclearRepulsion (nuc (tg g)) ≤ (molecule 9 5 (nuc (tg g))).energy ψ
  have a := sos' hF hg hψ.rapid hp h1
  --> a : 0 ≤ ((S4 (nM g) fun p q r s => TB g p q r s * G2 g ψ p q r s) + S2 (nM g) fun p r => hP g p r * G1 g ψ p r) + CB g
  have b := outer hF hg hψ.rapid hp
  --> b : (S2 nX fun k l => kp g k l * G2 g ψ (nM g + k) (nM g + k) (nM g + l) (nM g + l)) ≤ S2 nX fun k l => ep g k l * G1 g ψ (nM g + k) (nM g + l)
  have c := baz hF hg hψ hp
  --> c : ((S4 (nM g) fun p q r s => TB g p q r s * G2 g ψ p q r s) - S2 nX fun k l => kp g k l * G2 g ψ (nM g + k) (nM g + k) (nM g + l) (nM g + l)) ≤ ∑ i, ∑ j < i, ∫ (x : Config 9), ww ‖x i - x j‖ * ψ x ^ 2
  have s := (f_sz hF g hg).2.1
  --> s : nM g + nX ≤ nF g
  have l (s) := lift_spin (up := 5) (t := range (nF g)) (M := fun p q => -ht g p q) (f := fn g) (e := -0.999968 * (∑ a ∈ range 4, cc a + de g)) s (by norm_num) hψ (w_Vx g) (fun _ _ => rapid_fn _ _) fun u hu => by
    --> s : ℕ;  u : Space → ℝ;  hu : Test u
    --> ⊢ -0.999968 * (∑ a ∈ range 4, cc a + de g) * ∫ (y : Space), u y ^ 2 ≤ form₁ (Vx g) u u + ∑ a ∈ range (nF g), ∑ b ∈ range (nF g), -ht g a b * ((∫ (y : Space), fn g a y * u y) * ∫ (y : Space), fn g b y * u y)
    have := one_body hF hg hu.trial
    --> this : (-0.999968 * (∑ a ∈ range 4, cc a + de g) * ip u u + quad (nF g) (ht g) fun p => ip (fn g p) u) ≤ form₁ (Vx g) u u
    simp only [quad, ip, mul_comm _ (ht g _ _), mul_assoc (ht g _ _)] at this
    --> this : (… * ∫ (x : Space), u x * u x) + ∑ x ∈ range (nF g), ∑ j ∈ range (nF g), ht g x j * ((∫ (x_1 : Space), fn g x x_1 * u x_1) * ∫ (x : Space), fn g j x * u x) ≤ form₁ (Vx g) u u
    simp only [neg_mul (ht g _ _), sum_neg_distrib, sq]; /-> ⊢ … * ∫ (y : Space), u y * u y ≤ form₁ (Vx g) u u + -∑ x ∈ range (nF g), ∑ x_1 ∈ range (nF g), ht g x x_1 * ((∫ (y : Space), fn g x y * u y) * ∫ (y : Space), fn g x_1 y * u y) -/ linarith
  --> l : ∀ (s : ℕ), (↑(spinCount 9 5 s) * (-0.999968 * (∑ a ∈ range 4, cc a + de g)) * ∫ (x : Config 9), ψ x ^ 2) - ∑ a ∈ range (nF g), ∑ b ∈ range (nF g), -ht g a b * spinRdm₁ 5 ψ s (fn g a) (fn g b) ≤ ∑ i with spin 5 i = s, ((∫ (x : Config 9), gradSqOf i ψ x) / 2 + ∫ (x : Config 9), Vx g (x i) * ψ x ^ 2)
  have d := add_spins (l 0) (l 1)
  have e : S2 (nF g) (fun p q => ht g p q * G1 g ψ p q) = S2 (nM g) (fun p r => hP g p r * G1 g ψ p r) + S2 nX fun k l => ep g k l * G1 g ψ (nM g + k) (nM g + l) := by
    have p := S2_win (n := nF g) (a := 0) (b := nM g) (by omega) fun p r => hP g p r * G1 g ψ p r
    --> p : (S2 (nF g) fun p q => if (0 ≤ p ∧ p < 0 + nM g) ∧ 0 ≤ q ∧ q < 0 + nM g then hP g p q * G1 g ψ p q else 0) = S2 (nM g) fun k l => hP g (0 + k) (0 + l) * G1 g ψ (0 + k) (0 + l)
    have q := S2_win s fun p r => ep g (p - nM g) (r - nM g) * G1 g ψ p r
    --> q : (S2 (nF g) fun p q => if (nM g ≤ p ∧ p < nM g + nX) ∧ nM g ≤ q ∧ q < nM g + nX then ep g (p - nM g) (q - nM g) * G1 g ψ p q else 0) = S2 nX fun k l => ep g (nM g + k - nM g) (nM g + l - nM g) * G1 g ψ (nM g + k) (nM g + l)
    simp only [zero_add, zero_le, true_and, Nat.add_sub_cancel_left] at p q
    --> p : (S2 (nF g) fun p q => if p < nM g ∧ q < nM g then hP g p q * G1 g ψ p q else 0) = S2 (nM g) fun k l => hP g k l * G1 g ψ k l
    --> q : … = S2 nX fun k l => ep g k l * G1 g ψ (nM g + k) (nM g + l)
    rw [← p, ← q]; /-> ⊢ … = (S2 (nF g) fun p q => if p < nM g ∧ q < nM g then hP g p q * G1 g ψ p q else 0) + S2 (nF g) fun p q => if (nM g ≤ p ∧ p < nM g + nX) ∧ nM g ≤ q ∧ q < nM g + nX then ep g (p - nM g) (q - nM g) * G1 g ψ p q else 0 -/ simp only [S2, ht, add_mul, ite_mul, zero_mul, sum_add_distrib]
  conv_lhs at e => simp only [S2, G1, sum2, mul_add, sum_add_distrib]
  --> e : ∑ x ∈ range (nF g), ∑ x_1 ∈ range (nF g), ht g x x_1 * spinRdm₁ 5 ψ 0 (fn g x) (fn g x_1) + ∑ x ∈ range (nF g), ∑ x_1 ∈ range (nF g), ht g x x_1 * spinRdm₁ 5 ψ 1 (fn g x) (fn g x_1) = …
  simp only [neg_mul (ht g _ _), sum_neg_distrib, h1, sum_add_distrib, spinCount, if_true, one_ne_zero, if_false, Nat.reduceSub, Nat.cast_ofNat] at d
  --> d : 5 * (-0.999968 * (∑ a ∈ range 4, cc a + de g)) * 1 - -∑ x ∈ range (nF g), ∑ x_1 ∈ range (nF g), ht g x x_1 * spinRdm₁ 5 ψ 0 (fn g x) (fn g x_1) + (4 * (-0.999968 * (∑ a ∈ range 4, cc a + de g)) * 1 - -∑ x ∈ range (nF g), ∑ x_1 ∈ range (nF g), ht g x x_1 * spinRdm₁ 5 ψ 1 (fn g x) (fn g x_1)) ≤ ∑ x, (∫ (x_1 : Config 9), gradSqOf x ψ x_1) / 2 + ∑ x, ∫ (x_1 : Config 9), Vx g (x_1 x) * ψ x_1 ^ 2
  obtain ⟨C, hC⟩ : ∃ C, C = LB g + CB g - 9 * (-0.999968 * (∑ a ∈ range 4, cc a + de g)) + nuclearRepulsion (nuc (tg g)) := ⟨_, rfl⟩
  have pt (x : Config 9) : ∑ i, Vx g (x i) + ∑ i, ∑ j ∈ Iio i, ww ‖x i - x j‖ + C ≤ (molecule 9 5 (nuc (tg g))).potential x := by
    have o := onsager_clouds x (w := fun _ => 12.5) (by norm_num) (range 8) qq (fun a => zv (pz g (a / 2))) (v := vv) fun a _ => by unfold vv; /-> a : ℕ;  x✝ : a ∈ range 8  ⊢ 0 < 12.5 + 3 * ↑(a % 2) -/ positivity
    --> o : ∑ i, (∑ a ∈ range 8, qq a * softCoulomb (1 / √(12.5 + vv a)) ‖x i - zv (pz g (a / 2))‖ - 1 / √(2 * π * 12.5)) - (∑ a ∈ range 8, ∑ b ∈ range 8, qq a * softCoulomb (1 / √(vv a + vv b)) ‖zv (pz g (a / 2)) - zv (pz g (b / 2))‖ * qq b) / 2 ≤ ∑ i, ∑ j < i, softCoulomb (1 / √(12.5 + 12.5)) ‖x i - x j‖
    have m : 1 / √(12.5 + 12.5 : ℝ) = 0.2 := by rw [show (12.5 + 12.5 : ℝ) = 5 ^ 2 by norm_num, sqrt_sq] <;> norm_num
    have v (y) : Vx g y = ∑ a ∈ range 8, qq a * softCoulomb (1 / √(12.5 + vv a)) ‖y - zv (pz g (a / 2))‖ - Vn (tg g) y := by
      simp [Vx, VE, sum_range_succ, Ra, show ax = zv from rfl, pz, Zn, Vn]; ring
    simp only [m, zv_dist, softCoulomb_eq_boys _ |_|, sq_abs, sum_sub_distrib, sum_const, card_univ, Fintype.card_fin, nsmul_eq_mul, Nat.cast_ofNat] at o
    --> o : ∑ x_1, ∑ a ∈ range 8, qq a * softCoulomb (1 / √(12.5 + vv a)) ‖x x_1 - zv (pz g (a / 2))‖ - 9 * (1 / √(2 * π * 12.5)) - (∑ x ∈ range 8, ∑ x_1 ∈ range 8, qq x * (2 * (1 / √(vv x + vv x_1)) / √π * boys 0 ((1 / √(vv x + vv x_1)) ^ 2 * (pz g (x / 2) - pz g (x_1 / 2)) ^ 2)) * qq x_1) / 2 ≤ ∑ x_1, ∑ x_2 < x_1, softCoulomb 0.2 ‖x x_1 - x x_2‖
    have n : ∑ i : Fin 9, ∑ _j ∈ Iio i, (0.002 : ℝ) = 0.072 := by simp [Fin.sum_univ_succ]; /-> ⊢ 2e-3 + ((1 + 1) * 2e-3 + ((1 + 1 + 1) * 2e-3 + ((1 + 1 + 1 + 1) * 2e-3 + ((1 + 1 + 1 + 1 + 1) * 2e-3 + ((1 + 1 + 1 + 1 + 1 + 1) * 2e-3 + ((1 + 1 + 1 + 1 + 1 + 1 + 1) * 2e-3 + (1 + 1 + 1 + 1 + 1 + 1 + 1 + 1) * 2e-3)))))) = 72e-3 -/ norm_num
    simp only [pot_eq, v, ww, sum_add_distrib, sum_sub_distrib, n, hC, LB]
    linarith
  have wv (i : Fin 9) : Weight fun x : Config 9 => Vx g (x i) := by unfold Vx VE; /-> ⊢ Weight fun x => ∑ a ∈ range 4, (-Zn a / ‖x i - Ra g a‖ + ∑ i_1 ∈ range 2, qq (2 * a + i_1) * softCoulomb (1 / √(12.5 + vv (2 * a + i_1))) ‖x i - Ra g a‖) -/ fun_prop
  have w2 (i j : Fin 9) : Weight fun x : Config 9 => ww ‖x i - x j‖ := by unfold ww; /-> ⊢ Weight fun x => 1 / ‖x i - x j‖ - softCoulomb 0.2 ‖x i - x j‖ + 2e-3 -/ fun_prop
  have wp := (regular_molecule 9 5 (nuc (tg g))).weight
  --> wp : Weight (molecule 9 5 (nuc (tg g))).potential
  have I : ∫ x : Config 9, (∑ i, Vx g (x i) + ∑ i, ∑ j ∈ Iio i, ww ‖x i - x j‖ + C) * ψ x ^ 2 ≤ ∫ x, (molecule 9 5 (nuc (tg g))).potential x * ψ x ^ 2 := integral_mono (by fun_prop) (by fun_prop) (fun x => mul_le_mul_of_nonneg_right (pt x) (sq_nonneg (ψ x)))
  simp (disch := first | fun_prop | (intros; fun_prop)) only [add_mul, sum_mul, integral_add, integral_finsetSum, integral_const_mul, h1] at I
  --> I : ((∑ i, ∫ (a : Config 9), Vx g (a i) * ψ a ^ 2) + ∑ x, ∑ i < x, ∫ (a : Config 9), ww ‖a x - a i‖ * ψ a ^ 2) + C * 1 ≤ …
  rw [en_eq _ hψ]; /-> ⊢ … ≤ ∑ i, (∫ (x : Config 9), gradSqOf i ψ x) / 2 + ∫ (x : Fin 9 → Space), (molecule 9 5 (nuc (tg g))).potential x * ψ x ^ 2 -/ linarith
end W
end
end

-- Module LinkupE
section
open Numerics in
theorem upE_eq (g : ℕ) : upE g = upT g := by
  delta upE
  let_step (Numerics.Ex_f g)
  let_step (Numerics.Ex_c g)
  let_step (Numerics.Ex_d00 g)
  let_step (Numerics.Ex_d01 g)
  let_step (Numerics.Ex_d02 g)
  let_step (Numerics.Ex_d03 g)
  let_step (Numerics.Ex_d04 g)
  let_step (Numerics.Ex_t0 g)
  let_step (Numerics.Ex_k0 g)
  let_step (Numerics.Ex g)
  let_step (Numerics.Ez_f g)
  let_step (Numerics.Ez_c g)
  let_step (Numerics.Ez_d00 g)
  let_step (Numerics.Ez_d01 g)
  let_step (Numerics.Ez_d02 g)
  let_step (Numerics.Ez_d03 g)
  let_step (Numerics.Ez_d04 g)
  let_step (Numerics.Ez_t0 g)
  let_step (Numerics.Ez_k0 g)
  let_step (Numerics.Ez g)
  let_step (Numerics.Pc g)
  let_step (Numerics.Gk g)
  let_step (Numerics.Fn_f g)
  let_step (Numerics.Fn_c g)
  let_step (Numerics.Fn_d00 g)
  let_step (Numerics.Fn_d01 g)
  let_step (Numerics.Fn_d02 g)
  let_step (Numerics.Fn_d03 g)
  let_step (Numerics.Fn_d04 g)
  let_step (Numerics.Fn_t0 g)
  let_step (Numerics.Fn_k0 g)
  let_step (Numerics.Fn g)
  let_step (Numerics.Rz g)
  let_step (Numerics.Rw g)
  let_step (Numerics.Ry g)
  let_step (Numerics.Rx g)
  let_step (Numerics.e1 g)
  let_step (Numerics.e2 g)
  let_step (Numerics.e3_f g)
  let_step (Numerics.e3_c g)
  let_step (Numerics.e3_d00 g)
  let_step (Numerics.e3_d01 g)
  let_step (Numerics.e3_d02 g)
  let_step (Numerics.e3_d03 g)
  let_step (Numerics.e3_t0 g)
  let_step (Numerics.e3_k0 g)
  let_step (Numerics.e3_d10 g)
  let_step (Numerics.e3_d11 g)
  let_step (Numerics.e3_d12 g)
  let_step (Numerics.e3_d13 g)
  let_step (Numerics.e3_t1 g)
  let_step (Numerics.e3_k1 g)
  let_step (Numerics.e3_d20 g)
  let_step (Numerics.e3_d21 g)
  let_step (Numerics.e3_d22 g)
  let_step (Numerics.e3_d23 g)
  let_step (Numerics.e3_t2 g)
  let_step (Numerics.e3_k2 g)
  let_step (Numerics.e3_d30 g)
  let_step (Numerics.e3_d31 g)
  let_step (Numerics.e3_d32 g)
  let_step (Numerics.e3_d33 g)
  let_step (Numerics.e3_t3 g)
  let_step (Numerics.e3_k3 g)
  let_step (Numerics.e3 g)
  let_step (Numerics.e4 g)
  let_step (Numerics.e5_f g)
  let_step (Numerics.e5_c g)
  let_step (Numerics.e5_d00 g)
  let_step (Numerics.e5_d01 g)
  let_step (Numerics.e5_d02 g)
  … (21 more lines like those above)
  let_step (Numerics.e5 g)
  let_step (Numerics.Cq g)
  let_step (Numerics.iq g)
  let_step (Numerics.j0 g)
  let_step (Numerics.j1 g)
  let_step (Numerics.b0 g)
  let_step (Numerics.b1 g)
  let_step (Numerics.T1_f g)
  let_step (Numerics.T1_c g)
  let_step (Numerics.T1_d00 g)
  let_step (Numerics.T1_d01 g)
  let_step (Numerics.T1_d02 g)
  let_step (Numerics.T1_d03 g)
  let_step (Numerics.T1_t0 g)
  let_step (Numerics.T1_k0 g)
  let_step (Numerics.T1_d10 g)
  let_step (Numerics.T1_d11 g)
  let_step (Numerics.T1_d12 g)
  let_step (Numerics.T1_d13 g)
  let_step (Numerics.T1_t1 g)
  let_step (Numerics.T1_k1 g)
  let_step (Numerics.T1_d20 g)
  let_step (Numerics.T1_d21 g)
  let_step (Numerics.T1_d22 g)
  let_step (Numerics.T1_d23 g)
  let_step (Numerics.T1_t2 g)
  let_step (Numerics.T1_k2 g)
  let_step (Numerics.T1_d30 g)
  let_step (Numerics.T1_d31 g)
  let_step (Numerics.T1_d32 g)
  let_step (Numerics.T1_d33 g)
  let_step (Numerics.T1_t3 g)
  let_step (Numerics.T1_k3 g)
  let_step (Numerics.T1 g)
  let_step (Numerics.T2_f g)
  let_step (Numerics.T2_c g)
  let_step (Numerics.T2_d00 g)
  let_step (Numerics.T2_d01 g)
  let_step (Numerics.T2_d02 g)
  … (20 more lines like those above)
  let_step (Numerics.T2_k3 g)
  let_step (Numerics.T2 g)
  let_step (Numerics.T3_f g)
  let_step (Numerics.T3_c g)
  let_step (Numerics.T3_d00 g)
  let_step (Numerics.T3_d01 g)
  let_step (Numerics.T3_d02 g)
  … (20 more lines like those above)
  let_step (Numerics.T3_k3 g)
  let_step (Numerics.T3 g)
  let_step (Numerics.T4_f g)
  let_step (Numerics.T4_c g)
  let_step (Numerics.T4_d00 g)
  … (24 more lines like those above)
  let_step (Numerics.T5 g)
  let_step (Numerics.MO g)
  let_step (Numerics.hq_f g)
  let_step (Numerics.hq_c g)
  let_step (Numerics.hq_d00 g)
  let_step (Numerics.hq_d01 g)
  let_step (Numerics.hq_t0 g)
  let_step (Numerics.hq_k0 g)
  let_step (Numerics.hq g)
  let_step (Numerics.hm g)
  let_step (Numerics.hh_f g)
  let_step (Numerics.hh_c g)
  let_step (Numerics.hh_d00 g)
  let_step (Numerics.hh_d01 g)
  let_step (Numerics.hh_t0 g)
  let_step (Numerics.hh_k0 g)
  let_step (Numerics.hh g)
  let_step (Numerics.ob g)
  let_step (Numerics.mis g)
  let_step (Numerics.key g)
  let_step (Numerics.ph g)
  let_step (Numerics.dm g)
  let_step (Numerics.c1 g)
  let_step (Numerics.c2 g)
  let_step (Numerics.he g)
  delta upT
  with_reducible rfl
end

-- Module Upper
section
noncomputable section
namespace W
open QM Numerics Real Finset CI
theorem w_Vn (t) : Weight fun y => -Vn t y := by unfold Vn; /-> ⊢ Weight fun y => -(4 / ‖y - zv 0‖ + 1 / ‖y - zv (-2.506)‖ + 3 / ‖y - zv t‖ + 2 / ‖y - zv (3.793 + t)‖) -/ fun_prop
theorem hp_eq (g i j) : hp g i j = form₁ (fun y => -Vn (tg g) y) (prim g i) (prim g j) := by
  have p := add_pos (ea_pos (sh i)) (ea_pos (sh j))
  --> p : 0 < ea (sh i) + ea (sh j)
  have n (c) : nu g i j c = ∫ x, 1 / ‖x - zv c‖ * (prim g i x * prim g j x) := by
    unfold prim gt; rw [gto_coulomb p]
    --> ⊢ nu g i j c = 2 * π / (ea (sh i) + ea (sh j)) * hermiteSum (ea (sh i)) (ax (sz g (sh i))) ![lx i, ly i, lz i] (ea (sh j)) (ax (sz g (sh j))) ![lx j, ly j, lz j] fun t => hermiteCoulomb 0 (ea (sh i) + ea (sh j)) t (productCentre (ea (sh i)) (ax (sz g (sh i))) (ea (sh j)) (ax (sz g (sh j))) - zv c)
    simp only [nu, hermiteSum, hermiteCoulomb_eq, pcen, show zv = ax from rfl, PiLp.sub_apply, ax0, ax1, ax2, sub_self, Matrix.cons_val]
  have v : ∫ x, -Vn (tg g) x * (prim g i x * prim g j x) = -∑ a ∈ range 4, Zn a * nu g i j (pz g a) := by
    simp (disch := fun_prop) only [sum_range_succ, sum_range_zero, zero_add, n, ← integral_const_mul, ← integral_add, ← integral_neg]
    --> ⊢ … = ∫ (a : Space), -(Zn 0 * (1 / ‖a - zv (pz g 0)‖ * (prim g i a * prim g j a)) + Zn 1 * (1 / ‖a - zv (pz g 1)‖ * (prim g i a * prim g j a)) + Zn 2 * (1 / ‖a - zv (pz g 2)‖ * (prim g i a * prim g j a)) + Zn 3 * (1 / ‖a - zv (pz g 3)‖ * (prim g i a * prim g j a)))
    congr 1; ext x; simp [Vn, Zn, pz]; /-> x : Space  ⊢ (-(2 / ‖x - zv (3.793 + tg g)‖) + (-(3 / ‖x - zv (tg g)‖) + (-‖x - zv (-2.506)‖⁻¹ + -(4 / ‖x - zv 0‖)))) * (prim g i x * prim g j x) = -(2 * (‖x - zv (3.793 + tg g)‖⁻¹ * (prim g i x * prim g j x))) + (-(3 * (‖x - zv (tg g)‖⁻¹ * (prim g i x * prim g j x))) + (-(‖x - zv (-2.506)‖⁻¹ * (prim g i x * prim g j x)) + -(4 * (‖x - zv 0‖⁻¹ * (prim g i x * prim g j x))))) -/ ring
  rw [form₁_eq (w_Vn _) (trial_prim _ _) (trial_prim _ _), v, hp]
  simp only [prim, gt, gto_slopes p]
  simp [Fin.sum_univ_three, Fin.prod_univ_three, o1, k1]; ring
theorem hh_form (g p q) : hh g p q = form₁ (fun y => -Vn (tg g) y) (fn g p) (fn g q) := by
  unfold fn cmb
  --> ⊢ hh g p q = form₁ (fun y => -Vn (tg g) y) (fun x => ∑ k ∈ range (fl g p), cf g p k * prim g (fi g p k) x) fun x => ∑ k ∈ range (fl g q), cf g q k * prim g (fi g q k) x
  rw [form₁_sum_sum (w_Vn _) _ _ _ _ (fun _ _ => trial_prim _ _) fun _ _ => trial_prim _ _]
  --> ⊢ hh g p q = ∑ i ∈ range (fl g p), ∑ j ∈ range (fl g q), cf g p i * form₁ (fun y => -Vn (tg g) y) (prim g (fi g p i)) (prim g (fi g q j)) * cf g q j
  simp only [hh_eq, hh_f, hm, hq_eq, hq_f, hp_eq, mul_sum]
  --> ⊢ ∑ x ∈ range (fl g p), ∑ i ∈ range (fl g q), cf g p x * (cf g q i * form₁ (fun y => -Vn (tg g) y) (prim g (fi g p x)) (prim g (fi g q i))) = …
  exact sum_congr rfl fun _ _ => sum_congr rfl fun _ _ => by ring
theorem orbs (hF : Dat.Facts) {e} (he : e < 6) : Orbitals 46 (fn (e + 8)) := by
  obtain ⟨a, b, c⟩ := f_gs hF e he
  --> a : ∀ c < 4, ∀ i < um e c, 0 < GW e c i i;  b : ∀ p < 46, uo e p < um e (fk (e + 8) p)
  --> c : ∀ p < 46, ∀ q < 46, p = q ∨ fk (e + 8) p ≠ fk (e + 8) q ∨ uo e p ≠ uo e q
  have k (p) : fn (e + 8) p = combine (un (fk (e + 8) p)) (fun k => prim (e + 8) (ul (fk (e + 8) p) k)) (GU e (fk (e + 8) p)) (uo e p) := by
    have : ¬ e + 8 < 8 := by omega
    ext x; simp only [fn, cmb, fl, cf, fi, this, if_false, Nat.add_sub_cancel]
    --> x : Space
    --> ⊢ ∑ x_1 ∈ range (un (fk (e + 8) p)), (if pc (ul (fk (e + 8) p) x_1) = fk (e + 8) p then GU e (fk (e + 8) p) (uo e p) x_1 else 0) * prim (e + 8) (ul (fk (e + 8) p) x_1) x = combine (un (fk (e + 8) p)) … (GU e (fk (e + 8) p)) (uo e p) x
    exact sum_congr rfl fun k hk => by rw [if_pos (f_ul hF _ (fk_lt _ _) k (mem_range.1 hk))]
  refine ⟨fun _ _ => trial_fn _ _, fun p hp q hq => ?_⟩
  --> p : ℕ;  hp : p < 46;  q : ℕ;  hq : q < 46
  --> ⊢ ∫ (y : Space), fn (e + 8) p y * fn (e + 8) q y = if p = q then 1 else 0
  by_cases h : fk (e + 8) p = fk (e + 8) q
  --> h : fk (e + 8) p = fk (e + 8) q
  · have o := orbitals_of_gramSchmidt (M := un (fk (e + 8) q)) (b := fun k => prim (e + 8) (ul (fk (e + 8) q) k)) (U := GU e (fk (e + 8) q)) (fun _ _ => trial_prim _ _) (us e (fk (e + 8) q)) (uc e (fk (e + 8) q)) (GW e (fk (e + 8) q))
      (fun _ _ _ _ => (ovl_eq ..).symm) (fun j _ i _ => by rw [GW]; rfl) (fun i p => by rw [GU]; rfl) (a _ (fk_lt _ q))
    --> o : Orbitals (um e (fk (e + 8) q)) (combine (un (fk (e + 8) q)) (fun k => prim (e + 8) (ul (fk (e + 8) q) k)) (GU e (fk (e + 8) q)))
    rw [k p, k q, h, o.overlap _ (h ▸ b p hp) _ (b q hq)]
    --> ⊢ (if uo e p = uo e q then 1 else 0) = if p = q then 1 else 0
    exact if_congr ⟨fun _ => by have := c p hp q hq; omega, fun h => by rw [h]⟩ rfl rfl
  --> h : ¬fk (e + 8) p = fk (e + 8) q
  · rw [(par_fn _ p).orth (par_fn _ q) (fk_lt _ _) (fk_lt _ _) h, if_neg fun k => h (by rw [k])]
def DS (g i : ℕ) : Finset ℕ := (range 9).image (ob g i)
structure Good (g i : ℕ) : Prop where
  inj : Set.InjOn (ob g i) (range 9 : Finset ℕ)
  sub : DS g i ⊆ range 92
section
variable {g i j : ℕ}
theorem Good.sum (h : Good g i) {α} [AddCommMonoid α] (f : ℕ → α) : ∑ a ∈ range 9, f (ob g i a) = ∑ p ∈ DS g i, f p := (sum_image h.inj).symm
theorem mis_eq (h : Good g j) (p) : mis g j p = if p ∈ DS g j then 0 else 1 := by
  rw [mis, h.sum fun x => if x = p then 1 else 0, sum_ite_eq']; /-> ⊢ (1 - if p ∈ DS g j then 1 else 0) = if p ∈ DS g j then 0 else 1 -/ split_ifs <;> rfl
theorem dm_le (hi : Good g i) (hj : Good g j) {s : Finset ℕ} (h : ∀ p ∈ DS g i, p ∉ DS g j → p ∈ s) : dm g i j ≤ ∑ p ∈ s, mis g j p := by
  rw [dm, hi.sum]; /-> ⊢ ∑ p ∈ DS g i, mis g j p ≤ ∑ p ∈ s, mis g j p -/ exact sum_le_sum_of_ne_zero fun p a b => h p a (by simpa [mis_eq hj] using b)
theorem mis_le (g j p) : mis g j p ≤ 1 := Nat.sub_le _ _
theorem tw_inj (A B : Finset ℕ) : A = B ↔ ∑ p ∈ A, tw p = ∑ p ∈ B, tw p :=
  ⟨fun h => by rw [h], fun h => geomSum_injective (n := 2) le_rfl (by simp only [tw] at h; /-> h : ∑ p ∈ A, 2 ^ p = ∑ p ∈ B, 2 ^ p  ⊢ (fun s => ∑ i ∈ s, 2 ^ i) A = (fun s => ∑ i ∈ s, 2 ^ i) B -/ exact_mod_cast h)⟩
theorem ph_eq (h : Good g i) (p) : phase p (DS g i) = ph g i p := prod_image h.inj
theorem ph_er {A : Finset ℕ} {p} (h : p ∈ A) (r) : phase r (A.erase p) = phase r A * if p < r then -1 else 1 := by
  unfold phase; rw [← prod_erase_mul _ _ h]; /-> ⊢ (∏ q ∈ A.erase p, if q < r then -1 else 1) = ((∏ x ∈ A.erase p, if x < r then -1 else 1) * if p < r then -1 else 1) * if p < r then -1 else 1 -/ split_ifs <;> ring
theorem dot_bb {A : Finset ℕ} (h : A ⊆ range 92) (B) : dot 92 (basis A) (basis B) = if A = B then 1 else 0 := by
  rw [dot_basis h]; /-> ⊢ basis B A = if A = B then 1 else 0 -/ simp [basis, Pi.single_apply]
theorem he_eq (hi : Good g i) (hj : Good g j) : element 92 (· % 2) (-ub (Numerics.up g)) (fun p q => hh g (p / 2) (q / 2)) (fun p q r s => MO g (p / 2) (q / 2) (r / 2) (s / 2)) (basis (DS g i)) (basis (DS g j)) =
    if dm g i j ≤ 2 then he g i j (dm g i j) (dm g j i) else 0 := by
  have ki : ∑ p ∈ DS g i, tw p = key g i := (hi.sum tw).symm
  have kj : ∑ p ∈ DS g j, tw p = key g j := (hj.sum tw).symm
  have res {A : Finset ℕ} (h : A ⊆ range 92) {f : ℕ → ℝ} (z : ∀ p ∉ A, f p = 0) : ∑ p ∈ range 92, f p = ∑ p ∈ A, f p := (sum_subset h fun p _ => z p).symm
  have e0 : -ub (Numerics.up g) * dot 92 (basis (DS g i)) (basis (DS g j)) = if dm g i j ≤ 2 then (if key g i = key g j then -ub (Numerics.up g) else 0) else 0 := by
    simp only [dot_bb hi.sub, ← ki, ← kj, ← tw_inj]
    --> ⊢ (-ub (up g) * if DS g i = DS g j then 1 else 0) = if dm g i j ≤ 2 then if DS g i = DS g j then -ub (up g) else 0 else 0
    by_cases e : DS g i = DS g j
    --> e : DS g i = DS g j
    · have := dm_le hi hj (s := ∅) (by simp [e]); simp at this; /-> this : dm g i j = 0 -/ simp [e, this]
    --> e : ¬DS g i = DS g j
    · simp [e]
  have e1 : ∑ p ∈ range 92, ∑ q ∈ range 92, (if p % 2 = q % 2 then hh g (p / 2) (q / 2) else 0) * dot 92 (ann p (basis (DS g i))) (ann q (basis (DS g j))) =
      ∑ p ∈ DS g i, ∑ q ∈ DS g j, if dm g i j ≤ 1 then c1 g i j p q else 0 := by
    rw [res hi.sub fun p h => by simp [ann_basis, h]]; refine sum_congr rfl fun p hp => ?_
    --> p : ℕ;  hp : p ∈ DS g i
    --> ⊢ ∑ q ∈ range 92, (if p % 2 = q % 2 then hh g (p / 2) (q / 2) else 0) * ((dot 92) ((ann p) (basis (DS g i)))) ((ann q) (basis (DS g j))) = ∑ q ∈ DS g j, if dm g i j ≤ 1 then c1 g i j p q else 0
    rw [res hj.sub fun p h => by simp [ann_basis, h]]; refine sum_congr rfl fun q hq => ?_
    --> q : ℕ;  hq : q ∈ DS g j
    --> ⊢ (if p % 2 = q % 2 then hh g (p / 2) (q / 2) else 0) * ((dot 92) ((ann p) (basis (DS g i)))) ((ann q) (basis (DS g j))) = if dm g i j ≤ 1 then c1 g i j p q else 0
    have k : key g i + tw q = key g j + tw p ↔ (DS g i).erase p = (DS g j).erase q := by
      rw [tw_inj, sum_erase_eq_sub hp, sum_erase_eq_sub hq, ki, kj]; /-> ⊢ key g i + tw q = key g j + tw p ↔ key g i - tw p = key g j - tw q -/ constructor <;> intro _ <;> linarith
    simp only [ann_basis, hp, hq, if_true, map_smul, LinearMap.smul_apply, smul_eq_mul, dot_bb ((erase_subset _ _).trans hi.sub), c1, k, ph_eq hi, ph_eq hj]
    --> ⊢ … * (ph g j q * (ph g i p * if (DS g i).erase p = (DS g j).erase q then 1 else 0)) = if dm g i j ≤ 1 then if p % 2 = q % 2 ∧ (DS g i).erase p = (DS g j).erase q then hh g (p / 2) (q / 2) * (ph g i p * ph g j q) else 0 else 0
    by_cases e : (DS g i).erase p = (DS g j).erase q
    --> e : (DS g i).erase p = (DS g j).erase q
    · have := dm_le hi hj (s := {p}) fun x a b => by have := congrArg (x ∈ ·) e; /-> x : ℕ;  a : x ∈ DS g i;  b : x ∉ DS g j;  this : (x ∈ (DS g i).erase p) = (x ∈ (DS g j).erase q)  ⊢ x ∈ {p} -/ simpa [a, b] using this
      --> this : dm g i j ≤ ∑ p ∈ {p}, mis g j p
      rw [sum_singleton] at this
      --> this : dm g i j ≤ mis g j p
      simp only [e, this.trans (mis_le ..), if_true, and_true]; /-> ⊢ … * (ph g j q * (ph g i p * 1)) = if p % 2 = q % 2 then … else 0 -/ split_ifs <;> ring
    --> e : ¬(DS g i).erase p = (DS g j).erase q
    · simp [e]
  have e2 : ∑ p ∈ range 92, ∑ q ∈ range 92, ∑ r ∈ range 92, ∑ s ∈ range 92, (if p % 2 = q % 2 ∧ r % 2 = s % 2 then MO g (p / 2) (q / 2) (r / 2) (s / 2) else 0) * dot 92 (ann r (ann p (basis (DS g i)))) (ann s (ann q (basis (DS g j)))) =
      ∑ p ∈ DS g i, ∑ r ∈ DS g i, ∑ q ∈ DS g j, ∑ s ∈ DS g j, if dm g i j ≤ 2 then (if p ≠ r ∧ dm g i j ≤ mis g j p + mis g j r then (if q ≠ s ∧ dm g j i ≤ mis g i q + mis g i s then c2 g i j p q r s else 0) else 0) else 0 := by
    rw [res hi.sub fun p h => by simp [ann_basis, h]]; refine sum_congr rfl fun p hp => ?_
    --> p : ℕ;  hp : p ∈ DS g i
    --> ⊢ ∑ q ∈ range 92, ∑ r ∈ range 92, ∑ s ∈ range 92, (if p % 2 = q % 2 ∧ r % 2 = s % 2 then MO g (p / 2) (q / 2) (r / 2) (s / 2) else 0) * ((dot 92) ((ann r) ((ann p) (basis (DS g i))))) ((ann s) ((ann q) (basis (DS g j)))) = ∑ r ∈ DS g i, ∑ q ∈ DS g j, ∑ s ∈ DS g j, if dm g i j ≤ 2 then if p ≠ r ∧ dm g i j ≤ mis g j p + mis g j r then if q ≠ s ∧ dm g j i ≤ mis g i q + mis g i s then c2 g i j p q r s else 0 else 0 else 0
    rw [sum_comm, res hi.sub fun p h => by simp [ann_basis, h, hp]]; refine sum_congr rfl fun r hr => ?_
    --> r : ℕ;  hr : r ∈ DS g i
    --> ⊢ ∑ x ∈ range 92, ∑ s ∈ range 92, (if p % 2 = x % 2 ∧ r % 2 = s % 2 then MO g (p / 2) (x / 2) (r / 2) (s / 2) else 0) * … ((ann s) ((ann x) (basis (DS g j)))) = …
    rw [res hj.sub fun p h => by simp [ann_basis, h]]; refine sum_congr rfl fun q hq => ?_
    --> q : ℕ;  hq : q ∈ DS g j
    --> ⊢ ∑ s ∈ range 92, (if p % 2 = q % 2 ∧ r % 2 = s % 2 then MO g (p / 2) (q / 2) (r / 2) (s / 2) else 0) * … ((ann s) ((ann q) (basis (DS g j)))) = …
    rw [res hj.sub fun p h => by simp [ann_basis, h, hq]]; refine sum_congr rfl fun s hs => ?_
    --> s : ℕ;  hs : s ∈ DS g j
    --> ⊢ (if p % 2 = q % 2 ∧ r % 2 = s % 2 then MO g (p / 2) (q / 2) (r / 2) (s / 2) else 0) * ((dot 92) ((ann r) ((ann p) (basis (DS g i))))) ((ann s) ((ann q) (basis (DS g j)))) = if dm g i j ≤ 2 then if p ≠ r ∧ dm g i j ≤ mis g j p + mis g j r then if q ≠ s ∧ dm g j i ≤ mis g i q + mis g i s then c2 g i j p q r s else 0 else 0 else 0
    by_cases pr : p = r
    --> pr : p = r
    · simp [ann_basis, pr, hr]
    --> pr : ¬p = r
    by_cases qs : q = s
    --> qs : q = s
    · simp [ann_basis, qs, hs]
    --> qs : ¬q = s
    replace hr := mem_erase.2 ⟨Ne.symm pr, hr⟩; replace hs := mem_erase.2 ⟨Ne.symm qs, hs⟩
    --> hr : r ∈ (DS g i).erase p;  hs : s ∈ (DS g j).erase q
    have k : key g i + tw q + tw s = key g j + tw p + tw r ↔ ((DS g i).erase p).erase r = ((DS g j).erase q).erase s := by
      rw [tw_inj, sum_erase_eq_sub hr, sum_erase_eq_sub hs, sum_erase_eq_sub hp, sum_erase_eq_sub hq, ki, kj]; /-> ⊢ key g i + tw q + tw s = key g j + tw p + tw r ↔ key g i - tw p - tw r = key g j - tw q - tw s -/ constructor <;> intro _ <;> linarith
    simp only [ann_basis, hp, hq, hr, hs, if_true, map_smul, LinearMap.smul_apply, smul_eq_mul, dot_bb ((erase_subset _ _).trans ((erase_subset _ _).trans hi.sub)), c2, k, ph_er hp, ph_er hq, ph_eq hi, ph_eq hj]
    by_cases e : ((DS g i).erase p).erase r = ((DS g j).erase q).erase s
    --> e : ((DS g i).erase p).erase r = ((DS g j).erase q).erase s  ⊢ (long)
    · have a := dm_le hi hj (s := {p, r}) fun x a b => by have := congrArg (x ∈ ·) e; simp [a, b] at this ⊢; /-> x : ℕ;  a : x ∈ DS g i;  b : x ∉ DS g j;  this : ¬x = r → x = p  ⊢ x = p ∨ x = r -/ omega
      --> a : dm g i j ≤ ∑ p ∈ {p, r}, mis g j p  ⊢ (long)
      have b := dm_le hj hi (s := {q, s}) fun x a b => by have := congrArg (x ∈ ·) e; simp [a, b] at this ⊢; /-> x : ℕ;  a : x ∈ DS g j;  b : x ∉ DS g i;  this : ¬x = s → x = q  ⊢ x = q ∨ x = s -/ omega
      --> b : dm g j i ≤ ∑ p ∈ {q, s}, mis g i p  ⊢ (long)
      rw [sum_pair pr] at a; rw [sum_pair qs] at b
      --> a : dm g i j ≤ mis g j p + mis g j r;  b : dm g j i ≤ mis g i q + mis g i s  ⊢ (long)
      have c : dm g i j ≤ 2 := a.trans (add_le_add (mis_le ..) (mis_le ..))
      simp only [e, a, b, c, ne_eq, pr, qs, not_false_eq_true, if_true, and_true]; /-> ⊢ … * (ph g j q * ((ph g j s * if q < s then -1 else 1) * (ph g i p * ((ph g i r * if p < r then -1 else 1) * 1)))) = if p % 2 = q % 2 ∧ r % 2 = s % 2 then MO g (p / 2) (q / 2) (r / 2) (s / 2) * ((ph g i p * ph g i r * if p < r then -1 else 1) * (ph g j q * ph g j s * if q < s then -1 else 1)) else 0 -/ split_ifs <;> ring
    --> e : ¬((DS g i).erase p).erase r = ((DS g j).erase q).erase s  ⊢ (long)
    · simp [e]
  rw [element, e0, e1, e2]
  --> ⊢ ((if dm g i j ≤ 2 then if key g i = key g j then -ub (up g) else 0 else 0) + ∑ p ∈ DS g i, ∑ q ∈ DS g j, if dm g i j ≤ 1 then c1 g i j p q else 0) + (∑ p ∈ DS g i, ∑ r ∈ DS g i, ∑ q ∈ DS g j, ∑ s ∈ DS g j, if dm g i j ≤ 2 then if p ≠ r ∧ dm g i j ≤ mis g j p + mis g j r then if q ≠ s ∧ dm g j i ≤ mis g i q + mis g i s then c2 g i j p q r s else 0 else 0 else 0) / 2 = …
  by_cases h : dm g i j ≤ 2
  --> h : dm g i j ≤ 2
  · simp only [h, if_true, sum_ite_irrel, sum_const_zero, he, ← hi.sum, ← hj.sum]
  --> h : ¬dm g i j ≤ 2
  · simp [h, show ¬ dm g i j ≤ 1 by omega]
end
theorem upper (hF : Dat.Facts) {e} (he : e < 6) : Eel (tg (e + 8)) ≤ ub e := by
  have ue : Numerics.up (e + 8) = e := rfl
  have gd (i) (hi : i ∈ range (nd e)) : Good (e + 8) i := by
    obtain ⟨a, b, -⟩ := f_det hF e he i (mem_range.1 hi)
    --> a : ∀ a < 9, oc e i a < 92;  b : ∀ a < 9, ∀ b < 9, a = b ∨ oc e i a ≠ oc e i b
    exact ⟨fun x hx y hy h => (b x (by simpa using hx) y (by simpa using hy)).resolve_right (not_not.2 h), image_subset_iff.2 fun x hx => mem_range.2 (a x (mem_range.1 hx))⟩
  obtain ⟨v, hv⟩ : ∃ v, v = ∑ i ∈ range (nd e), cv e i • basis (DS (e + 8) i) := ⟨_, rfl⟩
  have sv : v ∈ sector 92 (· % 2) 5 4 := hv ▸ Submodule.sum_mem _ fun i hi => Submodule.smul_mem _ _ (basis_mem (by
    --> i : ℕ;  hi : i ∈ range (nd e)
    --> ⊢ DS (e + 8) i ⊆ range 92 ∧ #(DS (e + 8) i) = 5 + 4 ∧ #({p ∈ DS (e + 8) i | p % 2 = 0}) = 5 ∧ #({p ∈ DS (e + 8) i | p % 2 = 1}) = 4
    obtain ⟨-, -, a, b⟩ := f_det hF e he i (mem_range.1 hi)
    --> a : (∑ a ∈ range 9, if oc e i a % 2 = 0 then 1 else 0) = 5
    --> b : (∑ a ∈ range 9, if oc e i a % 2 = 1 then 1 else 0) = 4
    refine ⟨(gd i hi).sub, card_image_of_injOn (gd i hi).inj, ?_, ?_⟩ <;> rw [card_filter, ← (gd i hi).sum] <;> assumption))
  have so : CI.SpinOrbitals 92 (· % 2) fun p => fn (e + 8) (p / 2) := CI.SpinOrbitals.interleave (φ := fun _ => fn (e + 8)) fun _ _ => orbs hF he
  have k : element 92 (· % 2) (-ub e) (fun p q => hh (e + 8) (p / 2) (q / 2)) (fun p q r s => MO (e + 8) (p / 2) (q / 2) (r / 2) (s / 2)) v v < 0 := by
    refine lt_of_eq_of_lt ?_ (f_up hF e he)
    --> ⊢ … = upE (e + 8)
    rw [upE_eq, upT, ue, hv, element_sum]
    --> ⊢ ∑ i ∈ range (nd e), ∑ j ∈ range (nd e), cv e i * element 92 (fun x => x % 2) (-ub e) … … (basis (DS (e + 8) i)) (basis (DS (e + 8) j)) * cv e j = ∑ i ∈ range (nd e), ∑ j ∈ range (nd e), if dm (e + 8) i j ≤ 2 then cv e i * Numerics.he (e + 8) i j (dm (e + 8) i j) (dm (e + 8) j i) * cv e j else 0
    refine sum_congr rfl fun i hi => sum_congr rfl fun j hj => ?_
    --> i : ℕ;  hi : i ∈ range (nd e);  j : ℕ;  hj : j ∈ range (nd e)
    --> ⊢ cv e i * element 92 (fun x => x % 2) (-ub e) (fun p q => hh (e + 8) (p / 2) (q / 2)) (fun p q r s => MO (e + 8) (p / 2) (q / 2) (r / 2) (s / 2)) (basis (DS (e + 8) i)) (basis (DS (e + 8) j)) * cv e j = if dm (e + 8) i j ≤ 2 then cv e i * Numerics.he (e + 8) i j (dm (e + 8) i j) (dm (e + 8) j i) * cv e j else 0
    have := he_eq (gd i hi) (gd j hj); rw [ue] at this; rw [this]; simp
  rw [Eel, sub_le_iff_le_add]
  --> ⊢ (molecule 9 5 (nuc (tg (e + 8)))).groundEnergy ≤ ub e + nuclearRepulsion (nuc (tg (e + 8)))
  refine ((regular_molecule _ _ _).groundEnergy_lt (φ := wave 9 5 92 (· % 2) _ v) ((smoothable_pauli 5).admits (trial_wave so) pauli_wave) ?_).le
  --> ⊢ (molecule 9 5 (nuc (tg (e + 8)))).energy (wave 9 5 92 (fun x => x % 2) (fun p => fn (e + 8) (p / 2)) v) < (ub e + nuclearRepulsion (nuc (tg (e + 8)))) * ∫ (x : Config 9), wave 9 5 92 (fun x => x % 2) (fun p => fn (e + 8) (p / 2)) v x ^ 2
  simp only [sq]
  --> ⊢ … < … * ∫ (x : Config 9), … * wave 9 5 92 (fun x => x % 2) (fun p => fn (e + 8) (p / 2)) v x
  rw [← form_self, element_wave (elements_molecule _ _ _) so rfl sv sv, overlap_wave so rfl sv sv]
  --> ⊢ element 92 (fun x => x % 2) (nuclearRepulsion (nuc (tg (e + 8)))) (fun p q => form₁ (fun y => -(List.map (fun n => n.1 / ‖y - n.2‖) (nuc (tg (e + 8)))).sum) (fn (e + 8) (p / 2)) (fn (e + 8) (q / 2))) (fun p q r s => ∫ (y : Space) (z : Space), (fn (e + 8) (p / 2) * fn (e + 8) (q / 2)) y * (fn (e + 8) (r / 2) * fn (e + 8) (s / 2)) z / ‖y - z‖) v v < … * ((dot 92) v) v
  have n (t y) : ((nuc t).map fun n => n.1 / ‖y - n.2‖).sum = Vn t y := by simp [nuc, Vn, add_assoc]
  simp only [element, hh_form, MO_eq, J4, JJ, Kg, show ¬ e + 8 < 8 by omega, if_false, mul_one_div, n, Pi.mul_apply] at k ⊢
  linarith
end W
end
end

-- Module Main
def Main.Facts : Prop :=
  (((Numerics.«tn» (0 : ℕ)) = (450 : ℕ)) ∧ (((Numerics.«tn» (3 : ℕ)) = (810 : ℕ)) ∧ (∀ «g» : ℕ, «g» < (3 : ℕ) → (((450 : ℕ) ≤ (Numerics.«tn» «g»)) ∧ (((Numerics.«tn» «g») < (Numerics.«tn» («g» + (1 : ℕ)))) ∧ ((Numerics.«tn» («g» + (1 : ℕ))) ≤ (810 : ℕ))))))) ∧
  … (the rest restates the numerics in Lean)
theorem Facts.Dat (h : _root_.Facts) : Dat.Facts := …  -- left out, as it's much like another proof
theorem Facts.Main (h : _root_.Facts) : Main.Facts := …  -- left out, as it's much like another proof
section
open W Numerics in
theorem main : Facts → Claim (-25.9185) ∧ ¬Claim (-25.407684) := by
  intro h
  --> h : Facts
  have hF := h.Dat
  --> hF : Dat.Facts
  obtain ⟨⟨l0, l7, l⟩, ⟨u0, u6, u⟩, lo, hi, -⟩ := h.Main
  --> l0 : tn 0 = 450;  l7 : tn 3 = 810;  l : ∀ g < 3, 450 ≤ tn g ∧ tn g < tn (g + 1) ∧ tn (g + 1) ≤ 810
  --> u0 : ue 0 = 450;  u6 : ue 6 = 810
  --> u : ∀ j < 6, 450 ≤ ue j ∧ ue j < ue (j + 1) ∧ ue (j + 1) ≤ 810 ∧ 4.5 < tg (j + 8) ∧ tg (j + 8) < 8.1 ∧ 0 < it (ed j) (ed (j + 1))
  --> lo : -25.9185 ≤ (∑ g ∈ Finset.range 3, (lg g * (tg (g + 1) - tg g) + (lg g - lg (g + 1)) / (pw (tg g) (-2.6) - pw (tg (g + 1)) (-2.6)) * (it (tg g) (tg (g + 1)) - pw (tg g) (-2.6) * (tg (g + 1) - tg g))) + (an 8.1 - an 4.5)) / (8.1 - 4.5)
  --> hi : (∑ j ∈ Finset.range 6, (ub j + 187 / tg (j + 8)) * (ed (j + 1) - ed j) + (an 8.1 - an 4.5)) / (8.1 - 4.5) < -25.407684
  have pe {t : ℝ} (h : 0 < t) (e) : pw t e = t ^ e := (Real.rpow_def_of_pos h e).symm
  have ae : an = AN := rfl
  have c {a b : ℕ} (x : 450 ≤ a) (y : a < b) (z : b ≤ 810) : (4.5 : ℝ) ≤ a / 100 ∧ (a / 100 : ℝ) < b / 100 ∧ (b / 100 : ℝ) ≤ 8.1 := by
    rify at x y z; /-> x : 450 ≤ ↑a;  y : ↑a < ↑b;  z : ↑b ≤ 810 -/ exact ⟨by linarith, by linarith, by linarith⟩
  have te {g} (h : g < 8) : tg g = tn g / 100 := if_pos h
  have L (g) (hg : g < 3) : 4.5 ≤ tg g ∧ tg g < tg (g + 1) ∧ tg (g + 1) ≤ 8.1 := by
    rw [te (by omega), te (by omega)]; /-> ⊢ 4.5 ≤ ↑(tn g) / 100 ∧ ↑(tn g) / 100 < ↑(tn (g + 1)) / 100 ∧ ↑(tn (g + 1)) / 100 ≤ 8.1 -/ exact c (l g hg).1 (l g hg).2.1 (l g hg).2.2
  have U (g) (hg : g < 6) : 4.5 ≤ ed g ∧ ed g < ed (g + 1) ∧ ed (g + 1) ≤ 8.1 := c (u g hg).1 (u g hg).2.1 (u g hg).2.2.1
  have sl := intervalIntegral.sum_integral_adjacent_intervals (a := tg) (n := 3) fun g hg => ii c_GE (by linarith [L g hg]) (L g hg).2.1.le
  --> sl : ∑ k ∈ Finset.range 3, ∫ (x : ℝ) in tg k..tg (k + 1), Gt x = ∫ (x : ℝ) in tg 0..tg 3, Gt x
  have su := intervalIntegral.sum_integral_adjacent_intervals (a := ed) (n := 6) fun g hg => ii c_GE (by linarith [U g hg]) (U g hg).2.1.le
  --> su : ∑ k ∈ Finset.range 6, ∫ (x : ℝ) in ed k..ed (k + 1), Gt x = ∫ (x : ℝ) in ed 0..ed 6, Gt x
  rw [show tg 0 = 4.5 by rw [te, l0] <;> norm_num, show tg 3 = 8.1 by rw [te, l7] <;> norm_num] at sl
  --> sl : ∑ k ∈ Finset.range 3, ∫ (x : ℝ) in tg k..tg (k + 1), Gt x = ∫ (x : ℝ) in 4.5..8.1, Gt x
  rw [show ed 0 = 4.5 by rw [ed, u0]; norm_num, show ed 6 = 8.1 by rw [ed, u6]; norm_num] at su
  --> su : ∑ k ∈ Finset.range 6, ∫ (x : ℝ) in ed k..ed (k + 1), Gt x = ∫ (x : ℝ) in 4.5..8.1, Gt x
  simp only [Claim, not_le, quant_eq, ← ae]
  --> ⊢ -25.9185 ≤ ((∫ (t : ℝ) in 4.5..8.1, Gt t) + (an 8.1 - an 4.5)) / (8.1 - 4.5) ∧ ((∫ (t : ℝ) in 4.5..8.1, Gt t) + (an 8.1 - an 4.5)) / (8.1 - 4.5) < -25.407684
  constructor
  --> ⊢ -25.9185 ≤ ((∫ (t : ℝ) in 4.5..8.1, Gt t) + (an 8.1 - an 4.5)) / (8.1 - 4.5)
  · refine lo.trans (div_le_div_of_nonneg_right (add_le_add ?_ le_rfl) (by norm_num))
    --> ⊢ ∑ g ∈ Finset.range 3, (lg g * (tg (g + 1) - tg g) + (lg g - lg (g + 1)) / (pw (tg g) (-2.6) - pw (tg (g + 1)) (-2.6)) * (it (tg g) (tg (g + 1)) - pw (tg g) (-2.6) * (tg (g + 1) - tg g))) ≤ ∫ (t : ℝ) in 4.5..8.1, Gt t
    rw [← sl]; refine Finset.sum_le_sum fun g hg => ?_
    --> g : ℕ;  hg : g ∈ Finset.range 3
    --> ⊢ lg g * (tg (g + 1) - tg g) + … ≤ ∫ (x : ℝ) in tg g..tg (g + 1), Gt x
    have hg := Finset.mem_range.1 hg
    --> hg : g < 3
    obtain ⟨a, b, c⟩ := L g hg
    --> a : 4.5 ≤ tg g;  b : tg g < tg (g + 1);  c : tg (g + 1) ≤ 8.1
    have k (g) (hg : g < 4) : lg g ≤ Gt (tg g) := add_le_add (lower hF hg) le_rfl
    have p : 0 < tg g := by linarith
    simpa only [it, pe p, pe (p.trans b), ta] using cell_lo a b c (k g (by omega)) (k (g + 1) (by omega))
  --> ⊢ ((∫ (t : ℝ) in 4.5..8.1, Gt t) + (an 8.1 - an 4.5)) / (8.1 - 4.5) < -25.407684
  · refine lt_of_le_of_lt (div_le_div_of_nonneg_right (add_le_add ?_ le_rfl) (by norm_num)) hi
    --> ⊢ ∫ (t : ℝ) in 4.5..8.1, Gt t ≤ ∑ j ∈ Finset.range 6, (ub j + 187 / tg (j + 8)) * (ed (j + 1) - ed j)
    rw [← su]; refine Finset.sum_le_sum fun g hg => ?_
    --> g : ℕ;  hg : g ∈ Finset.range 6
    --> ⊢ ∫ (x : ℝ) in ed g..ed (g + 1), Gt x ≤ (ub g + 187 / tg (g + 8)) * (ed (g + 1) - ed g)
    have hg := Finset.mem_range.1 hg
    --> hg : g < 6
    obtain ⟨a, b, c⟩ := U g hg
    --> a : 4.5 ≤ ed g;  b : ed g < ed (g + 1);  c : ed (g + 1) ≤ 8.1
    obtain ⟨-, -, -, s0, s1, i⟩ := u g hg
    --> s0 : 4.5 < tg (g + 8);  s1 : tg (g + 8) < 8.1;  i : 0 < it (ed g) (ed (g + 1))
    have p : 0 < ed g := by linarith
    have d := sub_pos.2 b
    --> d : 0 < ed (g + 1) - ed g
    refine (cell_hi a b c s0 s1 ?_).trans (mul_le_mul_of_nonneg_right (add_le_add (upper hF hg) le_rfl) d.le)
    --> ⊢ (ed g ^ (-1.6) - ed (g + 1) ^ (-1.6)) / 1.6 = ta (tg (g + 8)) * (ed (g + 1) - ed g)
    have : tg (g + 8) = pw (it (ed g) (ed (g + 1)) / (ed (g + 1) - ed g)) (-5 / 13) := by
      rw [tg, if_neg (by omega)]; /-> ⊢ pw (it (↑(ue (g + 8 - 8)) / 100) (↑(ue (g + 8 - 8 + 1)) / 100) / (↑(ue (g + 8 - 8 + 1)) / 100 - ↑(ue (g + 8 - 8)) / 100)) (-5 / 13) = … -/ simp only [Nat.add_sub_cancel, ed]
    rw [this, pe (div_pos i d), ta, ← Real.rpow_mul (div_pos i d).le, show (-5 / 13 * -2.6 : ℝ) = 1 by norm_num, Real.rpow_one, div_mul_cancel₀ _ d.ne', it, pe p, pe (p.trans b)]
end
```
